# Energy of the molecule C₄H₁₀BN (SMILES BC(=CC)NC): bounds proved in Lean

## Problem

I want rigorous lower and upper bounds on the ground-state energy of the molecule C₄H₁₀BN (SMILES BC(=CC)NC), in hartree. It has 46 electrons, whose total spin is free. The Hamiltonian is the nonrelativistic Coulomb one, with fixed point nuclei, and the energy includes their repulsion. The Lean file below gives their positions in bohr.

## Result

The exact value is between -248.838 and -236.956. The bounds differ by 4.8% of the size of the lower one.

## The claim in Lean 4

```lean
import Mathlib

open MeasureTheory

abbrev Space := EuclideanSpace ℝ (Fin 3)

/-- `N` quantum particles: their masses, their potential energy, and a condition on their wave function. -/
structure Particles (N : ℕ) where
  mass : Fin N → ℝ
  potential : (Fin N → Space) → ℝ
  Allowed : ((Fin N → Space) → ℝ) → Prop

def Particles.IsState {N : ℕ} (S : Particles N) (ψ : (Fin N → Space) → ℝ) : Prop :=
  ContDiff ℝ (⊤ : ℕ∞) ψ ∧ HasCompactSupport ψ ∧ S.Allowed ψ ∧ ∫ x, ψ x ^ 2 = 1

noncomputable def kinetic {N : ℕ} (mass : Fin N → ℝ) (ψ : (Fin N → Space) → ℝ)
    (x : Fin N → Space) : ℝ :=
  ∑ i, ∑ k, fderiv ℝ ψ x (Pi.single i (EuclideanSpace.single k 1)) ^ 2 / (2 * mass i)

noncomputable def Particles.energy {N : ℕ} (S : Particles N) (ψ : (Fin N → Space) → ℝ) : ℝ :=
  ∫ x, (kinetic S.mass ψ x + S.potential x * ψ x ^ 2)

noncomputable def Particles.groundEnergy {N : ℕ} (S : Particles N) : ℝ :=
  sInf (S.energy '' {ψ | S.IsState ψ})

/-- The Pauli principle for electrons, of which the first `up` have spin up and the rest spin down. -/
def Pauli {N : ℕ} (up : ℕ) (ψ : (Fin N → Space) → ℝ) : Prop :=
  ∀ i j : Fin N, i ≠ j → (i.val < up ↔ j.val < up) → ∀ x, ψ (x ∘ Equiv.swap i j) = -ψ x

/-- The Coulomb energy of electrons at `x`, among nuclei given as (charge, position). -/
noncomputable def coulomb {N : ℕ} (nuclei : List (ℝ × Space)) (x : Fin N → Space) : ℝ :=
  ∑ i, ((∑ j ∈ Finset.Iio i, 1 / ‖x i - x j‖) - (nuclei.map fun n => n.1 / ‖x i - n.2‖).sum)

/-- The Coulomb repulsion of the nuclei, with each pair counted once. -/
noncomputable def nuclearRepulsion : List (ℝ × Space) → ℝ
  | [] => 0
  | n :: rest => (rest.map fun m => n.1 * m.1 / ‖n.2 - m.2‖).sum + nuclearRepulsion rest

/-- `N` electrons, `up` of them with spin up, among fixed nuclei. -/
noncomputable def molecule (N up : ℕ) (nuclei : List (ℝ × Space)) : Particles N where
  mass _ := 1
  potential x := coulomb nuclei x + nuclearRepulsion nuclei
  Allowed := Pauli up

/-- The same particles, with a further condition on their wave function. -/
def Particles.restrict {N : ℕ} (S : Particles N) (P : ((Fin N → Space) → ℝ) → Prop) : Particles N :=
  { S with Allowed := fun ψ => S.Allowed ψ ∧ P ψ }

/-- The same particles, with `V` added to their potential energy. -/
def Particles.perturb {N : ℕ} (S : Particles N) (V : (Fin N → Space) → ℝ) : Particles N :=
  { S with potential := fun x => S.potential x + V x }

/-- The energy levels, by the min-max principle. They are counted from 0, with multiplicity. -/
noncomputable def Particles.level {N : ℕ} (S : Particles N) (k : ℕ) : ℝ :=
  sInf {E | ∃ ψ : Fin (k + 1) → (Fin N → Space) → ℝ, ∀ c : Fin (k + 1) → ℝ, ∑ a, c a ^ 2 = 1 →
    S.IsState (∑ a, c a • ψ a) ∧ S.energy (∑ a, c a • ψ a) ≤ E}

noncomputable def mean {N : ℕ} (f ψ : (Fin N → Space) → ℝ) : ℝ :=
  ∫ x, f x * ψ x ^ 2

/-- The value of `A` in the ground state, or its least value if there are several: the lower limit of
`A ψ` as the energy of `ψ` tends to the lowest. -/
noncomputable def Particles.groundValue {N : ℕ} (S : Particles N) (A : ((Fin N → Space) → ℝ) → ℝ) : ℝ :=
  sSup {a | ∃ ε > 0, ∀ ψ, S.IsState ψ → S.energy ψ ≤ S.groundEnergy + ε → a ≤ A ψ}

noncomputable def nuclei : List (ℝ × Space) :=
  [(5, !₂[0.202, 2.831, -3.196]), (6, !₂[-0.08, 1.016, -0.94]), (6, !₂[0.281, 1.885, 1.443]),
   (6, !₂[-0.248, 0.513, 3.845]), (7, !₂[-0.947, -1.483, -1.341]), (6, !₂[0.636, -3.581, -0.57]),
   (1, !₂[1.018, 4.86, -2.891]), (1, !₂[-0.41, 2.192, -5.227]), (1, !₂[0.971, 3.794, 1.654]),
   (1, !₂[-1.615, -0.99, 3.535]), (1, !₂[-0.994, 1.826, 5.244]), (1, !₂[1.476, -0.305, 4.635]),
   (1, !₂[-1.475, -1.713, -3.167]), (1, !₂[-0.478, -5.314, -0.65]), (1, !₂[1.297, -3.312, 1.354]),
   (1, !₂[2.302, -3.818, -1.79])]

noncomputable def quantity : ℝ :=
  (molecule 46 23 nuclei).groundEnergy

def Claim (bound : ℝ) : Prop :=
  bound ≤ quantity
```

## Numerical facts

These assertions were checked in ball arithmetic. The proof assumes them, as the proposition `Facts` about exact real numbers, with their definitions in the namespace `Numerics`. A body of `...` stands for an array in the certificate.

```python
bits = 64

# ---- Sizes, parameters and nuclei ----
def dim(i: Nat) -> Nat: ...
def par(i: Nat) -> Real: ...
nL = dim(0)
nK = dim(1)
nT = dim(2)
nB = dim(3)
nP = dim(4)
nJ = dim(5)
nV1 = dim(6)
nV = dim(7)
nH = dim(8)
Mt = dim(9)
nZ = dim(10)
nY = dim(11)
na = dim(12)
no = dim(13)
nc = dim(14)
nall = dim(15)
nsub = dim(16)
n1 = dim(17)
n2 = dim(18)
nept = dim(19)
ngt = dim(20)
ncl = dim(21)
nclT = dim(22)
nclV = dim(23)
nPr = dim(24)
nf = dim(25)
npr = dim(26)
nw = dim(27)
nrho = dim(28)
t0 = par(0)
delta = par(1)
m1 = par(2)
m2 = par(3)
lam1 = par(4)
lam2 = par(5)
lam3 = par(6)
assert nL <= nK and nK <= nT and nT <= nB and nJ <= nV1 + nH and nV <= nV1 + nH and nZ <= Mt and nY <= Mt and nc <= nall and 0 < nsub  # sizes
assert 0 <= delta and delta <= t0 and 0 < m2 and 0 < lam1 and 0 < lam2 and 0 < lam3  # pars
def NZ(A: Nat) -> Real:
    return real(5) if A == 0 else real(6) if A == 1 else real(6) if A == 2 else real(6) if A == 3 else real(7) if A == 4 else real(6) if A == 5 else real(1)
@table(16, 3)
def NP(A: Nat, k: Nat) -> Real:
    return ((0.202 if k == 0 else 2.831 if k == 1 else -3.196) if A == 0 else
        (-0.08 if k == 0 else 1.016 if k == 1 else -0.94) if A == 1 else
        (0.281 if k == 0 else 1.885 if k == 1 else 1.443) if A == 2 else
        (-0.248 if k == 0 else 0.513 if k == 1 else 3.845) if A == 3 else
        (-0.947 if k == 0 else -1.483 if k == 1 else -1.341) if A == 4 else
        (0.636 if k == 0 else -3.581 if k == 1 else -0.57) if A == 5 else
        (1.018 if k == 0 else 4.86 if k == 1 else -2.891) if A == 6 else
        (-0.41 if k == 0 else 2.192 if k == 1 else -5.227) if A == 7 else
        (0.971 if k == 0 else 3.794 if k == 1 else 1.654) if A == 8 else
        (-1.615 if k == 0 else -0.99 if k == 1 else 3.535) if A == 9 else
        (-0.994 if k == 0 else 1.826 if k == 1 else 5.244) if A == 10 else
        (1.476 if k == 0 else -0.305 if k == 1 else 4.635) if A == 11 else
        (-1.475 if k == 0 else -1.713 if k == 1 else -3.167) if A == 12 else
        (-0.478 if k == 0 else -5.314 if k == 1 else -0.65) if A == 13 else
        (1.297 if k == 0 else -3.312 if k == 1 else 1.354) if A == 14 else
        (2.302 if k == 0 else -3.818 if k == 1 else -1.79) if A == 15 else
        0)
def sq3(x: Real, y: Real, z: Real) -> Real:
    return x * x + y * y + z * z
def pre(a: Real) -> Real:
    r = pi / a
    return r * sqrt(r)
def gI(a: Real, x: Real, y: Real, z: Real) -> Real:
    return pre(a) * exp(sq3(x, y, z) / a)
def rk(a: Real, x: Real, y: Real, z: Real, b: Real, p: Real, q: Real, r: Real) -> Real:
    d = sq3(x / a - p / b, y / a - q / b, z / a - r / b)
    u = 1 / a + 1 / b - 1
    return sqrt(pi) * (exp(sq3(x, y, z) / a) / (a * sqrt(a))) * (exp(sq3(p, q, r) / b) / (b * sqrt(b))) * (exp(-d / u) / (u * sqrt(u)) * (3 / 2 - d / u) / u)
def wsr(u: Real) -> Real:
    return (1 - erf(sqrt(u))) / sqrt(u)

# ---- The Gaussians exp(-a|x|^2 + 2 b.x): nB basis functions, then nP products ----
def dea(c: Nat) -> Real: ...
def bcl(m: Nat) -> Nat: ...
def gb(m: Nat, k: Nat) -> Real: ...
def ea(c: Nat) -> Real:
    return max(dea(c), 1 / 8)
@table(nB + nP)
def gA(m: Nat) -> Real:
    return ea(bcl(m))
@table(nB + nP)
def cen(m: Nat) -> Real:
    return exp(-sq3(gb(m, 0), gb(m, 1), gb(m, 2)) / gA(m))
@table(nB)
def nrm(m: Nat) -> Real:
    return cen(m) / sqrt(pre(2 * gA(m)))
@table(nB, nB)
def Sm(i: Nat, j: Nat) -> Real:
    return gI(gA(i) + gA(j), gb(i, 0) + gb(j, 0), gb(i, 1) + gb(j, 1), gb(i, 2) + gb(j, 2))
@table(nB, nB)
def FFm(i: Nat, j: Nat) -> Real:
    return gI(gA(i) + gA(j) - 1 / 32, gb(i, 0) + gb(j, 0), gb(i, 1) + gb(j, 1), gb(i, 2) + gb(j, 2))

# ---- The one-body potential, as a sum of Gaussians ----
def nr(t: Nat) -> Nat: ...
def ra(t: Nat, k: Nat) -> Real: ...
def rc(t: Nat, k: Nat) -> Real: ...
def reps(t: Nat) -> Real: ...
def rty(A: Nat) -> Nat: ...
def deva(c: Nat) -> Real: ...
def vcl(q: Nat) -> Nat: ...
def vcen(q: Nat) -> Nat: ...
def dcp(j: Nat, k: Nat) -> Real: ...
def vidx(A: Nat, k: Nat) -> Nat: ...
def dcJ(q: Nat) -> Real: ...
def eva(c: Nat) -> Real:
    return max(deva(c), 1 / 64)
@table(nV1 + nH)
def va(q: Nat) -> Real:
    return eva(vcl(q))
def vR(q: Nat, k: Nat) -> Real:
    return NP(vcen(q), k) if vcen(q) < 16 else dcp(vcen(q), k)
@table(nV1 + nH, 3)
def vb(q: Nat, k: Nat) -> Real:
    return va(q) * vR(q, k)
def vn(a: Real, q: Nat) -> Real:
    return exp(-a * sq3(vR(q, 0), vR(q, 1), vR(q, 2)))
def cJ(q: Nat) -> Real:
    return dcJ(q) * vn(va(q), q)
def cN(q: Nat) -> Real:
    return sum((NZ(A) * rc(rty(A), k) * vn(va(q), q) if vidx(A, k) == q else 0) for A in range(16) for k in range(nr(rty(A))))
@table(nV1 + nH)
def cV(q: Nat) -> Real:
    return cN(q) - (cJ(q) if q < nJ else 0)
@table(nV1 + nH)
def cH(q: Nat) -> Real:
    return cV(q) if q < nV else 2 * cV(q)
assert all(rty(A) < 2 and all(vidx(A, k) < nV1 + nH and vcen(vidx(A, k)) == A and va(vidx(A, k)) == ra(rty(A), k) for k in range(nr(rty(A)))) for A in range(16))  # vlist
assert all(q < nV or 0 <= cV(q) for q in range(nV1 + nH))  # vtight
assert all(va(q) < 2 for q in range(nJ)) and all(gA(a) < 2 for a in range(nL))  # feat
assert t0 + 8 * sum(NZ(A) * reps(rty(A)) for A in range(16)) <= 1  # tzero
def nd(A: Nat, B: Nat) -> Real:
    return sq3(NP(A, 0) - NP(B, 0), NP(A, 1) - NP(B, 1), NP(A, 2) - NP(B, 2))
Enuc = sum(NZ(A) * NZ(A + 1 + B) / sqrt(nd(A, A + 1 + B)) for A in range(16) for B in range(15 - A))
Ehar = (1 / 2 * sum(NZ(A) * (2 / sqrt(pi) * boys(0, nd(A, B))) * NZ(B) for A in range(16) for B in range(16))
    + sum(NZ(A) * sum(cJ(q) * exp(-va(q) * sq3(NP(A, 0), NP(A, 1), NP(A, 2)) + 2 * (vb(q, 0) * NP(A, 0) + vb(q, 1) * NP(A, 1) + vb(q, 2) * NP(A, 2))) for q in range(nJ)) for A in range(16))
    + 1 / 2 * sum(cJ(p) * rk(va(p), vb(p, 0), vb(p, 1), vb(p, 2), va(q), vb(q, 0), vb(q, 1), vb(q, 2)) * cJ(q) for p in range(nJ) for q in range(nJ)))

# ---- erfc(r)/r is at most a sum of Gaussians plus a tiny multiple of 1/r^2 ----
def rN(t: Nat) -> Nat: ...
def ug(t: Nat, i: Nat) -> Real:
    return exp(par(7 + t) + i * par(9))
assert all(all(0 <= rc(t, k) and 0 <= ra(t, k) for k in range(nr(t))) and sqrt(ug(t, 0)) <= reps(t) and 2 * exp(-ug(t, rN(t))) <= reps(t) for t in range(2))  # rad1
def rmaj(t: Nat, u: Real) -> Real:
    return sum(rc(t, k) * exp(-ra(t, k) * u) for k in range(nr(t))) + reps(t) / u
assert all(wsr(ug(t, i)) <= rmaj(t, ug(t, i + 1)) for t in range(2) for i in range(rN(t)))  # rad2

# ---- The short-range repulsion near each heavy nucleus: a finite-rank minorant, then sums of squares ----
def wc(k: Nat) -> Real: ...
def wa(k: Nat) -> Real: ...
wd = par(10)
wb = par(11)
def wom(u: Real) -> Real:
    return wd - sum(wc(k) * exp(-wa(k) * u) for k in range(nw))
def wu(i: Nat) -> Real:
    return (exp(i / 40000) - 1) / 1000000000000
nwu = dim(29)
assert all(0 <= wc(k) and 0 <= wa(k) for k in range(nw)) and 1.0404 <= wb and 0 < wom(0) and 50 <= exp((wb - 1.0404) * wu(nwu)) * wom(wu(nwu))  # w1
assert all(1 <= wsr(wu(i + 1)) * (exp(wb * wu(i)) * wom(wu(i))) for i in range(nwu))  # w2
def cidx(A: Nat, i: Nat) -> Nat: ...
def cel(A: Nat) -> Nat: ...
def dCc(e: Nat, a: Nat, i: Nat) -> Real: ...
def YQ(e: Nat, i: Nat, j: Nat) -> Real: ...
def YG(e: Nat, i: Nat, j: Nat) -> Real: ...
def YT(e: Nat, i: Nat, j: Nat) -> Real: ...
def Yh(e: Nat, a: Nat, b: Nat) -> Real: ...
def xn(i: Nat) -> Nat: ...
def xidx(i: Nat, t: Nat) -> Nat: ...
def xv(e: Nat, i: Nat, t: Nat) -> Real: ...
assert all(cel(A) < 3 and all(cidx(A, i) < nB and wb < gA(cidx(A, i)) for i in range(npr)) for A in range(6))  # cprim
assert all(xidx(i, t) < nf * nf for i in range(nf * nf) for t in range(xn(i)))  # xrange
assert all(psd(nf * nf, lambda i, j: YQ(e, i, j)) and psd(nf * nf, lambda i, j: YG(e, i, j)) and psd(nf * nf, lambda i, j: YT(e, i, j)) for e in range(3))  # cqgt
@table(6, nf, npr)
def Cc(A: Nat, a: Nat, i: Nat) -> Real:
    return dCc(cel(A), a, i) * cen(cidx(A, i))
@table(6, nf, nf)
def Sc(A: Nat, a: Nat, b: Nat) -> Real:
    return sum(Cc(A, a, i) * Sm(cidx(A, i), cidx(A, j)) * Cc(A, b, j) for i in range(npr) for j in range(npr))
def ee(a: Real, x: Real, y: Real, z: Real, b: Real, p: Real, q: Real, r: Real, s: Real) -> Real:
    d = a * b + s * (a + b)
    return (pi / sqrt(d)) ** 3 * exp((sq3(x, y, z) * (b + s) + 2 * s * (x * p + y * q + z * r) + sq3(p, q, r) * (a + s)) / d)
@table(6, 6, 3)
def sh(A: Nat, B: Nat, k: Nat) -> Real:
    return par(12) * (NP(B, k) - NP(A, k))
@table(6, 6)
def shc(A: Nat, B: Nat) -> Real:
    return exp(-2 * par(12) * (sq3(NP(B, 0), NP(B, 1), NP(B, 2)) - sq3(NP(A, 0), NP(A, 1), NP(A, 2))))
def eW(A: Nat, a: Real, x: Real, y: Real, z: Real, b: Real, p: Real, q: Real, r: Real) -> Real:
    return (wd * sum(shc(A, B) * ee(a, x + sh(A, B, 0), y + sh(A, B, 1), z + sh(A, B, 2), b, p + sh(A, B, 0), q + sh(A, B, 1), r + sh(A, B, 2), -wb) for B in range(6))
        - sum(wc(k) * ee(a, x, y, z, b, p, q, r, wa(k) - wb) for k in range(nw)))
def e4(A: Nat, i: Nat, j: Nat, k: Nat, l: Nat) -> Real:
    return eW(A, gA(i) + gA(j), gb(i, 0) + gb(j, 0), gb(i, 1) + gb(j, 1), gb(i, 2) + gb(j, 2), gA(k) + gA(l), gb(k, 0) + gb(l, 0), gb(k, 1) + gb(l, 1), gb(k, 2) + gb(l, 2))
@table(6, npr, npr, npr, npr)
def E0(A: Nat, i: Nat, j: Nat, k: Nat, l: Nat) -> Real:
    return e4(A, cidx(A, i), cidx(A, j), cidx(A, k), cidx(A, l)) if j <= i and l <= k and k <= i else 0
def E1(A: Nat, i: Nat, j: Nat, k: Nat, l: Nat) -> Real:
    return E0(A, i, j, k, l) if k <= i else E0(A, k, l, i, j)
@table(6, npr, npr, npr, nf)
def E2(A: Nat, i: Nat, j: Nat, k: Nat, s: Nat) -> Real:
    return sum(Cc(A, s, l) * E1(A, i, j, max(k, l), min(k, l)) for l in range(npr)) if j <= i else 0
@table(6, nf, nf, npr, npr)
def E3(A: Nat, q: Nat, s: Nat, i: Nat, j: Nat) -> Real:
    return sum(Cc(A, q, k) * E2(A, i, j, k, s) for k in range(npr)) if j <= i and s <= q else 0
@table(6, nf, nf, nf, npr)
def E4(A: Nat, q: Nat, s: Nat, r: Nat, i: Nat) -> Real:
    return sum(Cc(A, r, j) * E3(A, q, s, max(i, j), min(i, j)) for j in range(npr)) if s <= q else 0
@table(6, nf, nf, nf, nf)
def E5(A: Nat, q: Nat, s: Nat, r: Nat, p: Nat) -> Real:
    return sum(Cc(A, p, i) * E4(A, q, s, r, i) for i in range(npr)) if s <= q else 0
def Mf(A: Nat, i: Nat, j: Nat) -> Real:
    return E5(A, max(i % nf, j % nf), min(i % nf, j % nf), j // nf, i // nf)
@table(6, nf * nf, nf * nf)
def XM(A: Nat, i: Nat, l: Nat) -> Real:
    return sum(xv(cel(A), i, t) * Mf(A, xidx(i, t), l) for t in range(xn(i)))
@table(6, nf * nf, nf * nf)
def Wh(A: Nat, i: Nat, j: Nat) -> Real:
    return 2 * sum((xv(cel(A), i, t) if xidx(i, t) == j else 0) for t in range(xn(i))) - sum(xv(cel(A), j, t) * XM(A, i, xidx(j, t)) for t in range(xn(j)))
def Q4(A: Nat, p: Nat, q: Nat, r: Nat, s: Nat) -> Real:
    return YQ(cel(A), p * nf + q, r * nf + s)
def G4(A: Nat, p: Nat, q: Nat, r: Nat, s: Nat) -> Real:
    return YG(cel(A), p * nf + q, r * nf + s)
def T4(A: Nat, p: Nat, q: Nat, r: Nat, s: Nat) -> Real:
    return YT(cel(A), p * nf + q, r * nf + s)
def pT(A: Nat, a: Nat, b: Nat, c: Nat, d: Nat) -> Real:
    return Q4(A, c, d, a, b) + G4(A, c, a, b, d) - T4(A, c, a, b, d) / 2 - T4(A, d, a, b, c)
def P4(A: Nat, a: Nat, b: Nat, c: Nat, d: Nat) -> Real:
    return Wh(A, a * nf + b, c * nf + d) + Wh(A, b * nf + a, d * nf + c) - 2 * (pT(A, a, b, c, d) + pT(A, b, a, d, c))
assert all(psd(nf * nf, lambda i, j: P4(A, i // nf, i % nf, j // nf, j % nf)) for A in range(6))  # cp
@table(6, nf, nf)
def Yc(A: Nat, a: Nat, b: Nat) -> Real:
    return sum(Sc(A, c, d) * (2 * Q4(A, c, a, d, b) + 2 * Q4(A, a, c, b, d) - Q4(A, c, a, b, d) - Q4(A, a, c, d, b) - G4(A, c, a, d, b) - 3 / 2 * T4(A, c, a, d, b))
        + Yh(cel(A), c, d) * (G4(A, a, b, c, d) + G4(A, c, d, a, b)) for c in range(nf) for d in range(nf))
def Ecore(A: Nat) -> Real:
    return sum(Q4(A, p, q, r, s) * (2 * Sc(A, p, s) * Sc(A, q, r) - 4 * Sc(A, p, r) * Sc(A, q, s)) - G4(A, p, q, r, s) * Yh(cel(A), p, q) * Yh(cel(A), r, s)
        for p in range(nf) for q in range(nf) for r in range(nf) for s in range(nf))

# ---- Boxes, on which the potential is bounded by Poincare's inequality ----
def ept(k: Nat, e: Nat) -> Real: ...
def ilo(k: Nat, i: Nat) -> Nat: ...
def ihi(k: Nat, i: Nat) -> Nat: ...
def civ(c: Nat, k: Nat) -> Nat: ...
def Dc(c: Nat) -> Real: ...
def dhk(j: Nat) -> Real: ...
@table(nall, 3)
def clo(c: Nat, k: Nat) -> Real:
    return ept(k, ilo(k, civ(c, k)))
@table(nall, 3)
def chi(c: Nat, k: Nat) -> Real:
    return ept(k, ihi(k, civ(c, k)))
def vol(c: Nat) -> Real:
    return (chi(c, 0) - clo(c, 0)) * (chi(c, 1) - clo(c, 1)) * (chi(c, 2) - clo(c, 2))
assert all(-32 <= clo(c, k) and clo(c, k) < chi(c, k) and chi(c, k) <= 32 for c in range(nall) for k in range(3))  # box1
assert all(chi(c, 0) <= clo(d, 0) or chi(d, 0) <= clo(c, 0) or chi(c, 1) <= clo(d, 1) or chi(d, 1) <= clo(c, 1) or chi(c, 2) <= clo(d, 2) or chi(d, 2) <= clo(c, 2) for c in range(nall) for d in range(c))  # box2
assert sum(vol(c) for c in range(nall)) == 262144  # box3
def hk(j: Nat) -> Real:
    return max(dhk(j), 1)
def hb(j: Nat, k: Nat) -> Real:
    return hk(j) * vR(nV1 + j, k)
@table(nH)
def hc(j: Nat) -> Real:
    return cH(nV1 + j) / vn(va(nV1 + j), nV1 + j) * (1.75 / (va(nV1 + j) - hk(j))) * vn(hk(j), nV1 + j)
@table(nV1 + nH + 1)
def Wa(q: Nat) -> Real:
    return va(q) if q < nV1 else hk(q - nV1) if q < nV1 + nH else 1 / 32
@table(nV1 + nH + 1, 3)
def Wb(q: Nat, k: Nat) -> Real:
    return vb(q, k) if q < nV1 else hb(q - nV1, k) if q < nV1 + nH else 0
@table(nV1 + nH + 1)
def Wc(q: Nat) -> Real:
    return cH(q) if q < nV1 else hc(q - nV1) * hk(q - nV1) / 2 if q < nV1 + nH else lam1 + lam2
def far(c: Real, a: Real, x: Real, y: Real, z: Real) -> Real:
    return abs(c) * exp(2 * (sq3(x, y, z) / a) - 512 * a)
assert all(0 <= cH(nV1 + j) and hk(j) < va(nV1 + j) for j in range(nH))  # hardy
assert sum(far(Wc(q), Wa(q), Wb(q, 0), Wb(q, 1), Wb(q, 2)) for q in range(nV1 + nH + 1)) <= m1 and sum(far(hc(j), hk(j), hb(j, 0), hb(j, 1), hb(j, 2)) for j in range(nH)) <= delta  # outside
def g1(a: Real, b: Real, t: Real) -> Real:
    return exp(-a * t ** 2 + 2 * b * t)
def gbd(c: Real, a: Real, b: Real, l: Real, h: Real) -> Real:
    return g1(a, b, max(l, min(h, b / a))) if 0 < c else min(g1(a, b, l), g1(a, b, h))
@table(nall)
def theta(c: Nat) -> Real:
    return delta - sum(hc(j) * gbd(hc(j), hk(j), hb(j, 0), clo(c, 0), chi(c, 0)) * gbd(hc(j), hk(j), hb(j, 1), clo(c, 1), chi(c, 1)) * gbd(hc(j), hk(j), hb(j, 2), clo(c, 2), chi(c, 2)) for j in range(nH))
@table(nall)
def kappa(c: Nat) -> Real:
    return 4.92977 * theta(c) / max(chi(c, 0) - clo(c, 0), max(chi(c, 1) - clo(c, 1), chi(c, 2) - clo(c, 2))) ** 2
@table(nall, 3, nsub + 1)
def cpt(c: Nat, k: Nat, i: Nat) -> Real:
    return clo(c, k) + (chi(c, k) - clo(c, k)) * i / nsub
@table(nall)
def harm(c: Nat) -> Real:
    @table(3, nsub, nV1 + nH + 1)
    def fx(k: Nat, i: Nat, q: Nat) -> Real:
        return gbd(Wc(q), Wa(q), Wb(q, k), cpt(c, k, i), cpt(c, k, i + 1))
    @table(nsub, nsub, nV1 + nH + 1)
    def fxy(i: Nat, j: Nat, q: Nat) -> Real:
        return Wc(q) * fx(0, i, q) * fx(1, j, q)
    @table(nsub, nsub, nsub)
    def ws(i: Nat, j: Nat, l: Nat) -> Real:
        return sum(fxy(i, j, q) * fx(2, l, q) for q in range(nV1 + nH + 1)) - m1
    bad = sum((0 if ws(i, j, l) < kappa(c) else 1) for i in range(nsub) for j in range(nsub) for l in range(nsub))
    return sum(1 / (kappa(c) - ws(i, j, l)) for i in range(nsub) for j in range(nsub) for l in range(nsub)) if bad == 0 else 0
assert all(0 < harm(c) and 0 <= kappa(c) and all(kappa(c) * (chi(c, k) - clo(c, k)) ** 2 <= 4.9298 * theta(c) for k in range(3))
    and (kappa(c) - real(nsub) ** 3 / harm(c)) / vol(c) <= (Dc(c) if c < nc else 0) for c in range(nall))  # cells

# ---- The operators K that bound the fluctuation of the long-range repulsion ----
def dG(al: Nat, a: Nat) -> Real: ...
def dE(al: Nat, m: Nat) -> Real: ...
def Uk(al: Nat, i: Nat) -> Real: ...
def Bk(al: Nat, i: Nat) -> Real: ...
def dups(i: Nat, m: Nat) -> Real: ...
def dPsi(i: Nat) -> Real: ...
def pcnt(p: Nat) -> Nat: ...
def pst(p: Nat) -> Nat: ...
def dpa(k: Nat) -> Nat: ...
def keyF(a: Nat) -> Nat: ...
def keyK(m: Nat) -> Nat: ...
def keyP(p: Nat) -> Nat: ...
def invK(k: Nat) -> Nat: ...
def invP(k: Nat) -> Nat: ...
@table(na, nL)
def Gk(al: Nat, a: Nat) -> Real:
    return dG(al, a) * cen(a)
@table(na, nK)
def Ek(al: Nat, m: Nat) -> Real:
    return dE(al, m) * nrm(m)
@table(no, nK)
def ups(i: Nat, m: Nat) -> Real:
    return dups(i, m) * nrm(m)
@table(na, nK)
def UK(al: Nat, m: Nat) -> Real:
    return sum(Uk(al, i) * ups(i, m) for i in range(no))
def Psl(a: Nat, b: Nat) -> Real:
    return dPsi(a * (a + 1) // 2 + b) / (cen(a) * cen(b))
@table(nL, nL)
def Psi(a: Nat, b: Nat) -> Real:
    return Psl(max(a, b), min(a, b))
@table(nP, nL)
def pa(p: Nat, k: Nat) -> Nat:
    return dpa(pst(p) + k) if k < pcnt(p) else 0
@table(nP, nL)
def pm(p: Nat, k: Nat) -> Nat:
    return invK(keyP(p) - keyF(pa(p, k))) if k < pcnt(p) else 0
def pid(a: Nat, m: Nat) -> Nat:
    return invP(keyF(a) + keyK(m))
@table(nL, nK)
def ppos(a: Nat, m: Nat) -> Nat:
    p = pid(a, m)
    return sum((1 if pa(p, k) < a else 0) for k in range(pcnt(p))) if p < nP else 0
assert all(pa(p, k) < nL and pm(p, k) < nK and pid(pa(p, k), pm(p, k)) == p and ppos(pa(p, k), pm(p, k)) == k and gA(pa(p, k)) + gA(pm(p, k)) == gA(nB + p)
    and all(gb(pa(p, k), j) + gb(pm(p, k), j) == gb(nB + p, j) for j in range(3)) for p in range(nP) for k in range(pcnt(p)))  # prod1
assert all((ppos(a, m) < pcnt(pid(a, m)) and pa(pid(a, m), ppos(a, m)) == a and pm(pid(a, m), ppos(a, m)) == m) if pid(a, m) < nP
    else all((Ek(al, m) == 0 and UK(al, m) == 0) or Gk(al, a) == 0 for al in range(na)) for a in range(nL) for m in range(nK))  # prod2
@table(na, nP)
def cvE(al: Nat, p: Nat) -> Real:
    return sum(Gk(al, pa(p, k)) * Ek(al, pm(p, k)) for k in range(pcnt(p)))
@table(na, nP)
def cvU(al: Nat, p: Nat) -> Real:
    return sum(Gk(al, pa(p, k)) * UK(al, pm(p, k)) for k in range(pcnt(p)))
@table(nP, no)
def xiT(p: Nat, i: Nat) -> Real:
    return sum(Uk(al, i) * cvE(al, p) for al in range(na)) - sum(Bk(al, i) * cvU(al, p) for al in range(na))
@table(no, nP)
def xi(i: Nat, p: Nat) -> Real:
    return xiT(p, i)
@table(na, nL)
def PG(al: Nat, b: Nat) -> Real:
    return sum(Psi(b, a) * Gk(al, a) for a in range(nL))
@table(na, na)
def Zl(al: Nat, be: Nat) -> Real:
    return sum(Gk(al, b) * PG(be, b) for b in range(nL)) if be <= al else 0
def Zk(al: Nat, be: Nat) -> Real:
    return Zl(max(al, be), min(al, be))
def SF(a: Nat, b: Nat) -> Real:
    return rk(gA(a), gb(a, 0), gb(a, 1), gb(a, 2), gA(b), gb(b, 0), gb(b, 1), gb(b, 2))
assert psd(na + nL, lambda i, j: ((real(1) if i == j else 0) if j < na else -2 * PG(i, j - na)) if i < na else (0 if j < na else Psi(i - na, j - na) - SF(i - na, j - na)))  # kpsd
@table(na, nK)
def SE(al: Nat, m: Nat) -> Real:
    return sum(Sm(m, n) * Ek(al, n) for n in range(nK))
@table(na, na)
def EEl(al: Nat, be: Nat) -> Real:
    return sum(Ek(al, m) * SE(be, m) for m in range(nK)) if be <= al else 0
@table(na, na)
def ZE(al: Nat, be: Nat) -> Real:
    return Zk(al, be) * EEl(max(al, be), min(al, be))
@table(na, no)
def ZEU(al: Nat, j: Nat) -> Real:
    return sum(ZE(al, be) * Uk(be, j) for be in range(na))
@table(no, no)
def Hh(i: Nat, j: Nat) -> Real:
    return sum(Uk(al, i) * ZEU(al, j) for al in range(na))
@table(no, nK)
def SU(j: Nat, m: Nat) -> Real:
    return sum(Sm(m, n) * ups(j, n) for n in range(nK))
@table(no, nK)
def FU(j: Nat, m: Nat) -> Real:
    return sum(FFm(m, n) * ups(j, n) for n in range(nK))
@table(no, no)
def SS(i: Nat, j: Nat) -> Real:
    return sum(ups(i, m) * SU(j, m) for m in range(nK))
@table(no, no)
def SW(i: Nat, j: Nat) -> Real:
    return sum(ups(i, m) * FU(j, m) for m in range(nK))
assert all(sum(Uk(al, i) * sum(SS(i, j) * Uk(al, j) for j in range(no)) for i in range(no)) <= 1 for al in range(na))  # unorm
w0 = 2 / sqrt(pi)
@table(na, no)
def U1(be: Nat, i: Nat) -> Real:
    return sum(((1 / 2 - w0 / (4 * lam3)) * SS(i, j) - w0 / (4 * lam2) * SW(i, j)) * Uk(be, j) for j in range(no))
def XP(al: Nat, be: Nat) -> Real:
    return Zk(al, be) * sum(Uk(al, i) * U1(be, i) for i in range(no))
@table(na, no)
def U0(be: Nat, i: Nat) -> Real:
    return sum(SS(i, j) * Uk(be, j) for j in range(no))
@table(na, na)
def X0(al: Nat, be: Nat) -> Real:
    return 1 / 2 * (Zk(al, be) * sum(Uk(al, i) * U0(be, i) for i in range(no))) - (real(1) if al == be else 0)
@table(na, no)
def MB(al: Nat, i: Nat) -> Real:
    return sum(X0(al, be) * Bk(be, i) for be in range(na))

# ---- A majorant of the free Green's function, on the boxes and the Gaussians ----
def gc(t: Nat) -> Real: ...
def gs(t: Nat) -> Real: ...
def rep(k: Nat, i: Nat) -> Nat: ...
def gid(m: Nat, k: Nat) -> Nat: ...
def dC2(j: Nat, m: Nat) -> Real: ...
def dJ(i: Nat) -> Real: ...
geps = par(13)
ngl = dim(30)
def gl(i: Nat) -> Real:
    return (exp(i / 2500) - 1) / 100
def gmaj(l: Real) -> Real:
    return sum(gc(t) * exp(-(1 / (2 * gs(t))) * l) for t in range(ngt))
assert all(0 <= gc(t) and 0 < gs(t) for t in range(ngt)) and 1 / ((t0 - delta) * gl(ngl) + m2) <= geps  # green1
assert all(1 / ((t0 - delta) * gl(i) + m2) <= gmaj(gl(i + 1)) for i in range(ngl))  # green2
assert all(gid(m, k) < n1 and gA(rep(k, gid(m, k))) == gA(m) and gb(rep(k, gid(m, k)), k) == gb(m, k) for m in range(nB + nP) for k in range(3))  # gids
def gg(a: Real, b: Real, c: Real, d: Real, s: Real) -> Real:
    e = a * c + s * (a + c)
    return pi / sqrt(e) * exp((b * b * (c + s) + 2 * s * b * d + d * d * (a + s)) / e)
def gi(s: Real, a: Real, b: Real, t: Real) -> Real:
    r = sqrt(a * s / (a + s))
    return sqrt(pi / (a + s)) * exp(b * b / a) * (sqrt(pi) / 2 * erf(r * (t - b / a)) / r)
def ii(s: Real, c: Real, t: Real) -> Real:
    return (t - c) * (sqrt(pi) / 2 * erf(sqrt(s) * (t - c)) / sqrt(s)) + exp(-s * (t - c) ** 2) / (2 * s)
@table(3, nept, n1, ngt)
def GIt(k: Nat, e: Nat, j: Nat, t: Nat) -> Real:
    return gi(gs(t), gA(rep(k, j)), gb(rep(k, j), k), ept(k, e))
@table(3, nept, nept, ngt)
def IIt(k: Nat, c: Nat, e: Nat, t: Nat) -> Real:
    return ii(gs(t), ept(k, c), ept(k, e))
@table(3, n1 + n2, n1 + n2, ngt)
def T1(k: Nat, i: Nat, j: Nat, t: Nat) -> Real:
    return (0 if i < j else gg(gA(rep(k, j)), gb(rep(k, j), k), gA(rep(k, i)), gb(rep(k, i), k), gs(t)) if i < n1
        else GIt(k, ihi(k, i - n1), j, t) - GIt(k, ilo(k, i - n1), j, t) if j < n1
        else IIt(k, ilo(k, j - n1), ihi(k, i - n1), t) - IIt(k, ihi(k, j - n1), ihi(k, i - n1), t) - (IIt(k, ilo(k, j - n1), ilo(k, i - n1), t) - IIt(k, ihi(k, j - n1), ilo(k, i - n1), t)))
@table(ngt)
def gw(t: Nat) -> Real:
    return gc(t) * sqrt(gs(t) / pi) ** 3
def fid(p: Nat, k: Nat) -> Nat:
    return n1 + civ(p, k) if p < nc else gid(p - nc, k)
def fnorm(p: Nat) -> Real:
    m = p - nc
    return vol(p) if p < nc else gI(gA(m) + gA(m), gb(m, 0) + gb(m, 0), gb(m, 1) + gb(m, 1), gb(m, 2) + gb(m, 2))
def G3a(a: Nat, b: Nat, c: Nat, d: Nat, e: Nat, f: Nat) -> Real:
    return sum(gw(t) * (T1(0, max(a, b), min(a, b), t) * T1(1, max(c, d), min(c, d), t) * T1(2, max(e, f), min(e, f), t)) for t in range(ngt))
def G3(p: Nat, q: Nat) -> Real:
    return G3a(fid(p, 0), fid(q, 0), fid(p, 1), fid(q, 1), fid(p, 2), fid(q, 2)) + (geps * (nc + nB + nP) * fnorm(p) if p == q else 0)
@table(nc + nB, nc + nB)
def G00(p: Nat, q: Nat) -> Real:
    return G3(p, q) if q <= p else 0
@table(nc + nB, nP)
def G0P(q: Nat, p: Nat) -> Real:
    return G3(q, nc + nB + p)
@table(nP, nP)
def GPP(p: Nat, q: Nat) -> Real:
    return 2 * G3(nc + nB + p, nc + nB + q) if q < p else G3(nc + nB + p, nc + nB + q) if q == p else 0
@table(nc + nB, no)
def GX(q: Nat, i: Nat) -> Real:
    return sum(G0P(q, p) * xi(i, p) for p in range(nP))
@table(nP, no)
def HX(p: Nat, j: Nat) -> Real:
    return sum(GPP(p, q) * xi(j, q) for q in range(p + 1))
@table(no, no)
def XX(i: Nat, j: Nat) -> Real:
    return sum(xi(i, p) * HX(p, j) for p in range(nP))
def GEx(i: Nat, j: Nat) -> Real:
    return (G00(max(i, j), min(i, j)) if j < nc + nB else GX(i, j - (nc + nB))) if i < nc + nB else (GX(j, i - (nc + nB)) if j < nc + nB
        else (XX(i - (nc + nB), j - (nc + nB)) + XX(j - (nc + nB), i - (nc + nB))) / 2)
@table(Mt, nT)
def C2(j: Nat, m: Nat) -> Real:
    return dC2(j, m) * nrm(m)
@table(nc + nB + no, nT)
def GEt(i: Nat, m: Nat) -> Real:
    return GEx(i, nc + m)
@table(nc + nB + no, nZ)
def Zc(i: Nat, j: Nat) -> Real:
    return sum(GEt(i, m) * C2(j, m) for m in range(nT))
assert psd(nZ, lambda i, j: (real(1) if i == j else 0) - sum(C2(i, m) * Zc(nc + m, j) for m in range(nT)))  # cnorm
@table(nB + no, nB + no)
def Jc(i: Nat, k: Nat) -> Real:
    return dJ(i * (i + 1) // 2 + k) / (nrm(i) if i < nB else 1) if k <= i else 0
@table(nB + no, nB + no)
def JJl(i: Nat, j: Nat) -> Real:
    return sum(Jc(i, k) * Jc(j, k) for k in range(j + 1)) if j <= i else 0
assert all(0 < Jc(i, i) for i in range(nB + no))  # jdiag
def GM(i: Nat, j: Nat) -> Real:
    return (((1 / Dc(i) if i == j else 0) if j < nc else 0) if i < nc else (0 if j < nc else JJl(max(i - nc, j - nc), min(i - nc, j - nc)))) - (GEx(i, j) - sum(Zc(i, k) * Zc(j, k) for k in range(nZ)))
assert psd(nc + nB + no, lambda i, j: 2 * GM(i, j) if j < i else GM(i, j) if j == i else 0)  # gpsd

# ---- Trial functions, and the weighted norms of their residuals ----
def ri(p: Nat) -> Nat: ...
def rj(p: Nat) -> Nat: ...
def dtid(i: Nat) -> Nat: ...
def tmul(p: Nat) -> Nat: ...
def dsw(m: Nat) -> Real: ...
def dCt(j: Nat, m: Nat) -> Real: ...
def dFt(j: Nat, m: Nat) -> Real: ...
def tid(i: Nat, j: Nat) -> Nat:
    return dtid(max(i, j) * (max(i, j) + 1) // 2 + min(i, j))
@table(nPr, 3)
def pb(p: Nat, k: Nat) -> Real:
    return gb(ri(p), k) + gb(rj(p), k)
assert all(gA(i) + gA(j) == gA(ri(tid(i, j))) + gA(rj(tid(i, j))) and all(gb(i, k) + gb(j, k) == pb(tid(i, j), k) for k in range(3)) for i in range(nT) for j in range(nT))  # tids
@table(nclT, nclT, nclV)
def pre0(c: Nat, d: Nat, e: Nat) -> Real:
    return pre(ea(c) + ea(d) + eva(e))
@table(nclT, nclT, nclV)
def inv0(c: Nat, d: Nat, e: Nat) -> Real:
    return 1 / (ea(c) + ea(d) + eva(e))
@table(ncl, nclT, nclV)
def pre1(c: Nat, d: Nat, e: Nat) -> Real:
    return pre(ea(c) + ea(d) - 1 / 32 + eva(e))
@table(ncl, nclT, nclV)
def inv1(c: Nat, d: Nat, e: Nat) -> Real:
    return 1 / (ea(c) + ea(d) - 1 / 32 + eva(e))
@table(nclT, nclT, nclV, nclV)
def pre2(c: Nat, d: Nat, e: Nat, f: Nat) -> Real:
    return pre(ea(c) + ea(d) - 1 / 32 + eva(e) + eva(f))
@table(nclT, nclT, nclV, nclV)
def inv2(c: Nat, d: Nat, e: Nat, f: Nat) -> Real:
    return 1 / (ea(c) + ea(d) - 1 / 32 + eva(e) + eva(f))
@table(nclT, nclT, nclV)
def pre3(c: Nat, d: Nat, e: Nat) -> Real:
    return pre(ea(c) + ea(d) - 1 / 32 + 3 / 4 * eva(e))
@table(nclT, nclT, nclV)
def inv3(c: Nat, d: Nat, e: Nat) -> Real:
    return 1 / (ea(c) + ea(d) - 1 / 32 + 3 / 4 * eva(e))
@table(nV, 3)
def vb3(q: Nat, k: Nat) -> Real:
    return 3 / 4 * vb(q, k)
@table(nPr)
def VH(p: Nat) -> Real:
    c = bcl(ri(p))
    d = bcl(rj(p))
    return sum(cH(q) * (pre0(c, d, vcl(q)) * exp(sq3(pb(p, 0) + vb(q, 0), pb(p, 1) + vb(q, 1), pb(p, 2) + vb(q, 2)) * inv0(c, d, vcl(q)))) for q in range(nV1 + nH))
def vterm(c: Nat, d: Nat, x: Real, y: Real, z: Real, q: Nat) -> Real:
    return cV(q) * (pre1(c, d, vcl(q)) * exp(sq3(x + vb(q, 0), y + vb(q, 1), z + vb(q, 2)) * inv1(c, d, vcl(q))))
def vsum(c: Nat, d: Nat, x: Real, y: Real, z: Real) -> Real:
    return sum(vterm(c, d, x, y, z, q) for q in range(nV))
@table(nPr, nV)
def Iq(p: Nat, q: Nat) -> Real:
    c = bcl(ri(p))
    d = bcl(rj(p))
    return vterm(c, d, pb(p, 0), pb(p, 1), pb(p, 2), q) * inv1(c, d, vcl(q))
@table(nPr)
def mom0(p: Nat) -> Real:
    a = gA(ri(p)) + gA(rj(p)) - 1 / 32
    return sum(Iq(p, q) * (a + va(q)) for q in range(nV))
@table(nPr, 3)
def mom1(p: Nat, k: Nat) -> Real:
    return sum(Iq(p, q) * (pb(p, k) + vb(q, k)) for q in range(nV))
@table(nPr)
def mom2(p: Nat) -> Real:
    c = bcl(ri(p))
    d = bcl(rj(p))
    return sum(Iq(p, q) * (sq3(pb(p, 0) + vb(q, 0), pb(p, 1) + vb(q, 1), pb(p, 2) + vb(q, 2)) * inv1(c, d, vcl(q)) + 1.5) for q in range(nV))
@table(nV, nV)
def cc(q: Nat, r: Nat) -> Real:
    return (real(2) if r < q else 1) * cV(q) * cV(r)
@table(nV, nV)
def w2(q: Nat, r: Nat) -> Real:
    return abs(cc(q, r)) * exp(sq3(1 / 4 * vb(q, 0) + vb(r, 0), 1 / 4 * vb(q, 1) + vb(r, 1), 1 / 4 * vb(q, 2) + vb(r, 2)) / (1 / 4 * va(q) + va(r)))
@table(nT)
def sw(m: Nat) -> Real:
    return dsw(m) * nrm(m)
assert all(0 < sw(m) for m in range(nT))  # swpos
# Terms of V^2 are dropped, and bounded, when their level is below a threshold.
@table(128)
def ladder(i: Nat) -> Real:
    return exp(i / 3 - 27.1234567)
def level(x: Real) -> Nat:
    a = 0 if x < ladder(64) else 64
    b = a if x < ladder(a + 32) else a + 32
    c = b if x < ladder(b + 16) else b + 16
    d = c if x < ladder(c + 8) else c + 8
    e = d if x < ladder(d + 4) else d + 4
    f = e if x < ladder(e + 2) else e + 2
    return f if x < ladder(f + 1) else f + 1
@table(nV)
def vsc(q: Nat) -> Real:
    return vn(3 / 4 * va(q), q)
@table(nV, nV)
def wlev(q: Nat, r: Nat) -> Nat:
    return level(w2(q, r) / vsc(q))
@table(nV, 129)
def kcnt(q: Nat, l: Nat) -> Nat:
    return sum((1 if l <= wlev(q, r) else 0) for r in range(q + 1))
@table(nV, nV)
def kpos(q: Nat, r: Nat) -> Nat:
    return sum((1 if wlev(q, r) < wlev(q, s) or (wlev(q, r) == wlev(q, s) and s < r) else 0) for s in range(q + 1))
@table(nV, nV)
def kord(q: Nat, k: Nat) -> Nat:
    return sum((r if kpos(q, r) == k else 0) for r in range(q + 1))
assert all(kord(q, k) < q + 1 and kpos(q, k) < q + 1 and kpos(q, kord(q, k)) == k and kord(q, kpos(q, k)) == k for q in range(nV) for k in range(q + 1))  # kperm
@table(nV, nV + 1)
def wtail(q: Nat, n: Nat) -> Real:
    return sum((0 if k < n else w2(q, kord(q, k))) for k in range(q + 1))
@table(nPr)
def ptau(p: Nat) -> Real:
    return par(14) / (tmul(p) * sw(ri(p)) * sw(rj(p)))
def beta(p: Nat, c: Nat, d: Nat, q: Nat) -> Real:
    return pre3(c, d, vcl(q)) * exp(sq3(pb(p, 0) + vb3(q, 0), pb(p, 1) + vb3(q, 1), pb(p, 2) + vb3(q, 2)) * inv3(c, d, vcl(q)))
VL1 = sum(cc(q, r) * gI(va(q) + va(r), vb(q, 0) + vb(r, 0), vb(q, 1) + vb(r, 1), vb(q, 2) + vb(r, 2)) for q in range(nV) for r in range(q + 1))
@table(nPr)
def psup(p: Nat) -> Real:
    return exp(sq3(pb(p, 0), pb(p, 1), pb(p, 2)) / (gA(ri(p)) + gA(rj(p)) - 1 / 32)) * VL1
@table(nPr)
def pskip(p: Nat) -> Nat:
    return 1 if psup(p) < 30 * ptau(p) else 0
@table(nPr, nV)
def keep(p: Nat, q: Nat) -> Nat:
    return min(q + 1, 0 if pskip(p) == 1 else kcnt(q, level(ptau(p) / (vsc(q) * beta(p, bcl(ri(p)), bcl(rj(p)), q))) + 1))
def vrow(c: Nat, d: Nat, q: Nat, x: Real, y: Real, z: Real, n: Nat) -> Real:
    e = vcl(q)
    def term(r: Nat) -> Real:
        f = vcl(r)
        return cc(q, r) * (pre2(c, d, e, f) * exp(sq3(x + vb(r, 0), y + vb(r, 1), z + vb(r, 2)) * inv2(c, d, e, f)))
    return sum(term(kord(q, k)) for k in range(n))
@table(nPr)
def VV(p: Nat) -> Real:
    return 0 if pskip(p) == 1 else sum(vrow(bcl(ri(p)), bcl(rj(p)), q, pb(p, 0) + vb(q, 0), pb(p, 1) + vb(q, 1), pb(p, 2) + vb(q, 2), keep(p, q)) for q in range(nV))
@table(nPr)
def VE(p: Nat) -> Real:
    return psup(p) if pskip(p) == 1 else sum(beta(p, bcl(ri(p)), bcl(rj(p)), q) * wtail(q, keep(p, q)) for q in range(nV))
def tm(A: Real, X: Real, Y: Real, Z: Real, m: Nat) -> Real:
    a = gA(m)
    return 3 * a - 2 * sq3(gb(m, 0), gb(m, 1), gb(m, 2)) + 4 * a * (gb(m, 0) * X + gb(m, 1) * Y + gb(m, 2) * Z) / A - 2 * a * a * (sq3(X, Y, Z) / A + 3 / 2) / A
def tt(A: Real, X: Real, Y: Real, Z: Real, i: Nat, j: Nat) -> Real:
    a = gA(i)
    b = gA(j)
    return tm(A, X, Y, Z, i) * tm(A, X, Y, Z, j) + (8 * a * b / A * ((a * X / A - gb(i, 0)) * (b * X / A - gb(j, 0)) + (a * Y / A - gb(i, 1)) * (b * Y / A - gb(j, 1))
        + (a * Z / A - gb(i, 2)) * (b * Z / A - gb(j, 2))) + 6 * (a * b / A) ** 2)
def tv0(p: Nat, m: Nat) -> Real:
    a = gA(m)
    return (3 * a - 2 * sq3(gb(m, 0), gb(m, 1), gb(m, 2))) * mom0(p) + 4 * a * (gb(m, 0) * mom1(p, 0) + gb(m, 1) * mom1(p, 1) + gb(m, 2) * mom1(p, 2)) - 2 * a * a * mom2(p)
def tvd(p: Nat, m: Nat, A: Real) -> Real:
    return sum(Iq(p, q) * (A + va(q)) * tm(A + va(q), pb(p, 0) + vb(q, 0), pb(p, 1) + vb(q, 1), pb(p, 2) + vb(q, 2), m) for q in range(nV))
def tv(p: Nat, m: Nat) -> Real:
    return tvd(p, m, gA(ri(p)) + gA(rj(p)) - 1 / 32) if 30.5 < gA(m) else tv0(p, m)
def Hm(i: Nat, j: Nat) -> Real:
    return t0 * (Sm(i, j) * tm(gA(i) + gA(j), gb(i, 0) + gb(j, 0), gb(i, 1) + gb(j, 1), gb(i, 2) + gb(j, 2), i)) + (m1 + m2) * Sm(i, j) - VH(tid(i, j))
def RRm(i: Nat, j: Nat) -> Real:
    return t0 * t0 * (FFm(i, j) * tt(gA(i) + gA(j) - 1 / 32, gb(i, 0) + gb(j, 0), gb(i, 1) + gb(j, 1), gb(i, 2) + gb(j, 2), i, j)) - t0 * (tv(tid(i, j), i) + tv(tid(i, j), j))
def VVm(i: Nat, j: Nat) -> Real:
    return VV(tid(i, j)) + (sum(VE(tid(i, k)) * sw(k) for k in range(nT)) / sw(i) if i == j else 0)
@table(nT, nT)
def HR(i: Nat, j: Nat) -> Real:
    return Hm(i, j) - 1 / lam1 * (RRm(i, j) + VVm(i, j))
@table(nB, nT)
def RFm(i: Nat, j: Nat) -> Real:
    return (t0 * (FFm(i, j) * tm(gA(i) + gA(j) - 1 / 32, gb(i, 0) + gb(j, 0), gb(i, 1) + gb(j, 1), gb(i, 2) + gb(j, 2), j))
        - (mom0(tid(i, j)) if i < nT else vsum(bcl(i), bcl(j), gb(i, 0) + gb(j, 0), gb(i, 1) + gb(j, 1), gb(i, 2) + gb(j, 2))))
@table(Mt, nT)
def Ct(j: Nat, m: Nat) -> Real:
    return dCt(j, m) * nrm(m)
@table(Mt, nB)
def Ft(j: Nat, m: Nat) -> Real:
    return dFt(j, m) * nrm(m)
@table(nT, Mt)
def A1(m: Nat, k: Nat) -> Real:
    return sum(HR(m, n) * Ct(k, n) for n in range(nT))
@table(nB, Mt)
def A2(m: Nat, k: Nat) -> Real:
    return 2 * sum(RFm(m, n) * Ct(k, n) for n in range(nT)) - sum(FFm(m, n) * Ft(k, n) for n in range(nB))
@table(Mt, Mt)
def Hy(j: Nat, k: Nat) -> Real:
    return sum(Ct(j, m) * A1(m, k) for m in range(nT)) + 1 / lam1 * sum(Ft(j, m) * A2(m, k) for m in range(nB))
@table(nB, Mt)
def LTr(m: Nat, k: Nat) -> Real:
    return sum(Sm(m, n) * Ct(k, n) for n in range(nT))

# ---- The one-body inequality, and the lower bound ----
def dRho(r: Nat, m: Nat) -> Real: ...
@table(nrho, nB)
def Rho(r: Nat, m: Nat) -> Real:
    return dRho(r, m) * nrm(m)
@table(nP, nT)
def SP(p: Nat, n: Nat) -> Real:
    return gI(gA(nB + p) + gA(n), gb(nB + p, 0) + gb(n, 0), gb(nB + p, 1) + gb(n, 1), gb(nB + p, 2) + gb(n, 2))
@table(nP, nY)
def PTt(p: Nat, j: Nat) -> Real:
    return sum(SP(p, n) * Ct(j, n) for n in range(nT))
@table(nY, nP)
def PT(j: Nat, p: Nat) -> Real:
    return PTt(p, j)
@table(na, nY)
def Gu(al: Nat, j: Nat) -> Real:
    return sum(cvU(al, p) * PT(j, p) for p in range(nP))
@table(nT, no)
def XS(n: Nat, i: Nat) -> Real:
    return sum(xi(i, p) * SP(p, n) for p in range(nP))
@table(Mt + (nB + no), nB + no)
def Lam(k: Nat, f: Nat) -> Real:
    return (LTr(f, k) if f < nB else sum(XS(n, f - nB) * Ct(k, n) for n in range(nT))) if k < Mt else Jc(f, k - Mt)
@table(Mt + (nB + no), no)
def Pu(k: Nat, i: Nat) -> Real:
    return sum(Lam(k, m) * ups(i, m) for m in range(nK))
@table(Mt + (nB + no), nrho)
def Pr(k: Nat, r: Nat) -> Real:
    return sum(Lam(k, m) * Rho(r, m) for m in range(nB))
@table(Mt + (nB + no), 6, nf)
def Pc(k: Nat, A: Nat, a: Nat) -> Real:
    return sum(Lam(k, cidx(A, i)) * Cc(A, a, i) for i in range(npr))
@table(Mt + (nB + no), 6, nf)
def Py(k: Nat, A: Nat, a: Nat) -> Real:
    return sum(Pc(k, A, b) * Yc(A, a, b) for b in range(nf))
@table(nB + no, Mt - nZ)
def Pz(k: Nat, j: Nat) -> Real:
    return sum(Lam(Mt + k, m) * C2(nZ + j, m) for m in range(nT)) if k < nT else 0
@table(Mt + (nB + no), na)
def Pe(k: Nat, al: Nat) -> Real:
    return sum(Lam(k, m) * Ek(al, m) for m in range(nK)) if k < Mt + nK else 0
@table(Mt + (nB + no), na)
def Pet(k: Nat, al: Nat) -> Real:
    return Pe(k, al) - sum(Pu(k, i) * Bk(al, i) for i in range(no))
@table(Mt + (nB + no), no)
def Px(k: Nat, i: Nat) -> Real:
    return Lam(k, nB + i) - 1 / 2 * sum(Pu(k, j) * Hh(i, j) for j in range(no)) + (sum(Pe(k, al) * MB(al, i) for al in range(na)) + sum(Pet(k, al) * MB(al, i) for al in range(na)))
@table(Mt, nB)
def Fm(j: Nat, m: Nat) -> Real:
    return 2 * (Ft(j, m) + ((m1 + m2) * Ct(j, m) if m < nT else 0))
def Q1(i: Nat, j: Nat) -> Real:
    return (Hy(i, j) - lam3 * (0 if i < nY or j < nY else sum(Ct(i, m) * LTr(m, j) for m in range(nT))) if j < Mt else sum(Lam(j, m) * Fm(i, m) for m in range(nB))) if i < Mt else (0 if j < Mt
        else (real(1) if i == j else 0) + (sum(Pz(i - Mt, k) * Pz(j - Mt, k) for k in range(Mt - nZ)) if i - Mt < nT and j - Mt < nT else 0))
def Q2(i: Nat, j: Nat) -> Real:
    return (Q1(i, j) + sum(Pu(i, k) * Px(j, k) for k in range(no)) + sum(Pr(i, r) * Pr(j, r) for r in range(nrho)) + sum(Pc(i, A, a) * Py(j, A, a) for A in range(6) for a in range(nf))
        - (sum(Pet(i, al) * Gu(al, j) for al in range(na)) if j < nY else 0))
assert psd(na + (Mt + (nB + no)), lambda i, j: ((real(1) if i == j else 0) + XP(i, j) if j < na else 0) if i < na else (-2 * Pet(i - na, j) if j < na else Q2(i - na, j - na)))  # final
Elow = (Enuc - Ehar - 23 * w0 + sum(Ecore(A) for A in range(6)) - 46 * (m1 + m2)
    + sum(-2 * sum(Rho(r, m) * sum(Sm(m, n) * Rho(r, n) for n in range(nB)) for m in range(nB)) for r in range(nrho)))
assert -248.838 <= show(Elow)  # lower
@table(Mt, Mt)
def Bm(j: Nat, k: Nat) -> Real:
    return sum(C2(j, m) * LTr(m, k) for m in range(nT))
assert psd(Mt, lambda i, j: sum(Bm(k, i) * Bm(k, j) for k in range(Mt)) - (0.000000001 if i == j else 0))  # binv

# ---- The upper bound: an antisymmetrized product of 23 strongly orthogonal geminals ----
def udim(i: Nat) -> Nat: ...
def uda(m: Nat) -> Real: ...
def ub(m: Nat, k: Nat) -> Real: ...
def uC(p: Nat, m: Nat) -> Real: ...
def udc(k: Nat, a: Nat) -> Real: ...
def ulam(k: Nat) -> Real: ...
def uY(i: Nat) -> Real: ...
def ucnt(p: Nat, l: Nat) -> Nat: ...
def utn(k: Nat) -> Nat: ...
def uti(k: Nat, t: Nat) -> Nat: ...
def utv(k: Nat, t: Nat) -> Real: ...
def ubn(b: Nat) -> Nat: ...
def ubi(s: Nat) -> Nat: ...
def ubv(s: Nat) -> Real: ...
def urank(s: Nat) -> Nat: ...
def uocc(q: Nat, j: Nat) -> Nat: ...
def upi(t: Nat) -> Nat: ...
def upj(t: Nat) -> Nat: ...
nU = udim(0)
nW = udim(1)
nX = udim(2)
nbl = udim(3)
@table(nU + nX)
def ua(m: Nat) -> Real:
    return max(uda(m), 1 / 128)
@table(nU, nU)
def uS(i: Nat, j: Nat) -> Real:
    return gI(ua(i) + ua(j), ub(i, 0) + ub(j, 0), ub(i, 1) + ub(j, 1), ub(i, 2) + ub(j, 2))
@table(nU, nU)
def uT(i: Nat, j: Nat) -> Real:
    a = ua(i)
    A = ua(i) + ua(j)
    X = ub(i, 0) + ub(j, 0)
    Y = ub(i, 1) + ub(j, 1)
    Z = ub(i, 2) + ub(j, 2)
    return uS(i, j) * (3 * a - 2 * sq3(ub(i, 0), ub(i, 1), ub(i, 2)) + 4 * a * (ub(i, 0) * X + ub(i, 1) * Y + ub(i, 2) * Z) / A - 2 * a * a * (sq3(X, Y, Z) / A + 3 / 2) / A)
@table(3, nU, nU)
def uD(k: Nat, i: Nat, j: Nat) -> Real:
    return uS(i, j) * (2 * ub(i, k) - 2 * ua(i) * ((ub(i, k) + ub(j, k)) / (ua(i) + ua(j))))
@table(nU * nU + nX)
def la(q: Nat) -> Real:
    return ua(q // nU) + ua(q % nU) if q < nU * nU else ua(nU + q - nU * nU)
@table(nU * nU + nX, 3)
def lc(q: Nat, k: Nat) -> Real:
    return (ub(q // nU, k) + ub(q % nU, k) if q < nU * nU else ub(nU + q - nU * nU, k)) / la(q)
@table(nU * nU + nX)
def li(q: Nat) -> Real:
    return 1 / la(q)
def cou(u: Real, d: Real) -> Real:
    return erf(sqrt(d / u)) / sqrt(d) if 0.00000001234 < d else 2 / sqrt(pi) / sqrt(u) * boys(0, d / u)
def kc(p: Nat, q: Nat) -> Real:
    return cou(li(p) + li(q), sq3(lc(p, 0) - lc(q, 0), lc(p, 1) - lc(q, 1), lc(p, 2) - lc(q, 2)))
@table(nU, nU)
def uV(i: Nat, j: Nat) -> Real:
    q = i * nU + j
    return uS(i, j) * sum(NZ(A) * cou(li(q), sq3(lc(q, 0) - NP(A, 0), lc(q, 1) - NP(A, 1), lc(q, 2) - NP(A, 2))) for A in range(16))
@table(23 * (nW + 1), nU)
def C0(p: Nat, m: Nat) -> Real:
    return uC(p, m) / sqrt(uS(m, m))
@table(23 * (nW + 1), nU)
def SC0(q: Nat, m: Nat) -> Real:
    return sum(uS(m, n) * C0(q, n) for n in range(nU))
@table(23 * (nW + 1), 23 * (nW + 1))
def S0(p: Nat, q: Nat) -> Real:
    return sum(C0(p, m) * SC0(q, m) for m in range(nU))
# Gram-Schmidt: GS(i, 0, j) is an overlap, and GS(i, 1, j) a coefficient.
@table(23 * (nW + 1), 2, 23 * (nW + 1))
def GS(i: Nat, h: Nat, j: Nat) -> Real:
    return ((sum(GS(j, 1, b) * S0(b, i) for b in range(23 * (nW + 1))) if j < i else 0) if h == 0
        else ((real(1) if i == j else 0) - sum(GS(i, 0, k) * GS(k, 1, j) for k in range(i))) / sqrt(S0(i, i) - sum(GS(i, 0, k) * GS(i, 0, k) for k in range(i))))
assert all(0 < S0(i, i) - sum(GS(i, 0, k) * GS(i, 0, k) for k in range(i)) for i in range(23 * (nW + 1)))  # gspos
@table(23, nW + 1, nU)
def Cu(k: Nat, a: Nat, m: Nat) -> Real:
    return sum(GS(k * (nW + 1) + a, 1, q) * C0(q, m) for q in range(23 * (nW + 1)))
@table(23, nW + 1)
def uc(k: Nat, a: Nat) -> Real:
    return udc(k, a) / sqrt(sum(udc(k, b) ** 2 for b in range(nW + 1)))
assert all(0 < 2 * uc(k, 0) ** 2 - 1 and 0 <= uc(k, 0) and 0 < ulam(k) and all(uc(k, a + 1) <= 0 for a in range(nW)) for k in range(23))  # ucoef
def tri(i: Nat, j: Nat) -> Nat:
    return max(i, j) * (max(i, j) + 1) // 2 + min(i, j)
assert all(upi(tri(i, j)) == max(i, j) and upj(tri(i, j)) == min(i, j) for i in range(nU) for j in range(nU))  # utri
@table(nX, tri(nU, 0))
def B3(x: Nat, t: Nat) -> Real:
    return uS(upi(t), upj(t)) * kc(nU * nU + x, upi(t) * nU + upj(t))
@table(nX, nX)
def Vx(x: Nat, y: Nat) -> Real:
    return kc(nU * nU + x, nU * nU + y)
@table(nX, nX)
def VY(m: Nat, x: Nat) -> Real:
    return sum(uY(tri(m, y)) * Vx(x, y) for y in range(m + 1))
assert psd(nX, lambda i, j: (real(1) if i == j else 0) - sum(uY(tri(i, x)) * VY(j, x) for x in range(i + 1)))  # uaux
@table(nX, nU, 23)
def Bh(x: Nat, m: Nat, l: Nat) -> Real:
    return sum(Cu(l, 0, n) * B3(x, tri(m, n)) for n in range(nU))
@table(23, nW + 1, 23)
def Xe(k: Nat, a: Nat, l: Nat) -> Real:
    n = min(ucnt(k * (nW + 1) + a, l), nX)
    @table(n)
    def bq(x: Nat) -> Real:
        return sum(Cu(k, a, m) * Bh(x, m, l) for m in range(nU))
    return sum(sum(uY(tri(m, x)) * bq(x) for x in range(m + 1)) ** 2 for m in range(n))
@table(24, nU, nU)
def Dm(k: Nat, i: Nat, j: Nat) -> Real:
    return (Cu(k, 0, i) * Cu(k, 0, j) + 2 / (2 * uc(k, 0) ** 2 - 1) * sum(uc(k, a + 1) ** 2 * (Cu(k, a + 1, i) * Cu(k, a + 1, j)) for a in range(nW)) if k < 23
        else sum(uc(l, a) ** 2 * (Cu(l, a, i) * Cu(l, a, j)) for l in range(23) for a in range(nW + 1)))
@table(24, nU, nU)
def Dt(k: Nat, i: Nat, j: Nat) -> Real:
    return (real(2) if j < i else 1) * Dm(k, i, j)
@table(24, nX)
def tb(k: Nat, t: Nat) -> Real:
    return sum(Dt(k, i, j) * B3(uti(k, t), tri(i, j)) for i in range(nU) for j in range(i + 1)) if t < utn(k) else 0
@table(24)
def tf(k: Nat) -> Real:
    return 2 * sum(utv(k, t) * tb(k, t) for t in range(utn(k))) - sum(utv(k, s) * sum(utv(k, t) * Vx(uti(k, s), uti(k, t)) for t in range(utn(k))) for s in range(utn(k)))
@table(nbl + 1)
def ubs(b: Nat) -> Nat:
    return sum(ubn(c) for c in range(b))
assert all(ubi(s) < nU * nU + nX and urank(s) < 4 and uocc(ubi(s), urank(s)) == s for s in range(ubs(nbl))) and all(uti(23, t) < nX for t in range(utn(23)))  # ulists
@table(nbl, udim(4))
def brow(b: Nat, i: Nat) -> Real:
    return sum((real(2) if j < i else 1) * (ubv(ubs(b) + i) * ubv(ubs(b) + j) * kc(ubi(ubs(b) + i), ubi(ubs(b) + j))) for j in range(i + 1)) if i < ubn(b) else 0
def lr(q: Nat) -> Real:
    return (Dt(23, q // nU, q % nU) * uS(q // nU, q % nU) if q % nU < q // nU + 1 else 0) if q < nU * nU else -sum((utv(23, t) if uti(23, t) == q - nU * nU else 0) for t in range(utn(23)))
Jres = (sum(sqrt(max(0, sum(brow(b, i) for i in range(ubn(b))))) for b in range(nbl))
    + sum(abs(lr(q) - sum((ubv(uocc(q, j)) if uocc(q, j) < ubs(nbl) and ubi(uocc(q, j)) == q and urank(uocc(q, j)) == j else 0) for j in range(4))) * sqrt(kc(q, q)) for q in range(nU * nU + nX)))
@table(23, nW + 1)
def Tu(k: Nat, a: Nat) -> Real:
    return sum(Cu(k, a, i) * sum(uT(i, j) * Cu(k, a, j) for j in range(nU)) for i in range(nU))
def Vu(k: Nat, a: Nat) -> Real:
    return sum(Cu(k, a, i) * sum(uV(i, j) * Cu(k, a, j) for j in range(nU)) for i in range(nU))
@table(23, 3, nW + 1, nU)
def DC(k: Nat, d: Nat, b: Nat, i: Nat) -> Real:
    return sum(uD(d, i, j) * Cu(k, b, j) for j in range(nU))
def Gd(k: Nat, d: Nat, a: Nat, b: Nat) -> Real:
    return sum(Cu(k, a, i) * DC(k, d, b, i) for i in range(nU))
def unr(k: Nat) -> Real:
    return sum(uc(k, a + 1) ** 2 for a in range(nW))
def HB(k: Nat) -> Real:
    return (ulam(k) * (4 * sum(Tu(k, a + 1) * uc(k, a + 1) ** 2 for a in range(nW))
        - 2 * sum(uc(k, a + 1) * sum(Gd(k, d, a + 1, b + 1) * Gd(k, d, b + 1, a + 1) for d in range(3)) * uc(k, b + 1) for a in range(nW) for b in range(nW))) + unr(k) / ulam(k)) / 4
def Epair(k: Nat) -> Real:
    return (2 * uc(k, 0) * sum(uc(k, a + 1) * Xe(k, a + 1, k) for a in range(nW)) + (1 + 2 / (2 * uc(k, 0) ** 2 - 1) * unr(k)) * HB(k)
        - uc(k, 0) ** 2 * (2 * uc(k, 0) ** 2 - 1) * tf(k))
def Exch(k: Nat, l: Nat) -> Real:
    return (uc(k, 0) ** 2 * uc(l, 0) ** 2 * Xe(k, 0, l) + sum(uc(k, a + 1) ** 2 * uc(l, 0) ** 2 * Xe(k, a + 1, l) for a in range(nW))
        + sum(uc(k, 0) ** 2 * uc(l, a + 1) ** 2 * Xe(l, a + 1, k) for a in range(nW)))
Eup = (Enuc + 2 * sum(uc(k, a) ** 2 * (Tu(k, a) - Vu(k, a)) for k in range(23) for a in range(nW + 1)) + 2 * (tf(23) + show(Jres) ** 2)
    + sum((Epair(k) if k == l else -Exch(k, l)) for k in range(23) for l in range(23)))
assert show(Eup) < -236.956  # upper
```

## Proof

Comments that start with `-->` or `/->` are Lean's own output: what is new in the first goal and its hypotheses before the next tactic, apart from very long entries. In them, … is a subterm that hasn't changed since that goal or hypothesis was last shown.

```lean
-- Left out here: 34 repetitive declarations (sizes, pars, vlist, …, final).
lemma Facts.lower (h : Facts) : ((-(248.838 : ℝ)) ≤ (Numerics.«Elow»)) := h.2.2.2.2.2.2.2.2.2.2.2.2.2.2.2.2.2.2.2.2.2.2.2.2.2.2.2.2.2.2.2.2.2.2.1

-- Left out here: 6 repetitive declarations (binv, gspos, ucoef, …, ulists).
lemma Facts.upper (h : Facts) : ((Numerics.«Eup») < (-(236.956 : ℝ))) := h.2.2.2.2.2.2.2.2.2.2.2.2.2.2.2.2.2.2.2.2.2.2.2.2.2.2.2.2.2.2.2.2.2.2.2.2.2.2.2.2.2.1

/-! ## Integration basics -/
open MeasureTheory Finset Real Filter Topology
noncomputable section

section BMBI
variable {α β : Type*}
/-- bounded and measurable -/
structure BM [MeasurableSpace α] (f : α → ℝ) : Prop where
  m : Measurable f
  b : ∃ C, ∀ x, |f x| ≤ C
/-- bounded, measurable and integrable -/
structure BI [MeasureSpace α] (f : α → ℝ) : Prop where
  bm : BM f
  i : Integrable f
section
variable [MeasurableSpace α] [MeasurableSpace β] {f g : α → ℝ}
lemma BM.const (c : ℝ) : BM fun _ : α => c := ⟨measurable_const, |c|, fun _ => le_rfl⟩
lemma BM.add (hf : BM f) (hg : BM g) : BM fun x => f x + g x := …  -- left out, as it's much like another proof
lemma BM.mul (hf : BM f) (hg : BM g) : BM fun x => f x * g x := …  -- left out, as it's much like another proof
lemma BM.sub (hf : BM f) (hg : BM g) : BM fun x => f x - g x := by
  simpa [sub_eq_add_neg] using hf.add ((BM.const (-1)).mul hg)
lemma BM.sq (hf : BM f) : BM fun x => f x ^ 2 := by simpa [pow_two] using hf.mul hf
lemma BM.comp (hf : BM f) {e : β → α} (he : Measurable e) : BM fun x => f (e x) := by
  obtain ⟨a, ha⟩ := hf.b; exact ⟨hf.m.comp he, a, fun x => ha _⟩
lemma BM.sum {ι} (s : Finset ι) {f : ι → α → ℝ} (h : ∀ i, BM (f i)) : BM fun x => ∑ i ∈ s, f i x := …  -- left out, as it's much like another proof
lemma BM.int (hf : BM f) (μ : Measure α) [IsFiniteMeasure μ] : Integrable f μ := by
  obtain ⟨a, ha⟩ := hf.b
  exact Integrable.of_bound hf.m.aestronglyMeasurable a (ae_of_all _ ha)
lemma BM.mul_int {μ : Measure α} (hf : BM f) (hg : Integrable g μ) : Integrable (fun x => f x * g x) μ := by
  obtain ⟨a, ha⟩ := hf.b
  exact hg.bdd_mul hf.m.aestronglyMeasurable (ae_of_all _ ha)
lemma BM.int_mul {μ : Measure α} (hf : BM f) (hg : Integrable g μ) : Integrable (fun x => g x * f x) μ := by
  simpa [mul_comm] using hf.mul_int hg
lemma BM.integral {F : α × β → ℝ} (hF : BM F) {μ : Measure β} [SFinite μ] {w : β → ℝ} (hm : Measurable w) (hw : Integrable w μ) :
    BM fun a => ∫ b, w b * F (a, b) ∂μ := by
  obtain ⟨C, hC⟩ := hF.b
  --> C : ℝ;  hC : ∀ (x : α × β), |F x| ≤ C
  refine ⟨((hm.comp measurable_snd).mul hF.m).stronglyMeasurable.integral_prod_right'.measurable, ∫ b, |w b| * C ∂μ, fun a => ?_⟩
  --> a : α  ⊢ |∫ (b : β), w b * F (a, b) ∂μ| ≤ ∫ (b : β), |w b| * C ∂μ
  refine norm_integral_le_of_norm_le (f := fun b => w b * F (a, b)) (hw.abs.mul_const C) (ae_of_all _ fun b => ?_)
  --> b : β  ⊢ ‖w b * F (a, b)‖ ≤ |w b| * C
  rw [norm_mul]; /-> ⊢ ‖w b‖ * ‖F (a, b)‖ ≤ |w b| * C -/ exact mul_le_mul_of_nonneg_left (hC _) (abs_nonneg _)
end
variable [MeasureSpace α] [MeasureSpace β] {f g : α → ℝ}
lemma BI.zero : BI fun _ : α => (0:ℝ) := ⟨BM.const 0, integrable_zero _ _ _⟩
lemma BI.add (hf : BI f) (hg : BI g) : BI fun x => f x + g x := ⟨hf.bm.add hg.bm, hf.i.add hg.i⟩
lemma BI.sub (hf : BI f) (hg : BI g) : BI fun x => f x - g x := ⟨hf.bm.sub hg.bm, hf.i.sub hg.i⟩
lemma BM.mulI (hf : BM f) (hg : BI g) : BI fun x => f x * g x := ⟨hf.mul hg.bm, hf.mul_int hg.i⟩
lemma BI.mulM (hf : BI f) (hg : BM g) : BI fun x => f x * g x := ⟨hf.bm.mul hg, hg.int_mul hf.i⟩
lemma BI.mul (hf : BI f) (hg : BI g) : BI fun x => f x * g x := hf.mulM hg.bm
lemma BI.sq (hf : BI f) : BI fun x => f x ^ 2 := by simpa [pow_two] using hf.mul hf
lemma BI.cmul (hf : BI f) (c : ℝ) : BI fun x => c * f x := (BM.const c).mulI hf
lemma BI.sum {ι} (s : Finset ι) {f : ι → α → ℝ} (h : ∀ i, BI (f i)) : BI fun x => ∑ i ∈ s, f i x :=
  ⟨BM.sum s fun i => (h i).bm, integrable_finset_sum _ fun i _ => (h i).i⟩
lemma BI.comp (hf : BI f) {e : β → α} (he : MeasurePreserving e) : BI fun x => f (e x) :=
  ⟨hf.bm.comp he.measurable, he.integrable_comp_of_integrable hf.i⟩
lemma BI.congr (hf : BI f) (h : ∀ x, f x = g x) : BI g := funext h ▸ hf

/-- `f` is integrable, with integral `v`. -/
structure HI (f : α → ℝ) (v : ℝ) : Prop where
  i : Integrable f
  e : ∫ x, f x = v
variable {a b : ℝ}
lemma BI.hi (hf : BI f) : HI f (∫ x, f x) := ⟨hf.i, rfl⟩
lemma HI.add (hf : HI f a) (hg : HI g b) : HI (fun x => f x + g x) (a + b) :=
  ⟨hf.i.add hg.i, by rw [integral_add hf.i hg.i, hf.e, hg.e]⟩
lemma HI.sub (hf : HI f a) (hg : HI g b) : HI (fun x => f x - g x) (a - b) :=
  ⟨hf.i.sub hg.i, by rw [integral_sub hf.i hg.i, hf.e, hg.e]⟩
lemma HI.cmul (hf : HI f a) (c : ℝ) : HI (fun x => c * f x) (c * a) :=
  ⟨hf.i.const_mul c, by rw [integral_const_mul, hf.e]⟩
lemma HI.sum' {ι} (s : Finset ι) {f : ι → α → ℝ} {v : ι → ℝ} (h : ∀ i ∈ s, HI (f i) (v i)) :
    HI (fun x => ∑ i ∈ s, f i x) (∑ i ∈ s, v i) := …  -- left out, as it's much like another proof
lemma HI.sum {ι} (s : Finset ι) {f : ι → α → ℝ} {v : ι → ℝ} (h : ∀ i, HI (f i) (v i)) :
    HI (fun x => ∑ i ∈ s, f i x) (∑ i ∈ s, v i) := HI.sum' s fun i _ => h i
lemma HI.congr (hf : HI f a) (h : ∀ x, f x = g x) (e : a = b) : HI g b := funext h ▸ e ▸ hf
lemma HI.le (hf : HI f a) (hg : HI g b) (h : ∀ x, f x ≤ g x) : a ≤ b := by
  rw [← hf.e, ← hg.e]; exact integral_mono hf.i hg.i h
lemma HI.le_ae (hf : HI f a) (hg : HI g b) (h : ∀ᵐ x, f x ≤ g x) : a ≤ b := by
  rw [← hf.e, ← hg.e]; exact integral_mono_ae hf.i hg.i h
lemma HI.nonneg (hf : HI f a) (h : ∀ x, 0 ≤ f x) : 0 ≤ a := hf.e ▸ integral_nonneg h
lemma HI.eq (hf : HI f a) (hg : HI g b) (h : ∀ x, f x = g x) : a = b := by
  rw [← hf.e, ← hg.e]; simp only [h]
end BMBI

lemma mp_int {α β : Type*} [MeasurableSpace α] [MeasurableSpace β] {μ : Measure α} {ν : Measure β} {e : α → β}
    (he : MeasurePreserving e μ ν) {f : β → ℝ} (hf : Integrable f ν) : ∫ x, f (e x) ∂μ = ∫ y, f y ∂ν := by
  rw [← he.map_eq] at hf ⊢; rw [integral_map he.measurable.aemeasurable hf.1]
lemma HI.comp {α β : Type*} [MeasureSpace α] [MeasureSpace β] {f : α → ℝ} {a} (hf : HI f a) {e : β → α}
    (he : MeasurePreserving e) : HI (fun x => f (e x)) a :=
  ⟨he.integrable_comp_of_integrable hf.i, (mp_int he hf.i).trans hf.e⟩
lemma HI.prod {α β : Type*} [MeasureSpace α] [MeasureSpace β] [SigmaFinite (volume : Measure α)] [SigmaFinite (volume : Measure β)]
    {f : α → ℝ} {g : β → ℝ} {a b} (hf : HI f a) (hg : HI g b) : HI (fun p : α × β => f p.1 * g p.2) (a * b) :=
  ⟨hf.i.mul_prod hg.i, by rw [← hf.e, ← hg.e]; exact integral_prod_mul f g⟩
lemma HI.inner {α β : Type*} [MeasureSpace α] [MeasureSpace β] [SigmaFinite (volume : Measure α)] [SigmaFinite (volume : Measure β)]
    {f : α × β → ℝ} {a} (hf : HI f a) : HI (fun y => ∫ x, f (x, y)) a :=
  ⟨Integrable.integral_prod_right hf.i, (integral_prod_symm f hf.i).symm.trans hf.e⟩

section
variable {X : Type*} [MeasureSpace X] [SigmaFinite (volume : Measure X)] {n : ℕ}
lemma mp_ins (i : Fin (n+1)) : MeasurePreserving (fun p : X × (Fin n → X) => (i.insertNth p.1 p.2 : Fin (n+1) → X)) :=
  (volume_preserving_piFinSuccAbove (fun _ => X) i).symm _
lemma mp_cons : MeasurePreserving (fun p : X × (Fin n → X) => (Fin.cons p.1 p.2 : Fin (n+1) → X)) := by
  simpa using mp_ins (X := X) (0 : Fin (n+1))
lemma mp_tail : MeasurePreserving (fun z : Fin (n+1) → X => (z 0, fun i : Fin n => z i.succ)) :=
  volume_preserving_piFinSuccAbove (fun _ => X) 0
lemma mp_perm (σ : Equiv.Perm (Fin n)) : MeasurePreserving (fun z : Fin n → X => z ∘ σ) :=
  (volume_measurePreserving_piCongrLeft (fun _ => X) σ).symm _
lemma mp_cons2 : MeasurePreserving (fun p : (X × X) × (Fin n → X) => (Fin.cons p.1.1 (Fin.cons p.1.2 p.2) : Fin (n+2) → X)) :=
  mp_cons.comp (((MeasurePreserving.id volume).prod mp_cons).comp (measurePreserving_prodAssoc volume volume volume))
end

lemma perm_two {n : ℕ} {i j : Fin (n+2)} (h : i ≠ j) : ∃ σ : Equiv.Perm (Fin (n+2)), σ 0 = i ∧ σ 1 = j := by
  refine ⟨Equiv.swap 0 i * Equiv.swap 1 (Equiv.swap 0 i j), ?_, by simp⟩
  rw [Equiv.Perm.mul_apply, Equiv.swap_apply_of_ne_of_ne (a := 1) (x := 0)]
  · simp
  · simp
  · intro e; apply h; simpa using congrArg (Equiv.swap 0 i) e

def ip (f g : Space → ℝ) : ℝ := ∫ x, f x * g x
lemma ip_comm (f g) : ip f g = ip g f := by simp [ip, mul_comm]
lemma BI.ip {f g : Space → ℝ} (hf : BI f) (hg : BI g) : HI (fun x => f x * g x) (ip f g) := (hf.mul hg).hi
def lin (n : ℕ) (c : ℕ → ℝ) (f : ℕ → Space → ℝ) (x : Space) : ℝ := ∑ i ∈ range n, c i * f i x
lemma BI.lin {f : ℕ → Space → ℝ} (h : ∀ i, BI (f i)) (n c) : BI (lin n c f) := BI.sum _ fun i => (h i).cmul _
lemma ip_lin {f : ℕ → Space → ℝ} {g} (h : ∀ i, BI (f i)) (hg : BI g) (n c) :
    ip (lin n c f) g = ∑ i ∈ range n, c i * ip (f i) g :=
  ((BI.lin h n c).ip hg).eq (HI.sum _ fun i => ((h i).ip hg).cmul _) fun x => by simp [lin, sum_mul, mul_assoc]
def QF (n : ℕ) (m : ℕ → ℕ → ℝ) (x : ℕ → ℝ) : ℝ := ∑ i ∈ range n, ∑ j ∈ range n, x i * m i j * x j
def PSD (n : ℕ) (m : ℕ → ℕ → ℝ) : Prop := ∀ x, 0 ≤ QF n m x
def pd (k : Fin 3) (f : Space → ℝ) (x : Space) : ℝ := fderiv ℝ f x (EuclideanSpace.single k 1)
def kd (f : Space → ℝ) (x : Space) : ℝ := 1/2 * ∑ k, pd k f x ^ 2
def kin (f : Space → ℝ) : ℝ := ∫ x, kd f x
def pot (U f : Space → ℝ) : ℝ := ∫ x, U x * f x ^ 2
structure Nice (f : Space → ℝ) : Prop where
  c : ContDiff ℝ 1 f
  b : BI f
  d : ∀ k, BI (pd k f)
lemma Nice.kd {f} (h : Nice f) : BI (kd f) := (BI.sum _ fun k => (h.d k).sq).cmul _
lemma kd_nonneg (f x) : 0 ≤ kd f x := by unfold kd; /-> ⊢ 0 ≤ 1 / 2 * ∑ k, pd k f x ^ 2 -/ positivity
lemma Nice.kin {f} (h : Nice f) : HI (_root_.kd f) (kin f) := h.kd.hi
lemma BM.pot {U f : Space → ℝ} (hU : BM U) (h : BI f) : HI (fun x => U x * f x ^ 2) (pot U f) := (hU.mulI h.sq).hi
def S2 (n : ℕ) (f : ℕ → ℕ → ℝ) : ℝ := ∑ p ∈ range n, ∑ q ∈ range n, f p q
def S4 (n : ℕ) (f : ℕ → ℕ → ℕ → ℕ → ℝ) : ℝ := ∑ p ∈ range n, ∑ q ∈ range n, ∑ r ∈ range n, ∑ s ∈ range n, f p q r s
def PSD4 (n : ℕ) (Y : ℕ → ℕ → ℕ → ℕ → ℝ) : Prop := ∀ v : ℕ → ℕ → ℝ, 0 ≤ S4 n fun p q r s => v p q * Y p q r s * v r s
/-- close an equality of nested sums termwise -/
macro "sring" : tactic => `(tactic| ((repeat' (with_reducible_and_instances refine Finset.sum_congr rfl fun _ _ => ?_)) <;> ring))
macro "sx" : tactic => `(tactic| (simp only [Finset.mul_sum, Finset.sum_mul]))
lemma sms {ι κ} (s : Finset ι) (t : Finset κ) (f : ι → ℝ) (g : κ → ℝ) :
    (∑ i ∈ s, f i) * ∑ j ∈ t, g j = ∑ i ∈ s, ∑ j ∈ t, f i * g j := Finset.sum_mul_sum _ _ _ _
end

/-! ## Creation and annihilation operators -/
open MeasureTheory Finset Real Filter Topology
noncomputable section

instance : MeasureSpace Bool := ⟨Measure.dirac true + Measure.dirac false⟩
instance : IsFiniteMeasure (volume : Measure Bool) := inferInstanceAs (IsFiniteMeasure (Measure.dirac true + Measure.dirac false))
abbrev SX := Bool × Space
instance : SigmaFinite (volume : Measure Space) := inferInstance
instance : SigmaFinite (volume : Measure SX) := Measure.prod.instSigmaFinite
instance : SigmaFinite (volume : Measure (SX × SX)) := Measure.prod.instSigmaFinite
lemma volX : (volume : Measure SX) = Measure.map (Prod.mk true) volume + Measure.map (Prod.mk false) volume := by
  change (Measure.dirac true + Measure.dirac false).prod volume = _
  --> ⊢ (Measure.dirac true + Measure.dirac false).prod volume = …
  rw [Measure.add_prod, Measure.dirac_prod, Measure.dirac_prod]
lemma mpX (s : Bool) : MeasurePreserving (Prod.mk s) (volume : Measure Space) (volume.restrict {p : SX | p.1 = s}) := by
  have hm : MeasurableSet {p : SX | p.1 = s} := measurable_fst (measurableSet_singleton s)
  refine ⟨by fun_prop, ?_⟩
  --> ⊢ Measure.map (Prod.mk s) volume = volume.restrict {p | p.1 = s}
  rw [volX, Measure.restrict_add, Measure.restrict_map (by fun_prop) hm, Measure.restrict_map (by fun_prop) hm]
  --> ⊢ Measure.map (Prod.mk s) volume = Measure.map (Prod.mk true) (volume.restrict (Prod.mk true ⁻¹' {p | p.1 = s})) + Measure.map (Prod.mk false) (volume.restrict (Prod.mk false ⁻¹' {p | p.1 = s}))
  cases s <;> simp
structure TF where
  f : Space → ℝ
  h : BI f
def TF.sp (f : TF) (s : Bool) : SX → ℝ := fun p => (if p.1 = s then 1 else 0) * f.f p.2
lemma TF.bi (f : TF) (s) : BI (f.sp s) := by
  have : BM fun b : Bool => if b = s then (1:ℝ) else 0 := ⟨Measurable.of_discrete, 1, fun b => by split_ifs <;> simp⟩
  exact ⟨(this.comp measurable_fst).mul (f.h.bm.comp measurable_snd), (this.int volume).mul_prod f.h.i⟩
lemma TF.int (f : TF) (s) {F : SX → ℝ} (hF : BM F) : ∫ p, f.sp s p * F p = ∫ x, f.f x * F (s, x) := by
  rw [← setIntegral_eq_integral_of_forall_compl_eq_zero (s := {p : SX | p.1 = s}) (by intro p hp; /-> p : SX;  hp : p ∉ {p | p.1 = s}  ⊢ f.sp s p * F p = 0 -/ simp_all [TF.sp]),
    ← mp_int (mpX s) ((f.bi s).mulM hF).i.restrict]
  --> ⊢ ∫ (x : Space), f.sp s (s, x) * F (s, x) = ∫ (x : Space), f.f x * F (s, x)
  simp [TF.sp]

def sg {n} (σ : Equiv.Perm (Fin n)) : ℝ := ((Equiv.Perm.sign σ : ℤ) : ℝ)
lemma sg_mul {n} (σ τ : Equiv.Perm (Fin n)) : sg (σ * τ) = sg σ * sg τ := by simp [sg]
lemma sg_sq {n} (σ : Equiv.Perm (Fin n)) : sg σ * sg σ = 1 := by
  unfold sg; rcases Int.units_eq_one_or (Equiv.Perm.sign σ) with h | h <;> simp [h]
lemma sg_swap {n} {i j : Fin n} (h : i ≠ j) : sg (Equiv.swap i j) = -1 := by simp [sg, h]
@[simp] lemma sg_one {n} : sg (1 : Equiv.Perm (Fin n)) = 1 := by simp [sg]
abbrev Fn (n : ℕ) := (Fin n → SX) → ℝ
section
variable {n : ℕ}
def Anti (Φ : Fn n) : Prop := ∀ (σ : Equiv.Perm (Fin n)) z, Φ (z ∘ σ) = sg σ * Φ z
def alt (Φ : Fn n) : Fn n := fun z => ∑ σ : Equiv.Perm (Fin n), sg σ * Φ (z ∘ σ)
lemma alt_anti (Φ : Fn n) : Anti (alt Φ) := fun σ z => by
  --> ⊢ alt Φ (z ∘ ⇑σ) = sg σ * alt Φ z
  unfold alt; rw [mul_sum]
  --> ⊢ ∑ σ_1, sg σ_1 * Φ ((z ∘ ⇑σ) ∘ ⇑σ_1) = ∑ i, sg σ * (sg i * Φ (z ∘ ⇑i))
  refine Fintype.sum_equiv (Equiv.mulLeft σ) _ _ fun τ => ?_
  --> τ : Equiv.Perm (Fin n)
  --> ⊢ sg τ * Φ ((z ∘ ⇑σ) ∘ ⇑τ) = sg σ * (sg ((Equiv.mulLeft σ) τ) * Φ (z ∘ ⇑((Equiv.mulLeft σ) τ)))
  simp only [Equiv.coe_mulLeft, sg_mul, ← mul_assoc, sg_sq, one_mul]; /-> ⊢ sg τ * Φ ((z ∘ ⇑σ) ∘ ⇑τ) = sg τ * Φ (z ∘ ⇑(σ * τ)) -/ rfl
lemma alt_bi {Φ : Fn n} (h : BI Φ) : BI (alt Φ) := BI.sum _ fun σ => (h.comp (mp_perm σ)).cmul _
lemma alt_int {Φ Ψ : Fn n} (h : BI Φ) (h' : BI Ψ) (a : Anti Ψ) : ∫ z, alt Φ z * Ψ z = n.factorial * ∫ z, Φ z * Ψ z := by
  refine ((HI.sum univ fun σ => (h.mul h').hi.comp (mp_perm σ)).congr (fun z => ?_) ?_).e
  --> z : Fin n → SX  ⊢ ∑ i, Φ (z ∘ ⇑i) * Ψ (z ∘ ⇑i) = alt Φ z * Ψ z
  · simp only [alt, sum_mul, a _ z]; /-> ⊢ ∑ x, Φ (z ∘ ⇑x) * (sg x * Ψ z) = ∑ i, sg i * Φ (z ∘ ⇑i) * Ψ z -/ sring
  --> ⊢ ∑ i, ∫ (x : Fin n → SX), Φ x * Ψ x = ↑n.factorial * ∫ (z : Fin n → SX), Φ z * Ψ z
  · simp [Fintype.card_perm]
def an0 (f : SX → ℝ) (Φ : Fn (n+1)) : Fn n := fun z => ∫ x, f x * Φ (Fin.cons x z)
def tens (f : SX → ℝ) (Φ : Fn n) : Fn (n+1) := fun z => f (z 0) * Φ fun i => z i.succ
def cr0 (f : SX → ℝ) (Φ : Fn n) : Fn (n+1) := fun z => (n.factorial : ℝ)⁻¹ * alt (tens f Φ) z
lemma tens_bi {f} {Φ : Fn n} (hf : BI f) (h : BI Φ) : BI (tens f Φ) :=
  BI.comp (f := fun p : SX × (Fin n → SX) => f p.1 * Φ p.2) ⟨(hf.bm.comp measurable_fst).mul (h.bm.comp measurable_snd), hf.i.mul_prod h.i⟩ mp_tail
lemma BM.cons {Φ : Fn (n+1)} (h : BM Φ) (z : Fin n → SX) : BM fun x => Φ (Fin.cons x z) :=
  (h.comp mp_cons.measurable).comp (e := fun x => (x, z)) (by fun_prop)
lemma an0_bi {f} {Φ : Fn (n+1)} (hf : BI f) (h : BI Φ) : BI (an0 f Φ) :=
  ⟨((h.comp mp_cons).bm.comp measurable_swap).integral hf.bm.m hf.i, (BM.mulI (f := fun p : SX × (Fin n → SX) => f p.1) (hf.bm.comp measurable_fst) (h.comp mp_cons)).hi.inner.i⟩
lemma an0_anti (f) {Φ : Fn (n+1)} (a : Anti Φ) : Anti (an0 f Φ) := fun σ z => by
  --> ⊢ an0 f Φ (z ∘ ⇑σ) = sg σ * an0 f Φ z
  unfold an0; rw [← integral_const_mul]; congr 1; ext x
  --> x : SX  ⊢ f x * Φ (Fin.cons x (z ∘ ⇑σ)) = sg σ * (f x * Φ (Fin.cons x z))
  have : Fin.cons x (z ∘ σ) = (Fin.cons x z : Fin (n+1) → SX) ∘ Equiv.Perm.decomposeFin.symm (0, σ) := by
    funext i; /-> i : Fin (n + 1)  ⊢ Fin.cons x (z ∘ ⇑σ) i = (Fin.cons x z ∘ ⇑(Equiv.Perm.decomposeFin.symm (0, σ))) i -/ cases i using Fin.cases <;> simp
  rw [this, a]; simp [sg]; /-> ⊢ f x * (↑↑(Equiv.Perm.sign σ) * Φ (Fin.cons x z)) = ↑↑(Equiv.Perm.sign σ) * (f x * Φ (Fin.cons x z)) -/ ring
lemma cr0_eq (f) {Φ : Fn n} (a : Anti Φ) (z) :
    cr0 f Φ z = ∑ p, sg (Equiv.swap 0 p) * (f (z p) * Φ fun i => z (Equiv.swap 0 p i.succ)) := by
  unfold cr0 alt
  --> ⊢ (↑n.factorial)⁻¹ * ∑ σ, sg σ * tens f Φ (z ∘ ⇑σ) = …
  rw [← Equiv.Perm.decomposeFin.symm.sum_comp, Fintype.sum_prod_type, mul_sum]
  --> ⊢ ∑ i, (↑n.factorial)⁻¹ * ∑ y, sg (Equiv.Perm.decomposeFin.symm (i, y)) * tens f Φ (z ∘ ⇑(Equiv.Perm.decomposeFin.symm (i, y))) = …
  refine sum_congr rfl fun p _ => ?_
  --> p : Fin n.succ;  x✝ : p ∈ univ
  --> ⊢ (↑n.factorial)⁻¹ * ∑ y, sg (Equiv.Perm.decomposeFin.symm (p, y)) * tens f Φ (z ∘ ⇑(Equiv.Perm.decomposeFin.symm (p, y))) = …
  rw [sum_congr rfl (g := fun _ => sg (Equiv.swap 0 p) * (f (z p) * Φ fun i => z (Equiv.swap 0 p i.succ)))]
  --> ⊢ (↑n.factorial)⁻¹ * ∑ x, … = sg (Equiv.swap 0 p) * (f (z p) * Φ fun i => z ((Equiv.swap 0 p) i.succ))
  · simp only [sum_const, card_univ, Fintype.card_perm, Fintype.card_fin, nsmul_eq_mul]; /-> ⊢ (↑n.factorial)⁻¹ * (↑n.factorial * (sg (Equiv.swap 0 p) * …)) = … -/ field_simp
  --> ⊢ ∀ x ∈ univ, sg (Equiv.Perm.decomposeFin.symm (p, x)) * tens f Φ (z ∘ ⇑(Equiv.Perm.decomposeFin.symm (p, x))) = …
  · intro e _
    --> e : Equiv.Perm (Fin n);  a✝ : e ∈ univ
    --> ⊢ sg (Equiv.Perm.decomposeFin.symm (p, e)) * tens f Φ (z ∘ ⇑(Equiv.Perm.decomposeFin.symm (p, e))) = …
    have h1 := a e fun i => z (Equiv.swap 0 p i.succ)
    --> h1 : Φ ((fun i => z ((Equiv.swap 0 p) i.succ)) ∘ ⇑e) = sg e * Φ fun i => z ((Equiv.swap 0 p) i.succ)
    have h2 : sg (Equiv.Perm.decomposeFin.symm (p, e)) = sg (Equiv.swap 0 p) * sg e := by
      by_cases h : p = 0 <;> simp [sg, h, eq_comm (a := (0 : Fin (n+1)))]
    simp only [Function.comp_def] at h1
    --> h1 : (Φ fun x => z ((Equiv.swap 0 p) (e x).succ)) = sg e * Φ fun i => z ((Equiv.swap 0 p) i.succ)
    simp only [tens, Function.comp, Equiv.Perm.decomposeFin_symm_apply_zero, Equiv.Perm.decomposeFin_symm_apply_succ, h1, h2]
    --> ⊢ sg (Equiv.swap 0 p) * sg e * (f (z p) * (sg e * …)) = sg (Equiv.swap 0 p) * (f (z p) * Φ fun i => z ((Equiv.swap 0 p) i.succ))
    linear_combination (sg (Equiv.swap 0 p) * (f (z p) * Φ fun i => z (Equiv.swap 0 p i.succ))) * sg_sq e
lemma cr0_cons (f) {Φ : Fn n} (a : Anti Φ) (x z) :
    cr0 f Φ (Fin.cons x z) = f x * Φ z - ∑ i, f (z i) * Φ (Function.update z i x) := by
  rw [cr0_eq f a, Fin.sum_univ_succ, sub_eq_add_neg, ← sum_neg_distrib]
  --> ⊢ sg (Equiv.swap 0 0) * (f (Fin.cons x z 0) * Φ fun i => Fin.cons x z ((Equiv.swap 0 0) i.succ)) + ∑ i, sg (Equiv.swap 0 i.succ) * (f (Fin.cons x z i.succ) * Φ fun i_1 => Fin.cons x z ((Equiv.swap 0 i.succ) i_1.succ)) = f x * Φ z + ∑ x_1, -(f (z x_1) * Φ (Function.update z x_1 x))
  congr 1
  --> ⊢ sg (Equiv.swap 0 0) * (f (Fin.cons x z 0) * Φ fun i => Fin.cons x z ((Equiv.swap 0 0) i.succ)) = f x * Φ z
  · simp [sg]
  --> ⊢ ∑ i, sg (Equiv.swap 0 i.succ) * (f (Fin.cons x z i.succ) * Φ fun i_1 => Fin.cons x z ((Equiv.swap 0 i.succ) i_1.succ)) = ∑ x_1, -(f (z x_1) * Φ (Function.update z x_1 x))
  refine sum_congr rfl fun i _ => ?_
  --> i : Fin n;  x✝ : i ∈ univ  ⊢ … = -(f (z i) * Φ (Function.update z i x))
  rw [sg_swap (Fin.succ_ne_zero i).symm]; simp only [Fin.cons_succ, neg_mul, one_mul]; congr 3; funext j
  --> j : Fin n  ⊢ Fin.cons x z ((Equiv.swap 0 i.succ) j.succ) = Function.update z i x j
  by_cases h : j = i <;> simp [h, Equiv.swap_apply_def]
lemma cr0_an0 (f g) {Φ : Fn (n+1)} (a : Anti Φ) (z) :
    cr0 f (an0 g Φ) z = ∑ i, f (z i) * ∫ x, g x * Φ (Function.update z i x) := by
  rw [cr0_eq f (an0_anti g a)]
  --> ⊢ ∑ p, sg (Equiv.swap 0 p) * (f (z p) * an0 g Φ fun i => z ((Equiv.swap 0 p) i.succ)) = …
  refine sum_congr rfl fun p _ => ?_
  --> p : Fin (n + 1);  x✝ : p ∈ univ  ⊢ … = f (z p) * ∫ (x : SX), g x * Φ (Function.update z p x)
  rw [mul_left_comm, an0, ← integral_const_mul]; congr 2; ext x
  --> x : SX  ⊢ sg (Equiv.swap 0 p) * (g x * Φ (Fin.cons x …)) = g x * Φ (Function.update z p x)
  have : (Fin.cons x fun i => z (Equiv.swap 0 p i.succ)) = Function.update z p x ∘ Equiv.swap 0 p := by
    funext i; cases i using Fin.cases
    --> ⊢ Fin.cons x (fun i => z ((Equiv.swap 0 p) i.succ)) 0 = (Function.update z p x ∘ ⇑(Equiv.swap 0 p)) 0
    · simp
    --> i✝ : Fin n
    --> ⊢ Fin.cons x (fun i => z ((Equiv.swap 0 p) i.succ)) i✝.succ = (Function.update z p x ∘ ⇑(Equiv.swap 0 p)) i✝.succ
    · rw [Function.comp, Function.update_of_ne]; /-> ⊢ Fin.cons x (fun i => z ((Equiv.swap 0 p) i.succ)) i✝.succ = z ((Equiv.swap 0 p) i✝.succ) -/ · simp
      --> ⊢ (Equiv.swap 0 p) i✝.succ ≠ p
      simp [Equiv.swap_apply_eq_iff]
  rw [this, a]; /-> ⊢ sg (Equiv.swap 0 p) * (g x * (sg (Equiv.swap 0 p) * Φ (Function.update z p x))) = g x * Φ (Function.update z p x) -/ linear_combination (g x * Φ (Function.update z p x)) * sg_sq (Equiv.swap 0 p)

def VS (n : ℕ) : Submodule ℝ (Fn n) where
  carrier := {Φ | BI Φ ∧ Anti Φ}
  add_mem' := fun a b => ⟨a.1.add b.1, fun σ z => by simp [a.2 σ z, b.2 σ z, mul_add]⟩
  zero_mem' := ⟨BI.zero, fun σ z => by simp⟩
  smul_mem' := fun c _ a => ⟨a.1.cmul c, fun σ z => by simp [a.2 σ z, mul_left_comm]⟩
def FV (n : ℕ) : Type := VS n
instance : AddCommGroup (FV n) := inferInstanceAs (AddCommGroup (VS n))
instance : Module ℝ (FV n) := inferInstanceAs (Module ℝ (VS n))
def ev (z : Fin n → SX) : FV n →ₗ[ℝ] ℝ := ⟨⟨fun Φ => Φ.1 z, fun _ _ => rfl⟩, fun _ _ => rfl⟩
lemma FV.bi (Φ : FV n) : BI fun z => ev z Φ := Φ.2.1
lemma FV.anti (Φ : FV n) (σ : Equiv.Perm (Fin n)) (z) : ev (z ∘ σ) Φ = sg σ * ev z Φ := Φ.2.2 σ z
lemma FV.ext {Φ Ψ : FV n} (h : ∀ z, ev z Φ = ev z Ψ) : Φ = Ψ := Subtype.ext (funext h)
@[reducible] def fcore (n : ℕ) : PreInnerProductSpace.Core ℝ (FV n) where
  inner Φ Ψ := (n.factorial : ℝ)⁻¹ * ∫ z, ev z Φ * ev z Ψ
  conj_inner_symm Φ Ψ := by simp [mul_comm]
  re_inner_nonneg Φ := mul_nonneg (by positivity) (integral_nonneg fun z => mul_self_nonneg _)
  add_left Φ Ψ Θ := by simp only [map_add, add_mul]; /-> ⊢ (↑n.factorial)⁻¹ * ∫ (z : Fin n → SX), (ev z) Φ * (ev z) Θ + (ev z) Ψ * (ev z) Θ = ((↑n.factorial)⁻¹ * ∫ (z : Fin n → SX), (ev z) Φ * (ev z) Θ) + (↑n.factorial)⁻¹ * ∫ (z : Fin n → SX), (ev z) Ψ * (ev z) Θ -/ rw [integral_add (Φ.bi.mul Θ.bi).i (Ψ.bi.mul Θ.bi).i, mul_add]
  smul_left Φ Ψ c := by simp only [map_smul, smul_eq_mul, mul_assoc, integral_const_mul, conj_trivial]; /-> ⊢ (↑n.factorial)⁻¹ * (c * ∫ (a : Fin n → SX), (ev a) Φ * (ev a) Ψ) = c * ((↑n.factorial)⁻¹ * ∫ (z : Fin n → SX), (ev z) Φ * (ev z) Ψ) -/ ring
instance : SeminormedAddCommGroup (FV n) := InnerProductSpace.Core.toSeminormedAddCommGroup (c := fcore n)
instance : InnerProductSpace ℝ (FV n) := InnerProductSpace.ofCore (fcore n)
lemma FV.inner_def (Φ Ψ : FV n) : inner ℝ Φ Ψ = (n.factorial : ℝ)⁻¹ * ∫ z, ev z Φ * ev z Ψ := rfl
lemma FV.hi (Φ Ψ : FV n) : HI (fun z => ev z Φ * ev z Ψ) (n.factorial * inner ℝ Φ Ψ) :=
  (Φ.bi.mul Ψ.bi).hi.congr (fun _ => rfl) (by rw [FV.inner_def]; /-> ⊢ ∫ (x : Fin n → SX), (ev x) Φ * (ev x) Ψ = ↑n.factorial * ((↑n.factorial)⁻¹ * ∫ (z : Fin n → SX), (ev z) Φ * (ev z) Ψ) -/ field_simp)

def an (f : TF) (s : Bool) : FV (n+1) →ₗ[ℝ] FV n where
  toFun Φ := ⟨an0 (f.sp s) Φ.1, an0_bi (f.bi s) Φ.2.1, an0_anti _ Φ.2.2⟩
  map_add' Φ Ψ := FV.ext fun z => by
    --> ⊢ (ev z) ⟨an0 (f.sp s) ↑(Φ + Ψ), ⋯⟩ = (ev z) (⟨an0 (f.sp s) ↑Φ, ⋯⟩ + ⟨an0 (f.sp s) ↑Ψ, ⋯⟩)
    change ∫ x, _ * (Φ.1 _ + Ψ.1 _) = (∫ x, _) + ∫ x, _
    --> ⊢ ∫ (x : SX), f.sp s x * (↑Φ (Fin.cons x z) + ↑Ψ (Fin.cons x z)) = (∫ (x : SX), f.sp s x * ↑Φ (Fin.cons x z)) + ∫ (x : SX), f.sp s x * ↑Ψ (Fin.cons x z)
    simp only [mul_add]; /-> ⊢ ∫ (x : SX), f.sp s x * ↑Φ (Fin.cons x z) + f.sp s x * ↑Ψ (Fin.cons x z) = … -/ exact integral_add ((f.bi s).mulM (Φ.2.1.bm.cons z)).i ((f.bi s).mulM (Ψ.2.1.bm.cons z)).i
  map_smul' c Φ := FV.ext fun z => by
    --> ⊢ (ev z) ⟨an0 (f.sp s) ↑(c • Φ), ⋯⟩ = (ev z) ((RingHom.id ℝ) c • ⟨an0 (f.sp s) ↑Φ, ⋯⟩)
    change ∫ x, _ * (c * Φ.1 _) = c * ∫ x, _
    --> ⊢ ∫ (x : SX), f.sp s x * (c * ↑Φ (Fin.cons x z)) = c * ∫ (x : SX), f.sp s x * ↑Φ (Fin.cons x z)
    simp only [mul_left_comm _ c, integral_const_mul]
def cr (f : TF) (s : Bool) (Φ : FV n) : FV (n+1) :=
  ⟨cr0 (f.sp s) Φ.1, (alt_bi (tens_bi (f.bi s) Φ.2.1)).cmul _, fun σ z => by simp only [cr0, alt_anti _ σ z]; /-> ⊢ (↑n.factorial)⁻¹ * (sg σ * alt (tens (f.sp s) ↑Φ) z) = sg σ * ((↑n.factorial)⁻¹ * alt (tens (f.sp s) ↑Φ) z) -/ ring⟩
lemma ev_an (f s) (Φ : FV (n+1)) (z) : ev z (an f s Φ) = ∫ x, f.f x * ev (Fin.cons (s, x) z) Φ :=
  f.int s (Φ.2.1.bm.cons z)
lemma cr_adj (f s) (Φ : FV n) (Ψ) : inner ℝ (cr f s Φ) Ψ = inner ℝ Φ (an f s Ψ) := by
  change _ * ∫ z, (n.factorial : ℝ)⁻¹ * alt (tens (f.sp s) Φ.1) z * Ψ.1 z = _ * ∫ z, Φ.1 z * an0 (f.sp s) Ψ.1 z
  --> ⊢ (↑(n + 1).factorial)⁻¹ * ∫ (z : Fin (n + 1) → SX), (↑n.factorial)⁻¹ * alt (tens (f.sp s) ↑Φ) z * ↑Ψ z = (↑n.factorial)⁻¹ * ∫ (z : Fin n → SX), ↑Φ z * an0 (f.sp s) (↑Ψ) z
  have hb := tens_bi (f.bi s) Φ.2.1
  --> hb : BI (tens (f.sp s) ↑Φ)
  simp only [mul_assoc, integral_const_mul]
  --> ⊢ (↑(n + 1).factorial)⁻¹ * ((↑n.factorial)⁻¹ * ∫ (a : Fin (n + 1) → SX), alt (tens (f.sp s) ↑Φ) a * ↑Ψ a) = …
  rw [alt_int hb Ψ.2.1 Ψ.2.2, ← ((hb.mul Ψ.2.1).hi.comp mp_cons).inner.e]
  --> ⊢ (↑(n + 1).factorial)⁻¹ * ((↑n.factorial)⁻¹ * (↑(n + 1).factorial * ∫ (x : Fin n → SX) (x_1 : SX), tens (f.sp s) (↑Φ) (Fin.cons (x_1, x).1 (x_1, x).2) * ↑Ψ (Fin.cons (x_1, x).1 (x_1, x).2))) = …
  simp only [tens, Fin.cons_zero, Fin.cons_succ, mul_comm (f.sp s _) (Φ.1 _), mul_assoc, integral_const_mul, an0]
  --> ⊢ (↑(n + 1).factorial)⁻¹ * ((↑n.factorial)⁻¹ * (↑(n + 1).factorial * ∫ (x : Fin n → SX), (↑Φ fun i => x i) * ∫ (a : SX), f.sp s a * ↑Ψ (Fin.cons a x))) = (↑n.factorial)⁻¹ * ∫ (z : Fin n → SX), ↑Φ z * ∫ (x : SX), f.sp s x * ↑Ψ (Fin.cons x z)
  field_simp
lemma cr_adj' (f s) (Φ : FV n) (Ψ) : inner ℝ Ψ (cr f s Φ) = inner ℝ (an f s Ψ) Φ := by
  rw [real_inner_comm, cr_adj, real_inner_comm]
lemma ev_cr_an (f g s) (Φ : FV (n+1)) (z) :
    ev z (cr f s (an g s Φ)) = ∑ i, f.sp s (z i) * ∫ x, g.f x * ev (Function.update z i (s, x)) Φ := by
  refine (cr0_an0 _ _ Φ.2.2 z).trans (sum_congr rfl fun i _ => ?_)
  --> i : Fin (n + 1);  x✝ : i ∈ univ
  --> ⊢ f.sp s (z i) * ∫ (x : SX), g.sp s x * ↑Φ (Function.update z i x) = …
  rw [g.int s (Φ.2.1.bm.comp (measurable_update z))]; /-> ⊢ f.sp s (z i) * ∫ (x : Space), g.f x * ↑Φ (Function.update z i (s, x)) = … -/ rfl
lemma an_cr (f g s t) (Φ : FV (n+1)) :
    an g t (cr f s Φ) = (if t = s then ip g.f f.f else 0) • Φ - cr f s (an g t Φ) := FV.ext fun z => by
  --> ⊢ (ev z) ((an g t) (cr f s Φ)) = (ev z) ((if t = s then ip g.f f.f else 0) • Φ - cr f s ((an g t) Φ))
  change ∫ x, _ * cr0 _ Φ.1 _ = _ * Φ.1 z - cr0 _ (an0 _ Φ.1) z
  --> ⊢ ∫ (x : SX), g.sp t x * cr0 (f.sp s) (↑Φ) (Fin.cons x z) = (if t = s then ip g.f f.f else 0) * ↑Φ z - cr0 (f.sp s) (an0 (g.sp t) ↑Φ) z
  rw [cr0_an0 _ _ Φ.2.2]
  --> ⊢ … = … - ∑ i, f.sp s (z i) * ∫ (x : SX), g.sp t x * ↑Φ (Function.update z i x)
  refine (((((g.bi t).mul (f.bi s)).hi.cmul (Φ.1 z)).sub (HI.sum univ fun i =>
    ((g.bi t).mulM (Φ.2.1.bm.comp (measurable_update z (a := i)))).hi.cmul (f.sp s (z i)))).congr (fun x => ?_) ?_).e
  --> x : SX
  --> ⊢ ↑Φ z * (g.sp t x * f.sp s x) - ∑ i, f.sp s (z i) * (g.sp t x * ↑Φ (Function.update z i x)) = …
  · rw [cr0_cons _ Φ.2.2, mul_sub, mul_sum]; /-> ⊢ … = g.sp t x * (f.sp s x * ↑Φ z) - ∑ i, g.sp t x * (f.sp s (z i) * ↑Φ (Function.update z i x)) -/ congr 1 <;> sring
  --> ⊢ (↑Φ z * ∫ (x : SX), g.sp t x * f.sp s x) - … = (if t = s then ip g.f f.f else 0) * ↑Φ z - ∑ i, f.sp s (z i) * ∫ (x : SX), g.sp t x * ↑Φ (Function.update z i x)
  · rw [g.int t (f.bi s).bm, mul_comm]; congr 2; /-> ⊢ ∫ (x : Space), g.f x * f.sp s (t, x) = if t = s then ip g.f f.f else 0 -/ by_cases h : t = s <;> simp [TF.sp, h, ip]
lemma FV.bm2 (Φ : FV (n+2)) (s t : Bool) (z : Fin n → SX) : BM fun p : Space × Space => ev (Fin.cons (s, p.1) (Fin.cons (t, p.2) z)) Φ :=
  (Φ.bi.bm.comp mp_cons2.measurable).comp (e := fun p : Space × Space => (((s, p.1), (t, p.2)), z)) (by fun_prop)
lemma ev_an2 (f g s t) (Φ : FV (n+2)) (z) : ev z (an g t (an f s Φ)) =
    ∫ p : Space × Space, f.f p.1 * g.f p.2 * ev (Fin.cons (s, p.1) (Fin.cons (t, p.2) z)) Φ := by
  refine Eq.trans ?_ (integral_prod_symm _ ((Φ.bm2 s t z).int_mul (f.h.i.mul_prod g.h.i))).symm
  --> ⊢ (ev z) ((an g t) ((an f s) Φ)) = ∫ (y : Space), ∫ (x : Space), f.f (x, y).1 * g.f (x, y).2 * (ev (Fin.cons (s, (x, y).1) (Fin.cons (t, (x, y).2) z))) Φ ∂volume ∂volume
  simp only [ev_an, ← integral_const_mul]; congr 1; ext y; congr 1; ext x; /-> y x : Space  ⊢ g.f y * (f.f x * (ev (Fin.cons (s, x) (Fin.cons (t, y) z))) Φ) = f.f x * g.f y * (ev (Fin.cons (s, x) (Fin.cons (t, y) z))) Φ -/ ring
lemma an_an (f g s t) (Φ : FV (n+2)) : an g t (an f s Φ) = - an f s (an g t Φ) := FV.ext fun z => by
  --> ⊢ (ev z) ((an g t) ((an f s) Φ)) = (ev z) (-(an f s) ((an g t) Φ))
  rw [map_neg, ev_an2, ev_an2, ← integral_neg]
  --> ⊢ ∫ (p : Space × Space), f.f p.1 * g.f p.2 * (ev (Fin.cons (s, p.1) (Fin.cons (t, p.2) z))) Φ = ∫ (a : Space × Space), -(g.f a.1 * f.f a.2 * (ev (Fin.cons (t, a.1) (Fin.cons (s, a.2) z))) Φ)
  refine Eq.trans ?_ (integral_prod_swap _); congr 1; ext p
  --> p : Space × Space
  --> ⊢ … = -(g.f p.swap.1 * f.f p.swap.2 * (ev (Fin.cons (t, p.swap.1) (Fin.cons (s, p.swap.2) z))) Φ)
  have : (Fin.cons (s, p.1) (Fin.cons (t, p.2) z)) = (Fin.cons (t, p.2) (Fin.cons (s, p.1) z) : Fin (n+2) → SX) ∘ Equiv.swap 0 1 := by
    funext i; cases i using Fin.cases with
    --> ⊢ Fin.cons (s, p.1) (Fin.cons (t, p.2) z) 0 = (Fin.cons (t, p.2) (Fin.cons (s, p.1) z) ∘ ⇑(Equiv.swap 0 1)) 0
    | zero => simp
    --> i : Fin (n + 1)  ⊢ Fin.cons (s, p.1) (Fin.cons (t, p.2) z) i.succ = (… ∘ ⇑(Equiv.swap 0 1)) i.succ
    | succ i => cases i using Fin.cases with
      --> ⊢ Fin.cons (s, p.1) (Fin.cons (t, p.2) z) (Fin.succ 0) = … (Fin.succ 0)
      | zero => simp
      --> i : Fin n  ⊢ Fin.cons (s, p.1) (Fin.cons (t, p.2) z) i.succ.succ = … i.succ.succ
      | succ i => simp [Equiv.swap_apply_def, Fin.succ_succ_ne_one]
  rw [this, Φ.anti, sg_swap (by simp)]; simp only [Prod.fst_swap, Prod.snd_swap]; /-> ⊢ f.f p.1 * g.f p.2 * (-1 * (ev (Fin.cons (t, p.2) (Fin.cons (s, p.1) z))) Φ) = -(g.f p.2 * f.f p.1 * (ev (Fin.cons (t, p.2) (Fin.cons (s, p.1) z))) Φ) -/ ring
def mulV (F : (Fin n → Space) → ℝ) (h : BM F) (hs : ∀ (σ : Equiv.Perm (Fin n)) x, F (x ∘ σ) = F x) (Φ : FV n) : FV n :=
  ⟨fun z => F (fun i => (z i).2) * ev z Φ, (h.comp (by fun_prop)).mulI Φ.bi, fun σ z => by
    --> ⊢ (fun z => (F fun i => (z i).2) * (ev z) Φ) (z ∘ ⇑σ) = sg σ * (fun z => (F fun i => (z i).2) * (ev z) Φ) z
    have := hs σ fun i => (z i).2
    --> this : F ((fun i => (z i).2) ∘ ⇑σ) = F fun i => (z i).2
    simp only [Φ.anti]; rw [← this, mul_left_comm]; /-> ⊢ sg σ * ((F fun i => ((z ∘ ⇑σ) i).2) * (ev z) Φ) = sg σ * (F ((fun i => (z i).2) ∘ ⇑σ) * (ev z) Φ) -/ rfl⟩
lemma ev_mulV (F h hs) (Φ : FV n) (z) : ev z (mulV F h hs Φ) = F (fun i => (z i).2) * ev z Φ := rfl
def mul1 (G : TF) (Φ : FV n) : FV n :=
  mulV (fun x => ∑ i, G.f (x i)) (BM.sum _ fun i => G.h.bm.comp (measurable_pi_apply i)) (fun σ x => Equiv.sum_comp σ fun i => G.f (x i)) Φ
lemma ev_mul1 (G) (Φ : FV n) (z) : ev z (mul1 G Φ) = (∑ i, G.f (z i).2) * ev z Φ := rfl
def TF.mul (f g : TF) : TF := ⟨fun x => f.f x * g.f x, f.h.mul g.h⟩
lemma mul1_symm (G) (Φ Ψ : FV n) : inner ℝ (mul1 G Φ) Ψ = inner ℝ (mul1 G Ψ) Φ := by
  simp only [FV.inner_def, ev_mul1]; congr 2; ext z; /-> z : Fin n → SX  ⊢ (∑ i, G.f (z i).2) * (ev z) Φ * (ev z) Ψ = (∑ i, G.f (z i).2) * (ev z) Ψ * (ev z) Φ -/ ring
lemma an_mul1 (G f s) (Φ : FV (n+1)) : an f s (mul1 G Φ) = an (G.mul f) s Φ + mul1 G (an f s Φ) := FV.ext fun z => by
  --> ⊢ (ev z) ((an f s) (mul1 G Φ)) = (ev z) ((an (G.mul f) s) Φ + mul1 G ((an f s) Φ))
  have hb : BM fun x : Space => ev (Fin.cons (s, x) z) Φ := (Φ.bi.bm.cons z).comp (by fun_prop)
  simp only [map_add, ev_an, ev_mul1]
  --> ⊢ ∫ (x : Space), f.f x * ((∑ i, G.f (Fin.cons (s, x) z i).2) * (ev (Fin.cons (s, x) z)) Φ) = (∫ (x : Space), (G.mul f).f x * (ev (Fin.cons (s, x) z)) Φ) + (∑ i, G.f (z i).2) * ∫ (x : Space), f.f x * (ev (Fin.cons (s, x) z)) Φ
  refine ((((G.mul f).h.mulM hb).hi.add ((f.h.mulM hb).hi.cmul _)).congr (fun x => ?_) rfl).e
  --> x : Space
  --> ⊢ … + (∑ i, G.f (z i).2) * (f.f x * (ev (Fin.cons (s, x) z)) Φ) = f.f x * ((∑ i, G.f (Fin.cons (s, x) z i).2) * (ev (Fin.cons (s, x) z)) Φ)
  simp only [Fin.sum_univ_succ, Fin.cons_zero, Fin.cons_succ, TF.mul]; /-> ⊢ G.f x * f.f x * (ev (Fin.cons (s, x) z)) Φ + … = f.f x * ((G.f x + ∑ i, G.f (z i).2) * (ev (Fin.cons (s, x) z)) Φ) -/ ring

lemma pauli_perm {up : ℕ} {ψ : (Fin n → Space) → ℝ} (h : Pauli up ψ) (σ : Equiv.Perm (Fin n))
    (hσ : ∀ i, (σ i).val < up ↔ i.val < up) (x) : ψ (x ∘ σ) = sg σ * ψ x := …  -- left out, as it's proved elsewhere

/-- A spatial wave function with the Pauli symmetry comes from an antisymmetric one with spin. -/
lemma spinful {up : ℕ} {ψ : (Fin n → Space) → ℝ} (h : Pauli up ψ) (hb : BI ψ) :
    ∃ (Ψ : FV n) (s : Fin n → Bool) (c : ℝ), (∀ x, c * ev (fun i => (s i, x i)) Ψ = ψ x) ∧
      ∀ Θ, inner ℝ Ψ Θ = ∫ x, ψ x * (c * ev (fun i => (s i, x i)) Θ) := by
  classical
  let s : Fin n → Bool := fun i => decide (i.val < up)
  let S : Set (Fin n → SX) := Set.univ.pi fun i => {p | p.1 = s i}
  have hS : MeasurableSet S := MeasurableSet.univ_pi fun i => measurable_fst (measurableSet_singleton _)
  have mp : MeasurePreserving (fun (x : Fin n → Space) i => (s i, x i)) volume (volume.restrict S) := by
    have := measurePreserving_pi _ _ fun i => mpX (s i)
    --> this : MeasurePreserving (fun a i => (s i, a i)) (Measure.pi fun i => volume) (Measure.pi fun i => volume.restrict {p | p.1 = s i})
    rwa [← Measure.restrict_pi_pi] at this
  let Φ : Fn n := S.indicator fun z => ψ fun i => (z i).2
  have hm : BM fun z : Fin n → SX => ψ fun i => (z i).2 := hb.bm.comp (by fun_prop)
  have hΦ : BI Φ := by
    obtain ⟨C, hC⟩ := hm.b
    --> C : ℝ;  hC : ∀ (x : Fin n → SX), |ψ fun i => (x i).2| ≤ C
    refine ⟨⟨hm.m.indicator hS, C, fun z => (norm_indicator_le_norm_self (fun z : Fin n → SX => ψ fun i => (z i).2) z).trans (hC z)⟩, ?_⟩
    --> ⊢ Integrable Φ volume
    exact (integrable_indicator_iff hS).2 ((mp.integrable_comp hm.m.aestronglyMeasurable).1 hb.i)
  let Ψ : FV n := ⟨alt Φ, alt_bi hΦ, alt_anti Φ⟩
  let k : ℝ := ∑ σ : Equiv.Perm (Fin n), if ∀ i, (σ i).val < up ↔ i.val < up then 1 else 0
  have hk : 0 < k := sum_pos' (fun σ _ => by split_ifs <;> simp) ⟨1, by simp⟩
  have h1 : ∀ x, ev (fun i => (s i, x i)) Ψ = k * ψ x := fun x => by
    --> x : Fin n → Space  ⊢ (ev fun i => (s i, x i)) Ψ = k * ψ x
    rw [sum_mul]; refine sum_congr rfl fun σ _ => ?_
    --> σ : Equiv.Perm (Fin n);  x✝ : σ ∈ univ
    --> ⊢ sg σ * Φ ((fun i => (s i, x i)) ∘ ⇑σ) = (if ∀ (i : Fin n), ↑(σ i) < up ↔ ↑i < up then 1 else 0) * ψ x
    have e : ((fun i => (s i, x i)) ∘ σ ∈ S) ↔ ∀ i, (σ i).val < up ↔ i.val < up := by simp [S, s]
    simp only [Φ, Set.indicator_apply, e]
    --> ⊢ (sg σ * if … then ψ fun i => (((fun i => (s i, x i)) ∘ ⇑σ) i).2 else 0) = (if ∀ (i : Fin n), ↑(σ i) < up ↔ ↑i < up then 1 else 0) * ψ x
    split_ifs with g
    --> g : ∀ (i : Fin n), ↑(σ i) < up ↔ ↑i < up
    --> ⊢ (sg σ * ψ fun i => (((fun i => (s i, x i)) ∘ ⇑σ) i).2) = 1 * ψ x
    · change _ * ψ (x ∘ σ) = _; /-> ⊢ sg σ * ψ (x ∘ ⇑σ) = 1 * ψ x -/ rw [pauli_perm h σ g, ← mul_assoc, sg_sq]
    --> g : ¬∀ (i : Fin n), ↑(σ i) < up ↔ ↑i < up  ⊢ sg σ * 0 = 0 * ψ x
    · simp
  have h2 : ∀ Θ, inner ℝ Ψ Θ = ∫ x, ψ x * ev (fun i => (s i, x i)) Θ := fun Θ => by
    --> Θ : FV n  ⊢ inner ℝ Ψ Θ = ∫ (x : Fin n → Space), ψ x * (ev fun i => (s i, x i)) Θ
    change _ * ∫ z, alt Φ z * Θ.1 z = _
    --> ⊢ (↑n.factorial)⁻¹ * ∫ (z : Fin n → SX), alt Φ z * ↑Θ z = …
    rw [alt_int hΦ Θ.2.1 Θ.2.2, inv_mul_cancel_left₀ (by positivity)]
    --> ⊢ ∫ (z : Fin n → SX), Φ z * ↑Θ z = ∫ (x : Fin n → Space), ψ x * (ev fun i => (s i, x i)) Θ
    refine Eq.trans ?_ (mp_int mp (hm.mulI Θ.bi).i.restrict).symm
    --> ⊢ ∫ (z : Fin n → SX), Φ z * ↑Θ z = ∫ (y : Fin n → Bool × Space) in S, (ψ fun i => (y i).2) * (ev y) Θ
    rw [← integral_indicator hS]; simp only [Set.indicator_mul_left]; /-> ⊢ ∫ (z : Fin n → SX), Φ z * ↑Θ z = ∫ (x : Fin n → SX), S.indicator (fun j => ψ fun i => (j i).2) x * (ev x) Θ ∂volume -/ rfl
  refine ⟨(√k)⁻¹ • Ψ, s, (√k)⁻¹, fun x => ?_, fun Θ => ?_⟩
  --> x : Fin n → Space  ⊢ (√k)⁻¹ * (ev fun i => (s i, x i)) ((√k)⁻¹ • Ψ) = ψ x
  · rw [map_smul, h1, smul_eq_mul, ← mul_assoc, ← mul_inv, mul_self_sqrt hk.le]; /-> ⊢ k⁻¹ * (k * ψ x) = ψ x -/ field_simp
  --> Θ : FV n
  --> ⊢ inner ℝ ((√k)⁻¹ • Ψ) Θ = ∫ (x : Fin n → Space), ψ x * ((√k)⁻¹ * (ev fun i => (s i, x i)) Θ)
  · rw [real_inner_smul_left, h2]; /-> ⊢ (√k)⁻¹ * ∫ (x : Fin n → Space), ψ x * (ev fun i => (s i, x i)) Θ = … -/ simp only [mul_left_comm (ψ _), integral_const_mul]

def pairSum (w : Space × Space → ℝ) (x : Fin n → Space) : ℝ := ∑ i, ∑ j ∈ univ.erase i, w (x i, x j)
lemma pairSum_bm {w} (h : BM w) : BM (pairSum (n := n) w) := BM.sum _ fun i => BM.sum _ fun j => h.comp (by fun_prop)
lemma pairSum_perm (w) (σ : Equiv.Perm (Fin n)) (x) : pairSum w (x ∘ σ) = pairSum w x :=
  Fintype.sum_equiv σ _ _ fun i => Finset.sum_equiv σ (by simp) (by simp)
def D2 (Ψ : FV (n+2)) (p q r s : TF) : ℝ := ∑ σ, ∑ τ, inner ℝ (an q τ (an p σ Ψ)) (an s τ (an r σ Ψ))
lemma intXX {F : SX × SX → ℝ} (hm : Measurable F) (h : Integrable F) : ∫ p, F p = ∑ σ, ∑ τ, ∫ p : Space × Space, F ((σ, p.1), (τ, p.2)) ∧
    ∀ σ τ, Integrable fun p : Space × Space => F ((σ, p.1), (τ, p.2)) := by
  have e : (volume : Measure (SX × SX)) = ∑ σ : Bool × Bool, Measure.map (Prod.map (Prod.mk σ.1) (Prod.mk σ.2)) (volume : Measure (Space × Space)) := by
    rw [Measure.volume_eq_prod, volX, Fintype.sum_prod_type]
    --> ⊢ (Measure.map (Prod.mk true) volume + Measure.map (Prod.mk false) volume).prod (Measure.map (Prod.mk true) volume + Measure.map (Prod.mk false) volume) = ∑ x, ∑ y, Measure.map (Prod.map (Prod.mk (x, y).1) (Prod.mk (x, y).2)) volume
    simp only [Measure.add_prod]
    --> ⊢ (Measure.map (Prod.mk true) volume).prod … + (Measure.map (Prod.mk false) volume).prod … = ∑ x, ∑ x_1, Measure.map (Prod.map (Prod.mk x) (Prod.mk x_1)) volume
    simp only [Measure.prod_add, Fintype.sum_bool, Measure.map_prod_map _ _ measurable_prodMk_left measurable_prodMk_left]; rfl
  rw [e] at h ⊢; rw [integrable_finset_sum_measure] at h
  --> h : ∀ i ∈ univ, Integrable F (Measure.map (Prod.map (Prod.mk i.1) (Prod.mk i.2)) volume)
  --> ⊢ ∫ (p : SX × SX), F p ∂∑ σ, Measure.map (Prod.map (Prod.mk σ.1) (Prod.mk σ.2)) volume = … ∧ …
  rw [integral_finset_sum_measure h, Fintype.sum_prod_type]
  --> ⊢ ∑ x, ∑ y, ∫ (a : SX × SX), F a ∂Measure.map (Prod.map (Prod.mk (x, y).1) (Prod.mk (x, y).2)) volume = … ∧ …
  exact ⟨sum_congr rfl fun σ _ => sum_congr rfl fun τ _ => integral_map (by fun_prop) hm.aestronglyMeasurable,
    fun σ τ => (h (σ, τ) (mem_univ _)).comp_measurable (by fun_prop)⟩
def ip2 (f g : Space → ℝ) (φ : Space × Space → ℝ) : ℝ := ∫ p : Space × Space, f p.1 * g p.2 * φ p
lemma two_body (Ψ : FV (n+2)) {w} (hw : BM w) (m : ℕ) (χ : ℕ → TF) (Y : ℕ → ℕ → ℕ → ℕ → ℝ)
    (h : ∀ φ, BI φ → (S4 m fun p q r s => Y p q r s * (ip2 (χ p).f (χ q).f φ * ip2 (χ r).f (χ s).f φ)) ≤ ∫ p, w p * φ p ^ 2) :
    (S4 m fun p q r s => Y p q r s * D2 Ψ (χ p) (χ q) (χ r) (χ s)) ≤ inner ℝ Ψ (mulV (pairSum w) (pairSum_bm hw) (pairSum_perm w) Ψ) := by
  have hb : BI fun z : Fin (n+2) → SX => w ((z 0).2, (z 1).2) * ev z Ψ ^ 2 := (hw.comp (by fun_prop)).mulI Ψ.bi.sq
  have h0 := hb.hi
  --> h0 : HI (fun z => w ((z 0).2, (z 1).2) * (ev z) Ψ ^ 2) (∫ (x : Fin (n + 2) → SX), w ((x 0).2, (x 1).2) * (ev x) Ψ ^ 2)
  generalize (∫ z : Fin (n+2) → SX, w ((z 0).2, (z 1).2) * ev z Ψ ^ 2) = v at h0
  --> v : ℝ;  h0 : HI (fun z => w ((z 0).2, (z 1).2) * (ev z) Ψ ^ 2) v
  have h1 := (Ψ.hi (mulV (pairSum w) (pairSum_bm hw) (pairSum_perm w) Ψ)).eq (HI.sum univ fun i => HI.sum' (univ.erase i)
    (f := fun j (z : Fin (n+2) → SX) => w ((z i).2, (z j).2) * ev z Ψ ^ 2) (v := fun _ => v) fun j hj => by
      --> i j : Fin (n + 2);  hj : j ∈ univ.erase i  ⊢ HI (fun z => w ((z i).2, (z j).2) * (ev z) Ψ ^ 2) v
      obtain ⟨σ, a, b⟩ := perm_two (ne_of_mem_erase hj).symm
      --> σ : Equiv.Perm (Fin (n + 2));  a : σ 0 = i;  b : σ 1 = j
      refine (h0.comp (mp_perm σ)).congr (fun z => ?_) rfl
      --> z : Fin (n + 2) → SX
      --> ⊢ w (((z ∘ ⇑σ) 0).2, ((z ∘ ⇑σ) 1).2) * (ev (z ∘ ⇑σ)) Ψ ^ 2 = w ((z i).2, (z j).2) * (ev z) Ψ ^ 2
      rw [Ψ.anti, mul_pow, pow_two (sg σ), sg_sq]; simp [a, b]) (fun z => by
      --> z : Fin (n + 2) → SX
      --> ⊢ (ev z) Ψ * (ev z) (mulV (pairSum w) ⋯ ⋯ Ψ) = ∑ i, ∑ i_1 ∈ univ.erase i, w ((z i).2, (z i_1).2) * (ev z) Ψ ^ 2
      simp only [ev_mulV, pairSum, ← sum_mul]; /-> ⊢ (ev z) Ψ * ((∑ x, ∑ x_1 ∈ univ.erase x, w ((z x).2, (z x_1).2)) * (ev z) Ψ) = (∑ i, ∑ i_1 ∈ univ.erase i, w ((z i).2, (z i_1).2)) * (ev z) Ψ ^ 2 -/ ring)
  --> h1 : ↑(n + 2).factorial * inner ℝ Ψ (mulV (pairSum w) ⋯ ⋯ Ψ) = ∑ i, ∑ i ∈ univ.erase i, v
  have h2 := (HI.sum univ fun σ => HI.sum univ fun τ => HI.sum (range m) fun p => HI.sum (range m) fun q => HI.sum (range m) fun r => HI.sum (range m) fun s =>
    ((an (χ q) τ (an (χ p) σ Ψ)).hi (an (χ s) τ (an (χ r) σ Ψ))).cmul (Y p q r s)).le_ae (h0.comp mp_cons2).inner (by
    filter_upwards [Integrable.prod_left_ae (hb.comp mp_cons2).i, Integrable.prod_left_ae (Ψ.bi.comp mp_cons2).i] with z a b
    --> z : Fin n → SX
    --> a : Integrable (fun x => w ((Fin.cons x.1 (Fin.cons x.2 z) 0).2, (Fin.cons x.1 (Fin.cons x.2 z) 1).2) * (ev (Fin.cons x.1 (Fin.cons x.2 z))) Ψ ^ 2) volume
    --> b : Integrable (fun x => (ev (Fin.cons x.1 (Fin.cons x.2 z))) Ψ) volume
    --> ⊢ ∑ i, ∑ i_1, ∑ i_2 ∈ range m, ∑ i_3 ∈ range m, ∑ i_4 ∈ range m, ∑ i_5 ∈ range m, Y i_2 i_3 i_4 i_5 * ((ev z) ((an (χ i_3) i_1) ((an (χ i_2) i) Ψ)) * (ev z) ((an (χ i_5) i_1) ((an (χ i_4) i) Ψ))) ≤ ∫ (x : SX × SX), w ((Fin.cons x.1 (Fin.cons x.2 z) 0).2, (Fin.cons x.1 (Fin.cons x.2 z) 1).2) * (ev (Fin.cons x.1 (Fin.cons x.2 z))) Ψ ^ 2
    refine le_trans ?_ (intXX ((hb.comp mp_cons2).bm.m.comp measurable_prodMk_right) a).1.ge
    --> ⊢ … ≤ ∑ σ, ∑ τ, ∫ (p : Space × Space), ((fun x => w ((Fin.cons x.1.1 (Fin.cons x.1.2 x.2) 0).2, (Fin.cons x.1.1 (Fin.cons x.1.2 x.2) 1).2) * (ev (Fin.cons x.1.1 (Fin.cons x.1.2 x.2))) Ψ ^ 2) ∘ fun x => (x, z)) ((σ, p.1), τ, p.2)
    refine sum_le_sum fun σ _ => sum_le_sum fun τ _ => ?_
    --> σ : Bool;  x✝¹ : σ ∈ univ;  τ : Bool;  x✝ : τ ∈ univ
    --> ⊢ ∑ i ∈ range m, ∑ i_1 ∈ range m, ∑ i_2 ∈ range m, ∑ i_3 ∈ range m, Y i i_1 i_2 i_3 * ((ev z) ((an (χ i_1) τ) ((an (χ i) σ) Ψ)) * (ev z) ((an (χ i_3) τ) ((an (χ i_2) σ) Ψ))) ≤ …
    simp only [ev_an2]
    --> ⊢ ∑ x ∈ range m, ∑ x_1 ∈ range m, ∑ x_2 ∈ range m, ∑ x_3 ∈ range m, Y x x_1 x_2 x_3 * ((∫ (p : Space × Space), (χ x).f p.1 * (χ x_1).f p.2 * (ev (Fin.cons (σ, p.1) (Fin.cons (τ, p.2) z))) Ψ) * ∫ (p : Space × Space), (χ x_2).f p.1 * (χ x_3).f p.2 * (ev (Fin.cons (σ, p.1) (Fin.cons (τ, p.2) z))) Ψ) ≤ …
    exact h _ ⟨Ψ.bm2 σ τ z, (intXX ((Ψ.bi.comp mp_cons2).bm.m.comp measurable_prodMk_right) b).2 σ τ⟩)
  --> h2 : ∑ i, ∑ i_1, ∑ i_2 ∈ range m, ∑ i_3 ∈ range m, ∑ i_4 ∈ range m, ∑ i_5 ∈ range m, Y i_2 i_3 i_4 i_5 * (↑n.factorial * inner ℝ ((an (χ i_3) i_1) ((an (χ i_2) i) Ψ)) ((an (χ i_5) i_1) ((an (χ i_4) i) Ψ))) ≤ v
  have h3 : n.factorial * inner ℝ Ψ (mulV (pairSum w) (pairSum_bm hw) (pairSum_perm w) Ψ) = v := by
    simp only [sum_const, card_erase_of_mem (mem_univ _), card_univ, Fintype.card_fin, nsmul_eq_mul, Nat.factorial_succ, Nat.add_one_sub_one] at h1
    --> h1 : ↑((n + 1 + 1) * ((n + 1) * n.factorial)) * inner ℝ Ψ (mulV (pairSum w) ⋯ ⋯ Ψ) = ↑(n + 2) * (↑(n + 1) * v)
    push_cast at h1
    --> h1 : (↑n + 1 + 1) * ((↑n + 1) * ↑n.factorial) * inner ℝ Ψ (mulV (pairSum w) ⋯ ⋯ Ψ) = (↑n + 2) * ((↑n + 1) * v)
    apply mul_left_cancel₀ (a := ((n:ℝ)+2) * (n+1)) (by positivity); /-> ⊢ (↑n + 2) * (↑n + 1) * (↑n.factorial * inner ℝ Ψ (mulV (pairSum w) ⋯ ⋯ Ψ)) = (↑n + 2) * (↑n + 1) * v -/ linarith
  refine le_of_mul_le_mul_left (le_trans (le_of_eq ?_) (h2.trans h3.ge)) (by positivity)
  --> ⊢ (↑n.factorial * S4 m …) = ∑ i, ∑ i_1, ∑ i_2 ∈ range m, ∑ i_3 ∈ range m, ∑ i_4 ∈ range m, ∑ i_5 ∈ range m, Y i_2 i_3 i_4 i_5 * (↑n.factorial * inner ℝ ((an (χ i_3) i_1) ((an (χ i_2) i) Ψ)) ((an (χ i_5) i_1) ((an (χ i_4) i) Ψ)))
  simp only [S4, D2, Fintype.sum_bool]; simp only [← sum_add_distrib, mul_sum]
  iterate 4 refine sum_congr rfl fun _ _ => ?_
  --> x✝⁶ : x✝⁷ ∈ range m;  x✝⁴ : x✝⁵ ∈ range m;  x✝² : x✝³ ∈ range m;  x✝ : x✝¹ ∈ range m  ⊢ (long)
  ring
end
attribute [irreducible] an cr mul1
end

/-! ## Many-body inequalities, reducing the problem to one body -/
open MeasureTheory Finset Real Filter Topology
noncomputable section
lemma S4_12 (n f) : S4 n f = S4 n fun p q r s => f q p r s := sum_comm
lemma S4_23 (n f) : S4 n f = S4 n fun p q r s => f p r q s := sum_congr rfl fun _ _ => sum_comm
lemma S4_34 (n f) : S4 n f = S4 n fun p q r s => f p q s r := sum_congr rfl fun _ _ => sum_congr rfl fun _ _ => sum_comm
lemma S4_tr (n f) : S4 n f = S4 n fun p q r s => f r s p q :=
  (S4_23 _ _).trans <| (S4_12 _ _).trans <| (S4_34 _ _).trans (S4_23 _ _)
lemma S4_add (n f g) : S4 n f + S4 n g = S4 n fun p q r s => f p q r s + g p q r s := by simp only [S4, sum_add_distrib]
lemma S4_mul (n f) (c : ℝ) : c * S4 n f = S4 n fun p q r s => c * f p q r s := by simp only [S4, mul_sum]
lemma S4_congr {n f g} (h : ∀ p q r s, f p q r s = g p q r s) : S4 n f = S4 n g := by simp only [S4, h]
lemma S4_congr' {n f g} (h : ∀ p < n, ∀ q < n, ∀ r < n, ∀ s < n, f p q r s = g p q r s) : S4 n f = S4 n g := …  -- left out, as it's much like another proof
section
variable {n : ℕ} (Ψ : FV (n+2))
def gam (f g : TF) : ℝ := ∑ σ, inner ℝ (an f σ Ψ) (an g σ Ψ)
def Eop (f g : TF) : FV (n+2) := ∑ σ, cr f σ (an g σ Ψ)
lemma gam_comm (f g) : gam Ψ f g = gam Ψ g f := sum_congr rfl fun _ _ => real_inner_comm _ _
lemma Eop1 (f g) : inner ℝ Ψ (Eop Ψ f g) = gam Ψ f g := by simp only [Eop, gam, inner_sum, cr_adj']
lemma cr_cr {k} (p r σ τ) (x y : FV (k+1)) : inner ℝ (cr p σ x) (cr r τ y) =
    (if σ = τ then ip p.f r.f else 0) * inner ℝ x y - inner ℝ (an r τ x) (an p σ y) := by
  rw [cr_adj, an_cr, inner_sub_right, real_inner_smul_right, cr_adj']
lemma D2_swap (p q r s) : D2 Ψ p q r s = D2 Ψ q p s r := by
  unfold D2; rw [sum_comm]; refine sum_congr rfl fun σ _ => sum_congr rfl fun τ _ => ?_
  --> σ : Bool;  x✝¹ : σ ∈ univ;  τ : Bool;  x✝ : τ ∈ univ
  --> ⊢ inner ℝ ((an q σ) ((an p τ) Ψ)) ((an s σ) ((an r τ) Ψ)) = inner ℝ ((an p τ) ((an q σ) Ψ)) ((an r τ) ((an s σ) Ψ))
  rw [an_an p q, an_an r s, inner_neg_neg]
lemma Eop2 (p q r s) : inner ℝ (Eop Ψ p q) (Eop Ψ r s) = ip p.f r.f * gam Ψ q s + D2 Ψ q r p s := by
  simp [Eop, gam, D2, inner_add_left, inner_add_right, cr_cr, an_an s p]; ring
lemma Eop3 (p q r s) : ∑ σ, ∑ τ, inner ℝ (cr p σ (an q τ Ψ)) (cr r σ (an s τ Ψ)) = 2 * ip p.f r.f * gam Ψ q s - D2 Ψ q r s p := by
  simp [gam, D2, cr_cr]; ring
lemma EopQ (p q r s) : ∑ σ, ∑ τ, inner ℝ (cr q τ (cr p σ Ψ)) (cr s τ (cr r σ Ψ)) =
    (4 * ip p.f r.f * ip q.f s.f - 2 * ip s.f p.f * ip q.f r.f) * inner ℝ Ψ Ψ - 2 * ip p.f r.f * gam Ψ s q - 2 * ip q.f s.f * gam Ψ r p
      + ip s.f p.f * gam Ψ r q + ip q.f r.f * gam Ψ s p + D2 Ψ s r q p := by
  simp only [cr_cr, an_cr, inner_sub_left, inner_sub_right, real_inner_smul_left, real_inner_smul_right]
  simp only [cr_adj, cr_adj', gam, D2, Fintype.sum_bool]
  generalize inner ℝ Ψ Ψ = t
  --> t : ℝ  ⊢ (long)
  simp; ring
lemma PSD4.gram {m Y k} (h : PSD4 m Y) (v : ℕ → ℕ → FV k) : 0 ≤ S4 m fun p q r s => Y p q r s * inner ℝ (v p q) (v r s) := by
  have := (HI.sum (range m) fun p => HI.sum (range m) fun q => HI.sum (range m) fun r => HI.sum (range m) fun s =>
    ((v p q).hi (v r s)).cmul (Y p q r s)).nonneg fun z => (h fun p q => ev z (v p q)).trans_eq (by unfold S4; /-> z : Fin k → SX  ⊢ ∑ p ∈ range m, ∑ q ∈ range m, ∑ r ∈ range m, ∑ s ∈ range m, (fun p q r s => (ev z) (v p q) * Y p q r s * (ev z) (v r s)) p q r s = ∑ i ∈ range m, ∑ i_1 ∈ range m, ∑ i_2 ∈ range m, ∑ i_3 ∈ range m, Y i i_1 i_2 i_3 * ((ev z) (v i i_1) * (ev z) (v i_2 i_3)) -/ sring)
  --> this : 0 ≤ ∑ i ∈ range m, ∑ i_1 ∈ range m, ∑ i_2 ∈ range m, ∑ i_3 ∈ range m, Y i i_1 i_2 i_3 * (↑k.factorial * inner ℝ (v i i_1) (v i_2 i_3))
  refine nonneg_of_mul_nonneg_right (a := (k.factorial : ℝ)) (this.trans_eq ?_) (by positivity)
  --> ⊢ ∑ i ∈ range m, ∑ i_1 ∈ range m, ∑ i_2 ∈ range m, ∑ i_3 ∈ range m, Y i i_1 i_2 i_3 * (↑k.factorial * inner ℝ (v i i_1) (v i_2 i_3)) = ↑k.factorial * …
  rw [S4_mul]; unfold S4; /-> ⊢ … = ∑ p ∈ range m, ∑ q ∈ range m, ∑ r ∈ range m, ∑ s ∈ range m, (fun p q r s => ↑k.factorial * (Y p q r s * inner ℝ (v p q) (v r s))) p q r s -/ sring

def pqgT (Q G T : ℕ → ℕ → ℕ → ℕ → ℝ) (a b c d : ℕ) : ℝ := Q c d a b + G c a b d - T c a b d / 2 - T d a b c
def pqgY (m : ℕ) (Q G T : ℕ → ℕ → ℕ → ℕ → ℝ) (S h : ℕ → ℕ → ℝ) (a b : ℕ) : ℝ := S2 m fun c d =>
  S c d * (2 * Q c a d b + 2 * Q a c b d - Q c a b d - Q a c d b - G c a d b - 3 / 2 * T c a d b) + h c d * (G a b c d + G c d a b)
def pqgC (m : ℕ) (Q G : ℕ → ℕ → ℕ → ℕ → ℝ) (S h : ℕ → ℕ → ℝ) : ℝ := S4 m fun p q r s =>
  Q p q r s * (2 * S p s * S q r - 4 * S p r * S q s) - G p q r s * h p q * h r s
lemma pqg (hn : inner ℝ Ψ Ψ = 1) (m) (χ : ℕ → TF) {Q G T W : ℕ → ℕ → ℕ → ℕ → ℝ} (S h) (hS : ∀ p q, ip (χ p).f (χ q).f = S p q) (hQ : PSD4 m Q) (hG : PSD4 m G) (hT : PSD4 m T)
    (hP : PSD4 m fun a b c d => W a b c d + W b a d c - 2 * (pqgT Q G T a b c d + pqgT Q G T b a d c)) :
    pqgC m Q G S h + (S2 m fun a b => pqgY m Q G T S h a b * gam Ψ (χ a) (χ b)) ≤
      1/2 * S4 m fun p q r s => W p q r s * D2 Ψ (χ p) (χ q) (χ r) (χ s) := by
  obtain ⟨D, hD⟩ : ∃ D : ℕ → ℕ → ℕ → ℕ → ℝ, ∀ p q r s, D2 Ψ (χ p) (χ q) (χ r) (χ s) = D p q r s := ⟨_, fun _ _ _ _ => rfl⟩
  obtain ⟨g, hg⟩ : ∃ g : ℕ → ℕ → ℝ, ∀ p q, gam Ψ (χ p) (χ q) = g p q := ⟨_, fun _ _ => rfl⟩
  have Ds : ∀ p q r s, D p q r s = D q p s r := fun _ _ _ _ => by rw [← hD, D2_swap, hD]
  have gs : ∀ p q, g p q = g q p := fun _ _ => by rw [← hg, gam_comm, hg]
  have Ss : ∀ p q, S p q = S q p := fun _ _ => by rw [← hS, ip_comm, hS]
  have gr : ∀ {Y k}, PSD4 m Y → ∀ v : Bool → Bool → ℕ → ℕ → FV k, 0 ≤ S4 m fun p q r s => Y p q r s * ∑ σ, ∑ τ, inner ℝ (v σ τ p q) (v σ τ r s) := fun hY v => by
    --> hY : PSD4 m Y✝;  v : Bool → Bool → ℕ → ℕ → FV k✝
    --> ⊢ 0 ≤ S4 m fun p q r s => Y✝ p q r s * ∑ σ, ∑ τ, inner ℝ (v σ τ p q) (v σ τ r s)
    have := sum_nonneg (s := univ) fun σ _ => sum_nonneg (s := univ) fun τ _ => hY.gram (v σ τ)
    --> this : 0 ≤ ∑ i, ∑ i_1, S4 m fun p q r s => Y✝ p q r s * inner ℝ (v i i_1 p q) (v i i_1 r s)
    simpa only [Fintype.sum_bool, S4_add, mul_add] using this
  have h1 := gr hP fun σ τ p q => an (χ q) τ (an (χ p) σ Ψ)
  --> h1 : 0 ≤ S4 m fun p q r s => (W p q r s + W q p s r - 2 * (pqgT Q G T p q r s + pqgT Q G T q p s r)) * ∑ σ, ∑ τ, inner ℝ ((an (χ q) τ) ((an (χ p) σ) Ψ)) ((an (χ s) τ) ((an (χ r) σ) Ψ))
  have h2 := gr hQ fun σ τ p q => cr (χ q) τ (cr (χ p) σ Ψ)
  --> h2 : 0 ≤ S4 m fun p q r s => Q p q r s * ∑ σ, ∑ τ, inner ℝ (cr (χ q) τ (cr (χ p) σ Ψ)) (cr (χ s) τ (cr (χ r) σ Ψ))
  have h3 := hG.gram fun p q => Eop Ψ (χ p) (χ q) - h p q • Ψ
  --> h3 : 0 ≤ S4 m fun p q r s => G p q r s * inner ℝ (Eop Ψ (χ p) (χ q) - h p q • Ψ) (Eop Ψ (χ r) (χ s) - h r s • Ψ)
  have h4 : 0 ≤ S4 m fun p q r s => T p q r s * ((∑ σ, ∑ τ, inner ℝ (cr (χ p) σ (an (χ q) τ Ψ)) (cr (χ r) σ (an (χ s) τ Ψ))) - inner ℝ (Eop Ψ (χ p) (χ q)) (Eop Ψ (χ r) (χ s)) / 2) := by
    refine (gr hT fun σ τ p q => cr (χ p) σ (an (χ q) τ Ψ) - (if σ = τ then (1/2:ℝ) else 0) • Eop Ψ (χ p) (χ q)).trans_eq (S4_congr fun p q r s => ?_)
    --> p q r s : ℕ
    --> ⊢ T p q r s * ∑ σ, ∑ τ, inner ℝ (cr (χ p) σ ((an (χ q) τ) Ψ) - (if σ = τ then 1 / 2 else 0) • Eop Ψ (χ p) (χ q)) (cr (χ r) σ ((an (χ s) τ) Ψ) - (if σ = τ then 1 / 2 else 0) • Eop Ψ (χ r) (χ s)) = …
    congr 1; simp [Eop, inner_sub_left, inner_sub_right, inner_add_left, inner_add_right, real_inner_smul_left, real_inner_smul_right]; ring
  simp only [← D2.eq_1, hD] at h1
  --> h1 : 0 ≤ S4 m fun p q r s => (W p q r s + W q p s r - 2 * (pqgT Q G T p q r s + pqgT Q G T q p s r)) * D p q r s
  simp only [EopQ, hD, hg, hS, hn] at h2
  --> h2 : 0 ≤ S4 m fun p q r s => Q p q r s * ((4 * S p r * S q s - 2 * S s p * S q r) * 1 - 2 * S p r * g s q - 2 * S q s * g r p + S s p * g r q + S q r * g s p + D s r q p)
  simp only [inner_sub_left, inner_sub_right, real_inner_smul_left, real_inner_smul_right, hn, real_inner_comm Ψ (Eop _ _ _), Eop1, Eop2, hD, hg, hS] at h3
  --> h3 : 0 ≤ S4 m fun p q r s => G p q r s * (S p r * g q s + D q r p s - h p q * g r s - (h r s * g p q - h r s * (h p q * 1)))
  simp only [Eop2, Eop3, hD, hg, hS] at h4
  --> h4 : 0 ≤ S4 m fun p q r s => T p q r s * (2 * S p r * g q s - D q r s p - (S p r * g q s + D q r p s) / 2)
  simp only [hD, hg]
  --> ⊢ (pqgC m Q G S h + S2 m fun a b => pqgY m Q G T S h a b * g a b) ≤ 1 / 2 * S4 m fun p q r s => W p q r s * D p q r s
  have e1 := (S4_12 m fun p q r s => (W q p s r - 2 * pqgT Q G T q p s r) / 4 * D q p s r).trans (S4_34 _ _)
  --> e1 : (S4 m fun p q r s => (W q p s r - 2 * pqgT Q G T q p s r) / 4 * D q p s r) = S4 m fun p q r s => (W p q r s - 2 * pqgT Q G T p q r s) / 4 * D p q r s
  have e2 := S4_tr m fun p q r s => Q p q r s * D r s p q - G p q r s * h p q * g r s
  --> e2 : (S4 m fun p q r s => Q p q r s * D r s p q - G p q r s * h p q * g r s) = S4 m fun p q r s => Q r s p q * D p q r s - G r s p q * h r s * g p q
  have e3 := (S4_12 m fun p q r s => (G p q r s - T p q r s / 2) * D q r p s + Q p q r s * S p s * g q r).trans (S4_23 _ _)
  --> e3 : (S4 m fun p q r s => (G p q r s - T p q r s / 2) * D q r p s + Q p q r s * S p s * g q r) = S4 m fun p q r s => (G r p q s - T r p q s / 2) * D p q r s + Q r p q s * S r s * g p q
  have e4 := (S4_12 m fun p q r s => - T p q r s * D q r s p).trans <| (S4_23 _ _).trans (S4_34 _ _)
  --> e4 : (S4 m fun p q r s => -T p q r s * D q r s p) = S4 m fun p q r s => -T s p q r * D p q r s
  have e5 := (S4_12 m fun p q r s => (G p q r s + 3/2 * T p q r s - 2 * Q p q r s) * S p r * g q s).trans <| (S4_34 _ _).trans (S4_23 _ _)
  --> e5 : (S4 m fun p q r s => (G p q r s + 3 / 2 * T p q r s - 2 * Q p q r s) * S p r * g q s) = S4 m fun p q r s => (G r p s q + 3 / 2 * T r p s q - 2 * Q r p s q) * S r s * g p q
  have e6 := S4_23 m fun p q r s => -2 * Q p q r s * S q s * g p r
  --> e6 : (S4 m fun p q r s => -2 * Q p q r s * S q s * g p r) = S4 m fun p q r s => -2 * Q p r q s * S r s * g p q
  have e7 := (S4_34 m fun p q r s => Q p q r s * S q r * g p s).trans (S4_23 _ _)
  --> e7 : (S4 m fun p q r s => Q p q r s * S q r * g p s) = S4 m fun p q r s => Q p r s q * S r s * g p q
  have e := congr($e1 + $e2 + $e3 + $e4 + $e5 + $e6 + $e7)
  have key : ∀ a b c d x y u v : ℝ, 0 ≤ a → 0 ≤ b → 0 ≤ c → 0 ≤ d → x = y → u + 1/4 * a + b + c + d + y = v + x → u ≤ v := by intros; /-> a✝⁶ b✝ c✝ d✝ x✝ y✝ u✝ v✝ : ℝ;  a✝⁵ : 0 ≤ a✝⁶;  a✝⁴ : 0 ≤ b✝;  a✝³ : 0 ≤ c✝;  a✝² : 0 ≤ d✝;  a✝¹ : x✝ = y✝;  a✝ : u✝ + 1 / 4 * a✝⁶ + b✝ + c✝ + d✝ + y✝ = v✝ + x✝  ⊢ u✝ ≤ v✝ -/ linarith
  refine key _ _ _ _ _ _ _ _ h1 h2 h3 h4 e ?_
  simp only [pqgC, pqgY, S2, sum_mul, ← S4.eq_1, S4_mul, S4_add]
  refine S4_congr fun p q r s => ?_
  --> p q r s : ℕ  ⊢ (long)
  simp only [pqgT]; rw [Ds q p s r, Ds s r q p, gs s q, gs r p, gs r q, gs s p, Ss s p]; ring

def kform (m : ℕ) (u e G : ℕ → TF) (Z : ℕ → ℕ → ℝ) (g : TF → TF → ℝ) : ℝ :=
  ∑ a ∈ range m, (g ((G a).mul (e a)) (u a) - g ((G a).mul (u a)) (e a) - g (e a) (e a)) +
    1/2 * ∑ a ∈ range m, ∑ b ∈ range m, Z a b * (ip (u a).f (u b).f * g (e a) (e b) - ip (e a).f (e b).f * g (u a) (u b))
lemma thc (m) (u e G : ℕ → TF) (Z : ℕ → ℕ → ℝ) (hZ : ∀ a b, Z a b = Z b a) (hu : ∀ a < m, ip (u a).f (u a).f ≤ 1)
    (F hF hs) (l : ℕ → ℝ)
    (h : ∀ (x : Fin (n+2) → Space) (p : ℝ) (k : ℕ → ℝ), 0 ≤ F x * p ^ 2 + ∑ a ∈ range m, ((∑ i, (G a).f (x i)) - l a) * p * k a
      + 1/2 * (QF m Z k - ∑ a ∈ range m, (∑ b ∈ range m, Z a b * k b) ^ 2)) :
    kform m u e G Z (gam Ψ) ≤ inner ℝ Ψ (mulV F hF hs Ψ) := by
  obtain ⟨K, hK⟩ : ∃ K : ℕ → FV (n+2), ∀ a, K a = Eop Ψ (u a) (e a) - Eop Ψ (e a) (u a) := ⟨_, fun _ => rfl⟩
  obtain ⟨Φ, hΦ⟩ : ∃ Φ : ℕ → FV (n+2), ∀ a, Φ a = ∑ b ∈ range m, Z a b • K b := ⟨_, fun _ => rfl⟩
  have H : ∀ x y : FV (n+2), HI (fun z => ((n+2).factorial : ℝ)⁻¹ * (ev z x * ev z y)) (inner ℝ x y) := fun x y =>
    (x.bi.mul y.bi).hi.cmul _
  have h1 := (((H Ψ (mulV F hF hs Ψ)).add (HI.sum (range m) fun a => H (mul1 (G a) Ψ - l a • Ψ) (K a))).add
    (((HI.sum (range m) fun a => H (K a) (Φ a)).sub (HI.sum (range m) fun a => H (Φ a) (Φ a))).cmul (1/2))).nonneg fun z => by
    --> z : Fin (n + 2) → SX
    --> ⊢ 0 ≤ (↑(n + 2).factorial)⁻¹ * ((ev z) Ψ * (ev z) (mulV F hF hs Ψ)) + ∑ i ∈ range m, (↑(n + 2).factorial)⁻¹ * ((ev z) (mul1 (G i) Ψ - l i • Ψ) * (ev z) (K i)) + 1 / 2 * (∑ i ∈ range m, (↑(n + 2).factorial)⁻¹ * ((ev z) (K i) * (ev z) (Φ i)) - ∑ i ∈ range m, (↑(n + 2).factorial)⁻¹ * ((ev z) (Φ i) * (ev z) (Φ i)))
    refine (mul_nonneg (a := ((n+2).factorial : ℝ)⁻¹) (by positivity) (h (fun i => (z i).2) (ev z Ψ) fun a => ev z (K a))).trans_eq ?_
    --> ⊢ (↑(n + 2).factorial)⁻¹ * ((F fun i => (z i).2) * (ev z) Ψ ^ 2 + ∑ a ∈ range m, (∑ i, (G a).f (z i).2 - l a) * (ev z) Ψ * (ev z) (K a) + 1 / 2 * ((QF m Z fun a => (ev z) (K a)) - ∑ a ∈ range m, (∑ b ∈ range m, Z a b * (ev z) (K b)) ^ 2)) = …
    simp only [← mul_sum, ev_mulV, map_sub, ev_mul1, map_smul, smul_eq_mul, hΦ, map_sum, QF, mul_assoc, sub_mul, pow_two]; ring
  --> h1 : 0 ≤ inner ℝ Ψ (mulV F hF hs Ψ) + ∑ i ∈ range m, inner ℝ (mul1 (G i) Ψ - l i • Ψ) (K i) + 1 / 2 * (∑ i ∈ range m, inner ℝ (K i) (Φ i) - ∑ i ∈ range m, inner ℝ (Φ i) (Φ i))
  have h2 : ∀ a, inner ℝ (mul1 (G a) Ψ - l a • Ψ) (K a) = gam Ψ ((G a).mul (u a)) (e a) - gam Ψ ((G a).mul (e a)) (u a) := fun a => by
    --> a : ℕ
    --> ⊢ inner ℝ (mul1 (G a) Ψ - l a • Ψ) (K a) = gam Ψ ((G a).mul (u a)) (e a) - gam Ψ ((G a).mul (e a)) (u a)
    simp only [hK, inner_sub_left, inner_sub_right, real_inner_smul_left, Eop1, gam_comm Ψ (u a) (e a)]
    --> ⊢ inner ℝ (mul1 (G a) Ψ) (Eop Ψ (u a) (e a)) - l a * gam Ψ (e a) (u a) - (inner ℝ (mul1 (G a) Ψ) (Eop Ψ (e a) (u a)) - l a * gam Ψ (e a) (u a)) = …
    simp only [Eop, inner_sum, cr_adj', an_mul1, inner_add_left, sum_add_distrib, gam, mul1_symm (G a) (an (u a) _ Ψ)]; ring
  have h3 : ∀ a ∈ range m, 2 * inner ℝ (Eop Ψ (u a) (e a)) (Φ a) ≤ 2 * gam Ψ (e a) (e a) + inner ℝ (Φ a) (Φ a) := fun a ha => by
    --> a : ℕ;  ha : a ∈ range m
    --> ⊢ 2 * inner ℝ (Eop Ψ (u a) (e a)) (Φ a) ≤ 2 * gam Ψ (e a) (e a) + inner ℝ (Φ a) (Φ a)
    have : ∀ σ, 4 * inner ℝ (an (e a) σ Ψ) (an (u a) σ (Φ a)) ≤ 4 * inner ℝ (an (e a) σ Ψ) (an (e a) σ Ψ) + inner ℝ (Φ a) (Φ a) := fun σ => by
      --> σ : Bool
      --> ⊢ 4 * inner ℝ ((an (e a) σ) Ψ) ((an (u a) σ) (Φ a)) ≤ 4 * inner ℝ ((an (e a) σ) Ψ) ((an (e a) σ) Ψ) + inner ℝ (Φ a) (Φ a)
      have p := real_inner_self_nonneg (x := cr (u a) σ (Φ a))
      --> p : 0 ≤ inner ℝ (cr (u a) σ (Φ a)) (cr (u a) σ (Φ a))
      have q := real_inner_self_nonneg (x := (2:ℝ) • an (e a) σ Ψ - an (u a) σ (Φ a))
      --> q : 0 ≤ inner ℝ (2 • (an (e a) σ) Ψ - (an (u a) σ) (Φ a)) (2 • (an (e a) σ) Ψ - (an (u a) σ) (Φ a))
      rw [cr_cr, if_pos rfl] at p
      --> p : 0 ≤ ip (u a).f (u a).f * inner ℝ (Φ a) (Φ a) - inner ℝ ((an (u a) σ) (Φ a)) ((an (u a) σ) (Φ a))
      rw [real_inner_sub_sub_self] at q; simp only [real_inner_smul_left, real_inner_smul_right] at q
      --> q : 0 ≤ 2 * (2 * inner ℝ ((an (e a) σ) Ψ) ((an (e a) σ) Ψ)) - 2 * (2 * inner ℝ ((an (e a) σ) Ψ) ((an (u a) σ) (Φ a))) + inner ℝ ((an (u a) σ) (Φ a)) ((an (u a) σ) (Φ a))
      linarith [mul_le_of_le_one_left (real_inner_self_nonneg (x := Φ a)) (hu a (mem_range.1 ha))]
    simp only [Eop, gam, sum_inner, cr_adj]; simp only [Fintype.sum_bool]; /-> ⊢ 2 * (inner ℝ ((an (e a) true) Ψ) ((an (u a) true) (Φ a)) + inner ℝ ((an (e a) false) Ψ) ((an (u a) false) (Φ a))) ≤ 2 * (inner ℝ ((an (e a) true) Ψ) ((an (e a) true) Ψ) + inner ℝ ((an (e a) false) Ψ) ((an (e a) false) Ψ)) + inner ℝ (Φ a) (Φ a) -/ linarith [this true, this false]
  have h4 : ∑ a ∈ range m, inner ℝ (K a) (Φ a) + ∑ a ∈ range m, ∑ b ∈ range m, Z a b * (ip (u a).f (u b).f * gam Ψ (e a) (e b) - ip (e a).f (e b).f * gam Ψ (u a) (u b))
      - ∑ a ∈ range m, 2 * inner ℝ (Eop Ψ (u a) (e a)) (Φ a) = 0 := by
    have key : ∀ f : ℕ → ℕ → ℝ, (∀ a b, f a b + f b a = 0) → ∑ a ∈ range m, ∑ b ∈ range m, f a b = 0 := fun f hf => by
      --> f : ℕ → ℕ → ℝ;  hf : ∀ (a b : ℕ), f a b + f b a = 0  ⊢ ∑ a ∈ range m, ∑ b ∈ range m, f a b = 0
      have : ∑ a ∈ range m, ∑ b ∈ range m, (f a b + f b a) = 0 := by simp [hf]
      simp only [sum_add_distrib] at this; rw [sum_comm (f := fun a b => f b a)] at this; /-> this : ∑ x ∈ range m, ∑ x_1 ∈ range m, f x x_1 + ∑ y ∈ range m, ∑ x ∈ range m, f y x = 0 -/ linarith
    simp only [hΦ, inner_sum, real_inner_smul_right, mul_sum, ← sum_add_distrib, ← sum_sub_distrib]
    --> ⊢ ∑ x ∈ range m, ∑ x_1 ∈ range m, (Z x x_1 * inner ℝ (K x) (K x_1) + Z x x_1 * (ip (u x).f (u x_1).f * gam Ψ (e x) (e x_1) - ip (e x).f (e x_1).f * gam Ψ (u x) (u x_1)) - 2 * (Z x x_1 * inner ℝ (Eop Ψ (u x) (e x)) (K x_1))) = 0
    refine key _ fun a b => ?_
    --> a b : ℕ
    --> ⊢ Z a b * inner ℝ (K a) (K b) + Z a b * (ip (u a).f (u b).f * gam Ψ (e a) (e b) - ip (e a).f (e b).f * gam Ψ (u a) (u b)) - 2 * (Z a b * inner ℝ (Eop Ψ (u a) (e a)) (K b)) + (Z b a * inner ℝ (K b) (K a) + Z b a * (ip (u b).f (u a).f * gam Ψ (e b) (e a) - ip (e b).f (e a).f * gam Ψ (u b) (u a)) - 2 * (Z b a * inner ℝ (Eop Ψ (u b) (e b)) (K a))) = 0
    have Dt : ∀ p q r s, D2 Ψ p q r s = D2 Ψ r s p q := fun _ _ _ _ => sum_congr rfl fun _ _ => sum_congr rfl fun _ _ => real_inner_comm _ _
    simp only [hK, inner_sub_left, inner_sub_right, Eop2, hZ b a, D2_swap Ψ (e b), D2_swap Ψ (u b), Dt (u a), gam_comm Ψ (e b), gam_comm Ψ (u b), ip_comm (e b).f, ip_comm (u b).f]; ring
  have h5 := sum_le_sum h3
  --> h5 : ∑ i ∈ range m, 2 * inner ℝ (Eop Ψ (u i) (e i)) (Φ i) ≤ ∑ i ∈ range m, (2 * gam Ψ (e i) (e i) + inner ℝ (Φ i) (Φ i))
  simp only [h2, kform, sum_add_distrib, sum_sub_distrib, ← mul_sum] at h1 h4 h5 ⊢
  --> h1 : 0 ≤ inner ℝ Ψ (mulV F hF hs Ψ) + (∑ x ∈ range m, gam Ψ ((G x).mul (u x)) (e x) - ∑ x ∈ range m, gam Ψ ((G x).mul (e x)) (u x)) + …
  --> h4 : … - 2 * ∑ i ∈ range m, inner ℝ (Eop Ψ (u i) (e i)) (Φ i) = 0
  --> h5 : 2 * ∑ i ∈ range m, inner ℝ (Eop Ψ (u i) (e i)) (Φ i) ≤ 2 * ∑ i ∈ range m, gam Ψ (e i) (e i) + ∑ x ∈ range m, inner ℝ (Φ x) (Φ x)
  --> ⊢ ∑ x ∈ range m, gam Ψ ((G x).mul (e x)) (u x) - ∑ x ∈ range m, gam Ψ ((G x).mul (u x)) (e x) - ∑ x ∈ range m, gam Ψ (e x) (e x) + 1 / 2 * ∑ a ∈ range m, ∑ b ∈ range m, Z a b * (ip (u a).f (u b).f * gam Ψ (e a) (e b) - ip (e a).f (e b).f * gam Ψ (u a) (u b)) ≤ inner ℝ Ψ (mulV F hF hs Ψ)
  linarith
end

section
variable {n : ℕ}
def sl (ψ : (Fin (n+2) → Space) → ℝ) (i : Fin (n+2)) (z : Fin (n+1) → Space) (x : Space) : ℝ := ψ (i.insertNth x z)
def Has (ψ : (Fin (n+2) → Space) → ℝ) (q : (Space → ℝ) → ℝ) (v : ℝ) : Prop := HI (fun z => ∑ i, q (sl ψ i z)) v
variable {ψ : (Fin (n+2) → Space) → ℝ} {q q' : (Space → ℝ) → ℝ} {v v' : ℝ}
lemma Has.add (a : Has ψ q v) (b : Has ψ q' v') : Has ψ (fun φ => q φ + q' φ) (v + v') := (HI.add a b).congr (fun _ => sum_add_distrib.symm) rfl
lemma Has.sub (a : Has ψ q v) (b : Has ψ q' v') : Has ψ (fun φ => q φ - q' φ) (v - v') := (HI.sub a b).congr (fun _ => by simp) rfl
lemma Has.cmul (a : Has ψ q v) (c : ℝ) : Has ψ (fun φ => c * q φ) (c * v) := (HI.cmul a c).congr (fun _ => mul_sum _ _ _) rfl
lemma Has.sum (s : Finset ℕ) {q : ℕ → (Space → ℝ) → ℝ} {v : ℕ → ℝ} (a : ∀ i, Has ψ (q i) (v i)) : Has ψ (fun φ => ∑ i ∈ s, q i φ) (∑ i ∈ s, v i) :=
  (HI.sum s a).congr (fun _ => sum_comm) rfl
structure St (ψ : (Fin (n+2) → Space) → ℝ) : Prop where
  c : ContDiff ℝ 1 ψ
  s : HasCompactSupport ψ
  p : Pauli 23 ψ
  n : ∫ x, ψ x ^ 2 = 1
lemma bi_cs {α} [TopologicalSpace α] [MeasureSpace α] [OpensMeasurableSpace α] [IsFiniteMeasureOnCompacts (volume : Measure α)]
    {f : α → ℝ} (c : Continuous f) (s : HasCompactSupport f) : BI f :=
  ⟨⟨c.measurable, c.bounded_above_of_compact_support s⟩, c.integrable_of_hasCompactSupport s⟩
lemma St.bi (h : St ψ) : BI ψ := bi_cs h.c.continuous h.s
lemma St.rep (h : St ψ) : ∃ Ψ : FV (n+2), inner ℝ Ψ Ψ = 1 ∧ (∀ F hF hs, HI (fun x => F x * ψ x ^ 2) (inner ℝ Ψ (mulV F hF hs Ψ))) ∧
    ∀ f g, Has ψ (fun φ => ip f.f φ * ip g.f φ) (gam Ψ f g) := by
  obtain ⟨Ψ, s, c, h1, h2⟩ := spinful h.p h.bi
  --> Ψ : FV (n + 2);  s : Fin (n + 2) → Bool;  c : ℝ
  --> h1 : ∀ (x : Fin (n + 2) → Space), c * (ev fun i => (s i, x i)) Ψ = ψ x
  --> h2 : ∀ (Θ : FV (n + 2)), inner ℝ Ψ Θ = ∫ (x : Fin (n + 2) → Space), ψ x * (c * (ev fun i => (s i, x i)) Θ)
  refine ⟨Ψ, ?_, fun F hF hs => ⟨(hF.mulI h.bi.sq).i, ?_⟩, fun f g => ?_⟩
  --> ⊢ inner ℝ Ψ Ψ = 1
  · simp only [h2, h1, ← pow_two, h.n]
  --> F : (Fin (n + 2) → Space) → ℝ;  hF : BM F
  --> hs : ∀ (σ : Equiv.Perm (Fin (n + 2))) (x : Fin (n + 2) → Space), F (x ∘ ⇑σ) = F x
  --> ⊢ ∫ (x : Fin (n + 2) → Space), F x * ψ x ^ 2 = inner ℝ Ψ (mulV F hF hs Ψ)
  · simp only [h2, ev_mulV, mul_left_comm c, h1]; congr 1; ext x; /-> x : Fin (n + 2) → Space  ⊢ F x * ψ x ^ 2 = ψ x * ((F fun i => x i) * ψ x) -/ ring
  --> f g : TF
  have hb : ∀ i, BI fun x => ψ x * (f.f (x i) * ∫ y, g.f y * ψ (Function.update x i y)) := fun i =>
    h.bi.mulM ((f.h.bm.comp (measurable_pi_apply i)).mul ((h.bi.bm.comp (measurable_update' (a := i))).integral g.h.bm.m g.h.i))
  refine (HI.sum univ fun i => ((hb i).hi.comp (mp_ins i)).inner).congr (fun z => sum_congr rfl fun i _ => ?_) ?_
  --> z : Fin (n + 1) → Space;  i : Fin (n + 2);  x✝ : i ∈ univ
  --> ⊢ ∫ (x : Space), ψ (i.insertNth (x, z).1 (x, z).2) * (f.f (i.insertNth (x, z).1 (x, z).2 i) * ∫ (y : Space), g.f y * ψ (Function.update (i.insertNth (x, z).1 (x, z).2) i y)) = (fun φ => ip f.f φ * ip g.f φ) (sl ψ i z)
  · simp only [Fin.insertNth_apply_same, Fin.update_insertNth, ← mul_assoc, integral_mul_const, ip, sl]; /-> ⊢ (∫ (a : Space), ψ (i.insertNth a z) * f.f a) * ∫ (y : Space), g.f y * ψ (i.insertNth y z) = (∫ (x : Space), f.f x * ψ (i.insertNth x z)) * ∫ (y : Space), g.f y * ψ (i.insertNth y z) -/ simp only [mul_comm (ψ _)]
  --> ⊢ ∑ i, ∫ (x : Fin (n + 2) → Space), ψ x * (f.f (x i) * ∫ (y : Space), g.f y * ψ (Function.update x i y)) = gam Ψ f g
  rw [← Eop1, h2, ← (HI.sum univ fun i => (hb i).hi).e]; congr 1; ext x
  --> x : Fin (n + 2) → Space  ⊢ ∑ i, … = ψ x * (c * (ev fun i => (s i, x i)) (Eop Ψ f g))
  rw [← mul_sum]; congr 1
  --> ⊢ ∑ i, f.f (x i) * ∫ (y : Space), g.f y * ψ (Function.update x i y) = c * (ev fun i => (s i, x i)) (Eop Ψ f g)
  simp only [Eop, map_sum, ev_cr_an]; rw [sum_comm, mul_sum]; refine sum_congr rfl fun i _ => ?_
  --> i : Fin (n + 2);  x✝ : i ∈ univ
  --> ⊢ … = c * ∑ x_1, f.sp x_1 (s i, x i) * ∫ (x_2 : Space), g.f x_2 * (ev (Function.update (fun i => (s i, x i)) i (x_1, x_2))) Ψ
  simp only [TF.sp, ite_mul, one_mul, zero_mul, sum_ite_eq, mem_univ, if_true]
  --> ⊢ … = c * (f.f (x i) * ∫ (x_1 : Space), g.f x_1 * (ev (Function.update (fun i => (s i, x i)) i (s i, x_1))) Ψ)
  rw [mul_left_comm, ← integral_const_mul c]; congr 2; ext y
  --> y : Space
  --> ⊢ g.f y * ψ (Function.update x i y) = c * (g.f y * (ev (Function.update (fun i => (s i, x i)) i (s i, y))) Ψ)
  rw [← h1, mul_left_comm]; congr 4; funext j; /-> j : Fin (n + 2)  ⊢ (s j, Function.update x i y j) = Function.update (fun i => (s i, x i)) i (s i, y) j -/ by_cases e : j = i <;> simp [e]
lemma St.pot (h : St ψ) {U : Space → ℝ} (hU : LocallyIntegrable U) : ∃ v, Has ψ (pot U) v ∧ HI (fun x => (∑ i, U (x i)) * ψ x ^ 2) v := by
  have hi : ∀ i, Integrable fun x => U (x i) * ψ x ^ 2 := fun i => by
    --> i : Fin (n + 2)  ⊢ Integrable (fun x => U (x i) * ψ x ^ 2) volume
    obtain ⟨R, hR⟩ := h.s.isBounded.subset_closedBall 0
    --> R : ℝ;  hR : tsupport ψ ⊆ Metric.closedBall 0 R
    have := h.bi.bm.sq.int_mul (Integrable.fintype_prod (μ := fun _ : Fin (n+2) => volume) (f := fun j => (Metric.closedBall (0:Space) R).indicator fun y => if j = i then U y else 1) fun j =>
      (integrable_indicator_iff measurableSet_closedBall).2 (LocallyIntegrable.integrableOn_isCompact (by split_ifs; exacts [hU, locallyIntegrable_const _]) (isCompact_closedBall _ _)))
    --> this : Integrable (fun x => (∏ i_1, (Metric.closedBall 0 R).indicator (fun y => if i_1 = i then U y else 1) (x i_1)) * ψ x ^ 2) (Measure.pi fun x => volume)
    refine this.congr (ae_of_all _ fun x => ?_)
    --> x : Fin (n + 2) → Space
    --> ⊢ (fun x => (∏ i_1, (Metric.closedBall 0 R).indicator (fun y => if i_1 = i then U y else 1) (x i_1)) * ψ x ^ 2) x = (fun x => U (x i) * ψ x ^ 2) x
    by_cases e : ψ x = 0
    --> e : ψ x = 0
    · simp [e]
    --> e : ¬ψ x = 0
    have : ∀ j, x j ∈ Metric.closedBall 0 R := fun j => mem_closedBall_zero_iff.2 ((norm_le_pi_norm x j).trans (mem_closedBall_zero_iff.1 (hR (subset_tsupport _ e))))
    simp [Set.indicator_of_mem (this _)]
  refine ⟨_, (HI.sum univ fun i => ((HI.mk (hi i) rfl).comp (mp_ins i)).inner).congr (fun z => ?_) rfl, (HI.sum univ fun i => HI.mk (hi i) rfl).congr (fun x => (sum_mul _ _ _).symm) rfl⟩
  --> z : Fin (n + 1) → Space
  --> ⊢ ∑ i, ∫ (x : Space), U (i.insertNth (x, z).1 (x, z).2 i) * ψ (i.insertNth (x, z).1 (x, z).2) ^ 2 = ∑ i, _root_.pot U (sl ψ i z)
  simp [_root_.pot, sl]
lemma ins_eq (i : Fin (n+2)) (z : Fin (n+1) → Space) (x : Space) : (i.insertNth x z : Fin (n+2) → Space) = Function.update (i.insertNth 0 z) i x := by simp
lemma St.slice (h : St ψ) (i z) : ContDiff ℝ 1 (sl ψ i z) ∧ HasCompactSupport (sl ψ i z) := by
  have : sl ψ i z = ψ ∘ Function.update (i.insertNth 0 z) i := funext fun x => congrArg ψ (ins_eq i z x)
  rw [this]; /-> ⊢ ContDiff ℝ 1 (ψ ∘ Function.update (i.insertNth 0 z) i) ∧ HasCompactSupport (ψ ∘ Function.update (i.insertNth 0 z) i) -/ exact ⟨h.c.comp (contDiff_update _ _ _), h.s.comp_isClosedEmbedding (isClosedEmbedding_update _ _)⟩
lemma nice_cs {f : Space → ℝ} (c : ContDiff ℝ 1 f) (s : HasCompactSupport f) : Nice f :=
  ⟨c, bi_cs c.continuous s, fun k => bi_cs ((c.continuous_fderiv one_ne_zero).clm_apply continuous_const) (s.fderiv_apply ℝ _)⟩
lemma St.kin (h : St ψ) : ∃ v, Has ψ kin v ∧ HI (kinetic (fun _ => 1) ψ) v := by
  have hb : ∀ i : Fin (n+2), BI fun x => 1/2 * ∑ k, fderiv ℝ ψ x (Pi.single i (EuclideanSpace.single k 1)) ^ 2 := fun i =>
    (BI.sum _ fun k => (bi_cs ((h.c.continuous_fderiv one_ne_zero).clm_apply continuous_const) (h.s.fderiv_apply ℝ _)).sq).cmul _
  refine ⟨_, (HI.sum univ fun i => ((hb i).hi.comp (mp_ins i)).inner).congr (fun z => sum_congr rfl fun i _ => ?_) rfl, (HI.sum univ fun i => (hb i).hi).congr (fun x => ?_) rfl⟩
  --> z : Fin (n + 1) → Space;  i : Fin (n + 2);  x✝ : i ∈ univ
  --> ⊢ ∫ (x : Space), 1 / 2 * ∑ k, (fderiv ℝ ψ (i.insertNth (x, z).1 (x, z).2)) (Pi.single i (EuclideanSpace.single k 1)) ^ 2 = _root_.kin (sl ψ i z)
  · unfold _root_.kin kd pd; congr 1; ext x; congr 1; refine sum_congr rfl fun k _ => ?_
    --> x : Space;  k : Fin 3;  x✝ : k ∈ univ  ⊢ … = (fderiv ℝ (sl ψ i z) x) (EuclideanSpace.single k 1) ^ 2
    have : sl ψ i z = ψ ∘ Function.update (i.insertNth 0 z) i := funext fun x => congrArg ψ (ins_eq i z x)
    rw [this, ((h.c.differentiable one_ne_zero _).hasFDerivAt.comp x (hasFDerivAt_update (𝕜 := ℝ) (i.insertNth 0 z : Fin (n+2) → Space) (i := i) x)).fderiv]
    --> ⊢ … = (fderiv ℝ ψ (Function.update (i.insertNth 0 z) i x) ∘SL ContinuousLinearMap.pi (Pi.single i (ContinuousLinearMap.id ℝ Space))) (EuclideanSpace.single k 1) ^ 2
    simp only [Fin.update_insertNth, ContinuousLinearMap.comp_apply]; congr 2; funext j
    --> j : Fin (n + 2)
    --> ⊢ Pi.single i (EuclideanSpace.single k 1) j = (ContinuousLinearMap.pi …) (EuclideanSpace.single k 1) j
    by_cases e : j = i <;> simp [e]
  --> x : Fin (n + 2) → Space
  --> ⊢ ∑ i, 1 / 2 * ∑ k, (fderiv ℝ ψ x) (Pi.single i (EuclideanSpace.single k 1)) ^ 2 = kinetic (fun x => 1) ψ x
  · simp only [kinetic, mul_sum]; /-> ⊢ ∑ x_1, ∑ i, 1 / 2 * (fderiv ℝ ψ x) (Pi.single x_1 (EuclideanSpace.single i 1)) ^ 2 = ∑ x_1, ∑ x_2, (fderiv ℝ ψ x) (Pi.single x_1 (EuclideanSpace.single x_2 1)) ^ 2 / (2 * 1) -/ sring

/-- The potential `F` is at least the one-body form `q` plus the constant `c`. -/
def LB (F : (Fin (n+2) → Space) → ℝ) (q : (Space → ℝ) → ℝ) (c : ℝ) : Prop :=
  ∀ ψ, St ψ → ∃ v t, Has ψ q v ∧ HI (fun x => F x * ψ x ^ 2) t ∧ v + c ≤ t
variable {F F' : (Fin (n+2) → Space) → ℝ} {c c' : ℝ}
lemma LB.add (a : LB F q c) (b : LB F' q' c') : LB (fun x => F x + F' x) (fun φ => q φ + q' φ) (c + c') := fun ψ h => by
  --> ⊢ ∃ v t, Has ψ (fun φ => q φ + q' φ) v ∧ HI (fun x => (fun x => F x + F' x) x * ψ x ^ 2) t ∧ v + (c + c') ≤ t
  obtain ⟨v, t, a1, a2, a3⟩ := a ψ h; obtain ⟨v', t', b1, b2, b3⟩ := b ψ h
  --> v t : ℝ;  a1 : Has ψ q v;  a2 : HI (fun x => F x * ψ x ^ 2) t;  a3 : v + c ≤ t;  v' t' : ℝ
  --> b1 : Has ψ q' v';  b2 : HI (fun x => F' x * ψ x ^ 2) t';  b3 : v' + c' ≤ t'
  exact ⟨_, _, a1.add b1, (a2.add b2).congr (fun x => by ring) rfl, by linarith⟩
lemma LB.const (c : ℝ) : LB (n := n) (fun _ => c) (fun _ => 0) c := fun ψ h =>
  ⟨0, _, ⟨by simp, by simp⟩, h.bi.sq.hi.cmul c, by simp [h.n]⟩
lemma LB.sum (m) {F : ℕ → (Fin (n+2) → Space) → ℝ} {q : ℕ → (Space → ℝ) → ℝ} {c : ℕ → ℝ} (h : ∀ i < m, LB (F i) (q i) (c i)) :
    LB (fun x => ∑ i ∈ range m, F i x) (fun φ => ∑ i ∈ range m, q i φ) (∑ i ∈ range m, c i) := by
  induction m with
  --> h : ∀ i < 0, LB (F i) (q i) (c i)
  --> ⊢ LB (fun x => ∑ i ∈ range 0, F i x) (fun φ => ∑ i ∈ range 0, q i φ) (∑ i ∈ range 0, c i)
  | zero => simpa using LB.const 0
  --> ih : (∀ i < m, LB (F i) (q i) (c i)) → LB (fun x => ∑ i ∈ range m, F i x) (fun φ => ∑ i ∈ range m, q i φ) (∑ i ∈ range m, c i)
  --> h : ∀ i < m + 1, LB (F i) (q i) (c i)
  --> ⊢ LB (fun x => ∑ i ∈ range (m + 1), F i x) (fun φ => ∑ i ∈ range (m + 1), q i φ) (∑ i ∈ range (m + 1), c i)
  | succ m ih => simpa only [sum_range_succ] using (ih fun i hi => h i (by omega)).add (h m (by omega))
lemma LB.pot {U : Space → ℝ} (hU : LocallyIntegrable U) : LB (n := n) (fun x => ∑ i, U (x i)) (pot U) 0 := fun ψ h => by
  --> ⊢ ∃ v t, Has ψ (_root_.pot U) v ∧ HI (fun x => (fun x => ∑ i, U (x i)) x * ψ x ^ 2) t ∧ v + 0 ≤ t
  obtain ⟨v, a, b⟩ := h.pot hU; /-> v : ℝ;  a : Has ψ (_root_.pot U) v;  b : HI (fun x => (∑ i, U (x i)) * ψ x ^ 2) v -/ exact ⟨v, v, a, b, by simp⟩
lemma LB.pauli {f} (hf : BI f) : LB (n := n) (fun _ => 0) (fun φ => ip f φ * ip f φ) (-2 * ip f f) := fun ψ h => by
  --> ⊢ ∃ v t, Has ψ (fun φ => ip f φ * ip f φ) v ∧ HI (fun x => (fun x => 0) x * ψ x ^ 2) t ∧ v + -2 * ip f f ≤ t
  obtain ⟨Ψ, h1, -, h3⟩ := h.rep
  --> Ψ : FV (n + 2);  h1 : inner ℝ Ψ Ψ = 1
  --> h3 : ∀ (f g : TF), Has ψ (fun φ => ip f.f φ * ip g.f φ) (gam Ψ f g)
  refine ⟨_, 0, h3 ⟨f, hf⟩ ⟨f, hf⟩, ⟨by simp, by simp⟩, ?_⟩
  --> ⊢ gam Ψ { f := f, h := hf } { f := f, h := hf } + -2 * ip f f ≤ 0
  have p := fun σ => real_inner_self_nonneg (x := cr ⟨f, hf⟩ σ Ψ)
  --> p : ∀ (σ : Bool), 0 ≤ inner ℝ (cr { f := f, h := hf } σ Ψ) (cr { f := f, h := hf } σ Ψ)
  simp only [cr_cr, if_true, h1] at p
  --> p : ∀ (σ : Bool), 0 ≤ ip f f * 1 - inner ℝ ((an { f := f, h := hf } σ) Ψ) ((an { f := f, h := hf } σ) Ψ)
  simp only [gam, Fintype.sum_bool]; /-> ⊢ inner ℝ ((an { f := f, h := hf } true) Ψ) ((an { f := f, h := hf } true) Ψ) + inner ℝ ((an { f := f, h := hf } false) Ψ) ((an { f := f, h := hf } false) Ψ) + -2 * ip f f ≤ 0 -/ linarith [p true, p false]
lemma LB.thc (m) (u e G : ℕ → TF) (Z : ℕ → ℕ → ℝ) (hZ : ∀ a b, Z a b = Z b a) (hu : ∀ a < m, ip (u a).f (u a).f ≤ 1)
    (hF : BM F) (hs : ∀ (σ : Equiv.Perm (Fin (n+2))) x, F (x ∘ σ) = F x) (l : ℕ → ℝ)
    (h : ∀ (x : Fin (n+2) → Space) (p : ℝ) (k : ℕ → ℝ), 0 ≤ F x * p ^ 2 + ∑ a ∈ range m, ((∑ i, (G a).f (x i)) - l a) * p * k a
      + 1/2 * (QF m Z k - ∑ a ∈ range m, (∑ b ∈ range m, Z a b * k b) ^ 2)) :
    LB F (fun φ => kform m u e G Z fun f g => ip f.f φ * ip g.f φ) 0 := fun ψ hψ => by
  --> ⊢ ∃ v t, Has ψ (fun φ => kform m u e G Z fun f g => ip f.f φ * ip g.f φ) v ∧ HI (fun x => F x * ψ x ^ 2) t ∧ v + 0 ≤ t
  obtain ⟨Ψ, h1, h2, h3⟩ := hψ.rep
  --> Ψ : FV (n + 2);  h1 : inner ℝ Ψ Ψ = 1
  --> h2 : ∀ (F : (Fin (n + 2) → Space) → ℝ) (hF : BM F) (hs : ∀ (σ : Equiv.Perm (Fin (n + 2))) (x : Fin (n + 2) → Space), F (x ∘ ⇑σ) = F x), HI (fun x => F x * ψ x ^ 2) (inner ℝ Ψ (mulV F hF hs Ψ))
  --> h3 : ∀ (f g : TF), Has ψ (fun φ => ip f.f φ * ip g.f φ) (gam Ψ f g)
  refine ⟨_, _, ?_, h2 F hF hs, (add_zero _).trans_le (_root_.thc Ψ m u e G Z hZ hu F hF hs l h)⟩
  --> ⊢ Has ψ (fun φ => kform m u e G Z fun f g => ip f.f φ * ip g.f φ) (kform m u e G Z (gam Ψ))
  exact (Has.sum _ fun a => ((h3 _ _).sub (h3 _ _)).sub (h3 _ _)).add ((Has.sum _ fun a => Has.sum _ fun b => (((h3 _ _).cmul _).sub ((h3 _ _).cmul _)).cmul _).cmul _)
lemma LB.pqg {w} (hw : BM w) (m) (χ : ℕ → TF) {Q G T W : ℕ → ℕ → ℕ → ℕ → ℝ} (S h) (hS : ∀ p q, ip (χ p).f (χ q).f = S p q) (hQ : PSD4 m Q) (hG : PSD4 m G) (hT : PSD4 m T)
    (hP : PSD4 m fun a b c d => W a b c d + W b a d c - 2 * (pqgT Q G T a b c d + pqgT Q G T b a d c))
    (hW : ∀ φ, BI φ → (S4 m fun p q r s => W p q r s * (ip2 (χ p).f (χ q).f φ * ip2 (χ r).f (χ s).f φ)) ≤ ∫ p, w p * φ p ^ 2) :
    LB (n := n) (fun x => 1/2 * pairSum w x) (fun φ => S2 m fun a b => pqgY m Q G T S h a b * (ip (χ a).f φ * ip (χ b).f φ)) (pqgC m Q G S h) := fun ψ hψ => by
  --> ⊢ ∃ v t, Has ψ (fun φ => S2 m fun a b => pqgY m Q G T S h a b * (ip (χ a).f φ * ip (χ b).f φ)) v ∧ HI (fun x => (fun x => 1 / 2 * pairSum w x) x * ψ x ^ 2) t ∧ v + pqgC m Q G S h ≤ t
  obtain ⟨Ψ, h1, h2, h3⟩ := hψ.rep
  --> Ψ : FV (n + 2);  h1 : inner ℝ Ψ Ψ = 1
  --> h2 : ∀ (F : (Fin (n + 2) → Space) → ℝ) (hF : BM F) (hs : ∀ (σ : Equiv.Perm (Fin (n + 2))) (x : Fin (n + 2) → Space), F (x ∘ ⇑σ) = F x), HI (fun x => F x * ψ x ^ 2) (inner ℝ Ψ (mulV F hF hs Ψ))
  --> h3 : ∀ (f g : TF), Has ψ (fun φ => ip f.f φ * ip g.f φ) (gam Ψ f g)
  refine ⟨S2 m fun a b => pqgY m Q G T S h a b * gam Ψ (χ a) (χ b), _, Has.sum _ fun a => Has.sum _ fun b => (h3 _ _).cmul _,
    ((h2 _ (pairSum_bm hw) (pairSum_perm w)).cmul (1/2)).congr (fun x => by ring) rfl, ?_⟩
  --> ⊢ (S2 m fun a b => pqgY m Q G T S h a b * gam Ψ (χ a) (χ b)) + pqgC m Q G S h ≤ 1 / 2 * inner ℝ Ψ (mulV (pairSum w) ⋯ ⋯ Ψ)
  linarith [_root_.pqg Ψ h1 m χ S h hS hQ hG hT hP, two_body Ψ hw m χ W hW]
end
lemma ae_inj (N : ℕ) : ∀ᵐ x : Fin N → Space, ∀ i j, i ≠ j → x i ≠ x j := …  -- left out, as it's much like another proof
lemma LB.energy {F : (Fin 46 → Space) → ℝ} {q c} (h : LB F q c) (hq : ∀ φ, Nice φ → HasCompactSupport φ → 0 ≤ kin φ + q φ)
    (hF : ∀ x : Fin 46 → Space, (∀ i j, i ≠ j → x i ≠ x j) → F x ≤ coulomb nuclei x + nuclearRepulsion nuclei)
    {b : ℝ} (b0 : b ≤ 0) (bc : b ≤ c) (ψ) (hψ : (molecule 46 23 nuclei).IsState ψ) : b ≤ (molecule 46 23 nuclei).energy ψ := by
  have st : St (n := 44) ψ := ⟨hψ.1.of_le (by simp), hψ.2.1, hψ.2.2.1, hψ.2.2.2⟩
  obtain ⟨v, t, a1, a2, a3⟩ := h ψ st; obtain ⟨k, k1, k2⟩ := st.kin
  --> v t : ℝ;  a1 : Has ψ q v;  a2 : HI (fun x => F x * ψ x ^ 2) t;  a3 : v + c ≤ t;  k : ℝ
  --> k1 : Has ψ kin k;  k2 : HI (kinetic (fun x => 1) ψ) k
  by_cases hi : Integrable fun x => kinetic (fun _ => 1) ψ x + (coulomb nuclei x + nuclearRepulsion nuclei) * ψ x ^ 2
  --> hi : Integrable (fun x => kinetic (fun x => 1) ψ x + (coulomb nuclei x + nuclearRepulsion nuclei) * ψ x ^ 2) volume
  · have := HI.nonneg (k1.add a1) fun z => sum_nonneg fun i _ => hq _ (nice_cs (st.slice i z).1 (st.slice i z).2) (st.slice i z).2
    --> this : 0 ≤ k + v
    refine le_trans (by linarith) ((k2.add a2).le_ae ⟨hi, rfl⟩ ?_)
    --> ⊢ ∀ᵐ (x : Fin (44 + 2) → Space), kinetic (fun x => 1) ψ x + F x * ψ x ^ 2 ≤ kinetic (fun x => 1) ψ x + (coulomb nuclei x + nuclearRepulsion nuclei) * ψ x ^ 2
    filter_upwards [ae_inj 46] with x hx
    --> x : Fin (44 + 2) → Space;  hx : ∀ (i j : Fin 46), i ≠ j → x i ≠ x j
    gcongr; /-> ⊢ F x ≤ coulomb nuclei x + nuclearRepulsion nuclei -/ exact hF x hx
  --> hi : ¬Integrable (fun x => kinetic (fun x => 1) ψ x + (coulomb nuclei x + nuclearRepulsion nuclei) * ψ x ^ 2) volume
  · exact b0.trans (integral_undef hi).ge
end

/-! ## Gaussian integrals -/
open MeasureTheory Finset Real Filter Topology
noncomputable section
lemma HI.of_nonneg {α β : Type*} [MeasureSpace α] [MeasureSpace β] [SigmaFinite (volume : Measure α)] [SigmaFinite (volume : Measure β)]
    {F : α × β → ℝ} {G : β → ℝ} {v} (hm : Measurable F) (h0 : ∀ p, 0 ≤ F p) (h1 : ∀ y, HI (fun x => F (x, y)) (G y)) (h2 : HI G v) : HI F v := by
  have : Integrable F := (integrable_prod_iff' hm.aestronglyMeasurable).2 ⟨ae_of_all _ fun y => (h1 y).i, by
    --> ⊢ Integrable (fun y => ∫ (x : α), ‖F (x, y)‖) volume
    simpa only [Real.norm_of_nonneg (h0 _), (h1 _).e] using h2.i⟩
  exact ⟨this, (integral_prod_symm _ this).trans (by simpa only [(h1 _).e] using h2.e)⟩
lemma HI.swap {α β : Type*} [MeasureSpace α] [MeasureSpace β] [SigmaFinite (volume : Measure α)] [SigmaFinite (volume : Measure β)]
    {F : α × β → ℝ} {v} (h : HI F v) : HI (fun p : β × α => F (p.2, p.1)) v := h.comp Measure.measurePreserving_swap
lemma HI.pi {X : Type*} [MeasureSpace X] [SigmaFinite (volume : Measure X)] {n} {f : Fin n → X → ℝ} {v : Fin n → ℝ} (h : ∀ k, HI (f k) (v k)) :
    HI (fun x : Fin n → X => ∏ k, f k (x k)) (∏ k, v k) := …  -- left out, as it's much like another proof
lemma HI.sp {f : Fin 3 → ℝ → ℝ} {v : Fin 3 → ℝ} (h : ∀ k, HI (f k) (v k)) : HI (fun x : Space => ∏ k, f k (x k)) (∏ k, v k) :=
  (HI.pi h).comp (PiLp.volume_preserving_ofLp (Fin 3))
lemma HI.sp3 {f g h : ℝ → ℝ} {a b c} (hf : HI f a) (hg : HI g b) (hh : HI h c) : HI (fun x : Space => f (x 0) * g (x 1) * h (x 2)) (a * b * c) := …  -- left out, as it's much like another proof
lemma HI.sp2 {f : Fin 3 → ℝ × ℝ → ℝ} {v : Fin 3 → ℝ} (h : ∀ k, HI (f k) (v k)) : HI (fun p : Space × Space => ∏ k, f k (p.1 k, p.2 k)) (∏ k, v k) :=
  ((HI.pi h).comp ((volume_measurePreserving_arrowProdEquivProdArrow ℝ ℝ (Fin 3)).symm _)).comp
    ((PiLp.volume_preserving_ofLp (Fin 3)).prod (PiLp.volume_preserving_ofLp (Fin 3)))
lemma nsq (x : Space) : ‖x‖ ^ 2 = x 0 ^ 2 + x 1 ^ 2 + x 2 ^ 2 := by simp [EuclideanSpace.norm_sq_eq, Fin.sum_univ_three]
lemma dsq (x y : Space) : ‖x - y‖ ^ 2 = (x 0 - y 0) ^ 2 + (x 1 - y 1) ^ 2 + (x 2 - y 2) ^ 2 := nsq _

def g1 (a b t : ℝ) : ℝ := exp (-a * t ^ 2 + 2 * b * t)
def i1 (a b : ℝ) : ℝ := √(π / a) * exp (b ^ 2 / a)
lemma g1_quartic {a : ℝ} (ha : 0 < a) (b c0 c1 c2 c3 c4 : ℝ) :
    HI (fun t => (c0 + c1 * (t - b/a) + c2 * (t - b/a) ^ 2 + c3 * (t - b/a) ^ 3 + c4 * (t - b/a) ^ 4) * g1 a b t) (i1 a b * (c0 + c2 / (2*a) + 3 * c4 / (4 * a ^ 2))) := by
  obtain ⟨M, h⟩ : ∃ M : ℕ → ℝ, ∀ n, HI (fun t : ℝ => t ^ n * exp (-a * t ^ 2)) (M n) := ⟨_, fun n => ⟨by
    --> n : ℕ  ⊢ Integrable (fun t => t ^ n * rexp (-a * t ^ 2)) volume
    simpa using integrable_rpow_mul_exp_neg_mul_sq ha (s := n) (by linarith [Nat.cast_nonneg (α := ℝ) n]), rfl⟩⟩
  have r : ∀ n : ℕ, M (n+1) = n * M (n-1) / (2*a) := fun n => by
    --> n : ℕ  ⊢ M (n + 1) = ↑n * M (n - 1) / (2 * a)
    have k := ((h (n-1)).cmul n).sub ((h (n+1)).cmul (2*a))
    --> k : HI (fun x => ↑n * (x ^ (n - 1) * rexp (-a * x ^ 2)) - 2 * a * (x ^ (n + 1) * rexp (-a * x ^ 2))) (↑n * M (n - 1) - 2 * a * M (n + 1))
    have := integral_eq_zero_of_hasDerivAt_of_integrable (fun t => ((hasDerivAt_pow n t).fun_mul ((hasDerivAt_pow 2 t).const_mul (-a)).exp).congr_deriv (by push_cast; ring)) k.i (h n).i
    --> this : ∫ (x : ℝ), ↑n * (x ^ (n - 1) * rexp (-a * x ^ 2)) - 2 * a * (x ^ (n + 1) * rexp (-a * x ^ 2)) = 0
    rw [k.e] at this; field_simp; /-> this : ↑n * M (n - 1) - 2 * a * M (n + 1) = 0  ⊢ M (n + 1) * 2 * a = ↑n * M (n - 1) -/ linarith
  have m0 : M 0 = √(π/a) := by rw [← (h 0).e, ← integral_gaussian]; /-> ⊢ ∫ (x : ℝ), x ^ 0 * rexp (-a * x ^ 2) = ∫ (x : ℝ), rexp (-a * x ^ 2) -/ simp
  refine ((((((((h 0).cmul c0).add ((h 1).cmul c1)).add ((h 2).cmul c2)).add ((h 3).cmul c3)).add ((h 4).cmul c4)).comp (measurePreserving_sub_right volume (b/a))).cmul (exp (b^2/a))).congr (fun t => ?_) ?_
  --> t : ℝ
  --> ⊢ rexp (b ^ 2 / a) * (c0 * ((t - b / a) ^ 0 * rexp (-a * (t - b / a) ^ 2)) + c1 * ((t - b / a) ^ 1 * rexp (-a * (t - b / a) ^ 2)) + c2 * ((t - b / a) ^ 2 * rexp (-a * (t - b / a) ^ 2)) + c3 * ((t - b / a) ^ 3 * rexp (-a * (t - b / a) ^ 2)) + c4 * ((t - b / a) ^ 4 * rexp (-a * (t - b / a) ^ 2))) = …
  · rw [show g1 a b t = exp (b^2/a) * exp (-a * (t - b/a)^2) by rw [← exp_add, g1]; congr 1; field_simp; ring]; /-> ⊢ … = … * (rexp (b ^ 2 / a) * rexp (-a * (t - b / a) ^ 2)) -/ ring
  --> ⊢ rexp (b ^ 2 / a) * (c0 * M 0 + c1 * M 1 + c2 * M 2 + c3 * M 3 + c4 * M 4) = i1 a b * …
  · norm_num [r, m0, i1]; field_simp; /-> ⊢ (a * 2 * (a * c0 * 2 + c2) + c4 * 3) * 4 = 2 * (a * (a * c0 * 2 + c2) * 4 + 2 * c4 * 3) -/ ring
lemma g1_hi {a : ℝ} (ha : 0 < a) (b) : HI (g1 a b) (i1 a b) := by simpa using g1_quartic ha b 1 0 0 0 0
lemma g1_pos (a b t) : 0 < g1 a b t := exp_pos _

@[ext] structure Gs where
  (a x y z : ℝ)
instance : Add Gs := ⟨fun g h => ⟨g.a + h.a, g.x + h.x, g.y + h.y, g.z + h.z⟩⟩
lemma Gs.add_def (g h : Gs) : g + h = ⟨g.a + h.a, g.x + h.x, g.y + h.y, g.z + h.z⟩ := rfl
def Gs.sc (g : Gs) (t : ℝ) : Gs := ⟨t * g.a, t * g.x, t * g.y, t * g.z⟩
def Gs.b (g : Gs) : Fin 3 → ℝ := ![g.x, g.y, g.z]
def Gs.c (g : Gs) : Space := !₂[g.x / g.a, g.y / g.a, g.z / g.a]
def Gs.e (g : Gs) : ℝ := (g.x * g.x + g.y * g.y + g.z * g.z) / g.a
def Gs.I (g : Gs) : ℝ := π / g.a * √(π / g.a) * exp g.e
def ga (g : Gs) (v : Space) : ℝ := exp (-g.a * (v 0 ^ 2 + v 1 ^ 2 + v 2 ^ 2) + 2 * (g.x * v 0 + g.y * v 1 + g.z * v 2))
lemma ga_pos (g v) : 0 < ga g v := exp_pos _
lemma ga_add (g h v) : ga (g + h) v = ga g v * ga h v := by simp only [ga, ← exp_add, Gs.add_def]; congr 1; /-> ⊢ -(g.a + h.a) * (v.ofLp 0 ^ 2 + v.ofLp 1 ^ 2 + v.ofLp 2 ^ 2) + 2 * ((g.x + h.x) * v.ofLp 0 + (g.y + h.y) * v.ofLp 1 + (g.z + h.z) * v.ofLp 2) = -g.a * (v.ofLp 0 ^ 2 + v.ofLp 1 ^ 2 + v.ofLp 2 ^ 2) + 2 * (g.x * v.ofLp 0 + g.y * v.ofLp 1 + g.z * v.ofLp 2) + (-h.a * (v.ofLp 0 ^ 2 + v.ofLp 1 ^ 2 + v.ofLp 2 ^ 2) + 2 * (h.x * v.ofLp 0 + h.y * v.ofLp 1 + h.z * v.ofLp 2)) -/ ring
lemma ga_split (g : Gs) {s t : ℝ} (h : s + t = 1) (v) : ga g v = ga (g.sc s) v * ga (g.sc t) v := by
  rw [← ga_add]; /-> ⊢ ga g v = ga (g.sc s + g.sc t) v -/ simp only [Gs.add_def, Gs.sc, ← add_mul, h, one_mul]
lemma ga_g1 (g v) : ga g v = g1 g.a g.x (v 0) * g1 g.a g.y (v 1) * g1 g.a g.z (v 2) := by simp only [ga, g1, ← exp_add]; congr 1; /-> ⊢ -g.a * (v.ofLp 0 ^ 2 + v.ofLp 1 ^ 2 + v.ofLp 2 ^ 2) + 2 * (g.x * v.ofLp 0 + g.y * v.ofLp 1 + g.z * v.ofLp 2) = -g.a * v.ofLp 0 ^ 2 + 2 * g.x * v.ofLp 0 + (-g.a * v.ofLp 1 ^ 2 + 2 * g.y * v.ofLp 1) + (-g.a * v.ofLp 2 ^ 2 + 2 * g.z * v.ofLp 2) -/ ring
@[fun_prop] lemma ga_cd (g) {n} : ContDiff ℝ n (ga g) := by unfold ga; /-> ⊢ ContDiff ℝ n fun v => rexp (-g.a * (v.ofLp 0 ^ 2 + v.ofLp 1 ^ 2 + v.ofLp 2 ^ 2) + 2 * (g.x * v.ofLp 0 + g.y * v.ofLp 1 + g.z * v.ofLp 2)) -/ fun_prop
@[fun_prop] lemma ga_cont (g) : Continuous (ga g) := (ga_cd g (n := 0)).continuous
section
variable {g : Gs} (hg : 0 < g.a)
include hg
lemma ga_cen (v) : ga g v = exp g.e * exp (-g.a * ‖v - g.c‖ ^ 2) := by
  rw [← exp_add, ga, dsq]; congr 1; simp [Gs.c, Gs.e]; field_simp; /-> ⊢ g.a * (-(g.a * (v.ofLp 0 ^ 2 + v.ofLp 1 ^ 2 + v.ofLp 2 ^ 2)) + 2 * (v.ofLp 0 * g.x + v.ofLp 1 * g.y + v.ofLp 2 * g.z)) = g.x ^ 2 + g.y ^ 2 + g.z ^ 2 + -((g.a * v.ofLp 0 - g.x) ^ 2 + (g.a * v.ofLp 1 - g.y) ^ 2 + (g.a * v.ofLp 2 - g.z) ^ 2) -/ ring
lemma ga_le (v) : ga g v ≤ exp g.e := by
  rw [ga_cen hg]; /-> ⊢ rexp g.e * rexp (-g.a * ‖v - g.c‖ ^ 2) ≤ rexp g.e -/ exact mul_le_of_le_one_right (exp_pos _).le (exp_le_one_iff.2 (by nlinarith [sq_nonneg ‖v - g.c‖]))
lemma gI_i1 : g.I = i1 g.a g.x * i1 g.a g.y * i1 g.a g.z := by
  have : exp g.e = exp (g.x^2/g.a) * exp (g.y^2/g.a) * exp (g.z^2/g.a) := by simp only [← exp_add, Gs.e]; congr 1; /-> ⊢ (g.x * g.x + g.y * g.y + g.z * g.z) / g.a = g.x ^ 2 / g.a + g.y ^ 2 / g.a + g.z ^ 2 / g.a -/ ring
  rw [Gs.I, this]; nth_rw 1 [← mul_self_sqrt (show 0 ≤ π / g.a by positivity)]; simp only [i1]; /-> ⊢ √(π / g.a) * √(π / g.a) * √(π / g.a) * (rexp (g.x ^ 2 / g.a) * rexp (g.y ^ 2 / g.a) * rexp (g.z ^ 2 / g.a)) = √(π / g.a) * rexp (g.x ^ 2 / g.a) * (√(π / g.a) * rexp (g.y ^ 2 / g.a)) * (√(π / g.a) * rexp (g.z ^ 2 / g.a)) -/ ring
lemma ga_hi : HI (ga g) g.I := (HI.sp3 (g1_hi hg _) (g1_hi hg _) (g1_hi hg _)).congr (fun v => (ga_g1 g v).symm) (gI_i1 hg).symm
lemma ga_bi : BI (ga g) := ⟨⟨(ga_cont g).measurable, _, fun v => (abs_of_pos (ga_pos g v)).trans_le (ga_le hg v)⟩, (ga_hi hg).i⟩
end
lemma ga_ip {g h : Gs} (a : 0 < g.a) (b : 0 < h.a) : ip (ga g) (ga h) = (g + h).I := ((ga_hi (g := g + h) (add_pos a b)).congr (ga_add g h) rfl).e
def tau (g : Gs) (v : Space) : ℝ := 3 * g.a - 2 * ((g.a * v 0 - g.x) ^ 2 + (g.a * v 1 - g.y) ^ 2 + (g.a * v 2 - g.z) ^ 2)
def Gs.tm (G g : Gs) : ℝ := 3 * g.a - 2 * (g.x * g.x + g.y * g.y + g.z * g.z) + 4 * g.a * (g.x * G.x + g.y * G.y + g.z * G.z) / G.a - 2 * g.a * g.a * (G.e + 3/2) / G.a
def Gs.tc (G g h : Gs) : ℝ := 8 * g.a * h.a / G.a * ((g.a * G.x / G.a - g.x) * (h.a * G.x / G.a - h.x) + (g.a * G.y / G.a - g.y) * (h.a * G.y / G.a - h.y)
  + (g.a * G.z / G.a - g.z) * (h.a * G.z / G.a - h.z)) + 6 * (g.a * h.a / G.a) ^ 2
lemma t1_hi {A : ℝ} (hA : 0 < A) (B a b : ℝ) : HI (fun t => (a - 2 * (a * t - b) ^ 2) * g1 A B t) (i1 A B * (a - 2 * (a * B / A - b) ^ 2 - a ^ 2 / A)) :=
  (g1_quartic hA B (a - 2 * (a * B / A - b) ^ 2) (-4 * a * (a * B / A - b)) (-2 * a ^ 2) 0 0).congr (fun t => by ring) (by ring)
lemma t2_hi {A : ℝ} (hA : 0 < A) (B a b c d : ℝ) : HI (fun t => (a - 2 * (a * t - b) ^ 2) * (c - 2 * (c * t - d) ^ 2) * g1 A B t)
    (i1 A B * ((a - 2 * (a * B / A - b) ^ 2 - a ^ 2 / A) * (c - 2 * (c * B / A - d) ^ 2 - c ^ 2 / A) + 8 * a * c / A * ((a * B / A - b) * (c * B / A - d)) + 2 * (a * c / A) ^ 2)) := by
  have k := fun p0 p1 p2 q0 q1 q2 : ℝ => g1_quartic hA B (p0*q0) (p0*q1+p1*q0) (p0*q2+p1*q1+p2*q0) (p1*q2+p2*q1) (p2*q2)
  --> k : ∀ (p0 p1 p2 q0 q1 q2 : ℝ), HI (fun t => (p0 * q0 + (p0 * q1 + p1 * q0) * (t - B / A) + (p0 * q2 + p1 * q1 + p2 * q0) * (t - B / A) ^ 2 + (p1 * q2 + p2 * q1) * (t - B / A) ^ 3 + p2 * q2 * (t - B / A) ^ 4) * g1 A B t) (i1 A B * (p0 * q0 + (p0 * q2 + p1 * q1 + p2 * q0) / (2 * A) + 3 * (p2 * q2) / (4 * A ^ 2)))
  exact (k (a - 2 * (a * B / A - b) ^ 2) (-4 * a * (a * B / A - b)) (-2 * a ^ 2) (c - 2 * (c * B / A - d) ^ 2) (-4 * c * (c * B / A - d)) (-2 * c ^ 2)).congr (fun t => by ring) (by ring)
lemma tau_hi {G : Gs} (h : 0 < G.a) (g : Gs) : HI (fun v => tau g v * ga G v) (G.I * G.tm g) :=
  (((HI.sp3 (t1_hi h G.x g.a g.x) (g1_hi h G.y) (g1_hi h G.z)).add (HI.sp3 (g1_hi h G.x) (t1_hi h G.y g.a g.y) (g1_hi h G.z))).add
    (HI.sp3 (g1_hi h G.x) (g1_hi h G.y) (t1_hi h G.z g.a g.z))).congr (fun v => by rw [ga_g1, tau]; ring) (by rw [gI_i1 h, Gs.tm, Gs.e]; ring)
lemma tau2_hi {G : Gs} (h : 0 < G.a) (g k : Gs) : HI (fun v => tau g v * tau k v * ga G v) (G.I * (G.tm g * G.tm k + G.tc g k)) := by
  have c := fun g k : Gs => ((HI.sp3 (t1_hi h G.x g.a g.x) (t1_hi h G.y k.a k.y) (g1_hi h G.z)).add (HI.sp3 (g1_hi h G.x) (t1_hi h G.y g.a g.y) (t1_hi h G.z k.a k.z))).add
    (HI.sp3 (t1_hi h G.x k.a k.x) (g1_hi h G.y) (t1_hi h G.z g.a g.z))
  exact ((((HI.sp3 (t2_hi h G.x g.a g.x k.a k.x) (g1_hi h G.y) (g1_hi h G.z)).add (HI.sp3 (g1_hi h G.x) (t2_hi h G.y g.a g.y k.a k.y) (g1_hi h G.z))).add
    (HI.sp3 (g1_hi h G.x) (g1_hi h G.y) (t2_hi h G.z g.a g.z k.a k.z))).add ((c g k).add (c k g))).congr (fun v => by simp only [ga_g1, tau]; ring) (by simp only [gI_i1 h, Gs.tm, Gs.tc, Gs.e]; ring)

def GP (f : Space → ℝ) : Prop := ∀ g : Gs, 0 < g.a → BI fun v => f v * ga g v
lemma GP.const (c : ℝ) : GP fun _ => c := fun g h => (ga_bi h).cmul c
lemma GP.add {f k} (a : GP f) (b : GP k) : GP fun v => f v + k v := fun g h => ((a g h).add (b g h)).congr fun v => by ring
lemma GP.mul {f k} (a : GP f) (b : GP k) : GP fun v => f v * k v := fun g h =>
  ((a (g.sc (1/2)) (mul_pos (by simp) h)).mul (b (g.sc (1/2)) (mul_pos (by simp) h))).congr fun v => by rw [ga_split g (add_halves 1)]; /-> ⊢ f v * ga (g.sc (1 / 2)) v * (k v * ga (g.sc (1 / 2)) v) = (fun v => f v * k v) v * (ga (g.sc (1 / 2)) v * ga (g.sc (1 / 2)) v) -/ ring
lemma GP.coord (k : Fin 3) : GP fun v => v k := fun g h => by
  --> ⊢ BI fun v => (fun v => v.ofLp k) v * ga g v
  have : BM fun v : Space => v k * ga ⟨g.a/2, 0, 0, 0⟩ v := ⟨by fun_prop, 1 + 2 / g.a, fun v => by
    --> v : Space  ⊢ |v.ofLp k * ga { a := g.a / 2, x := 0, y := 0, z := 0 } v| ≤ 1 + 2 / g.a
    have e : ga ⟨g.a/2, 0, 0, 0⟩ v = (exp (g.a/2 * ‖v‖^2))⁻¹ := by rw [← exp_neg, nsq, ga]; /-> ⊢ rexp (-….a * (v.ofLp 0 ^ 2 + v.ofLp 1 ^ 2 + v.ofLp 2 ^ 2) + 2 * ({ a := g.a / 2, x := 0, y := 0, z := 0 }.x * v.ofLp 0 + { a := g.a / 2, x := 0, y := 0, z := 0 }.y * v.ofLp 1 + { a := g.a / 2, x := 0, y := 0, z := 0 }.z * v.ofLp 2)) = rexp (-(g.a / 2 * (v.ofLp 0 ^ 2 + v.ofLp 1 ^ 2 + v.ofLp 2 ^ 2))) -/ simp
    have n : |v k| ≤ ‖v‖ := PiLp.norm_apply_le v k
    rw [abs_mul, abs_of_pos (ga_pos _ _), e, mul_inv_le_iff₀ (exp_pos _)]
    --> ⊢ |v.ofLp k| ≤ (1 + 2 / g.a) * rexp (g.a / 2 * ‖v‖ ^ 2)
    refine le_trans ?_ (mul_le_mul_of_nonneg_left (add_one_le_exp _) (by positivity))
    --> ⊢ |v.ofLp k| ≤ (1 + 2 / g.a) * (g.a / 2 * ‖v‖ ^ 2 + 1)
    have : (1 + 2 / g.a) * (g.a / 2 * ‖v‖ ^ 2 + 1) = 1 + ‖v‖^2 + (2 / g.a + g.a / 2 * ‖v‖^2) := by field_simp; /-> ⊢ (g.a + 2) * (g.a * ‖v‖ ^ 2 + 2) = 2 * g.a * (1 + ‖v‖ ^ 2) + (2 ^ 2 + g.a ^ 2 * ‖v‖ ^ 2) -/ ring
    have : 0 ≤ 2 / g.a + g.a / 2 * ‖v‖^2 := by positivity
    nlinarith [sq_nonneg (‖v‖ - 1)]⟩
  exact (this.mulI (ga_bi (g := ⟨g.a/2, g.x, g.y, g.z⟩) (half_pos h))).congr fun v => by rw [mul_assoc, ← ga_add]; /-> v : Space  ⊢ v.ofLp k * ga ({ a := g.a / 2, x := 0, y := 0, z := 0 } + { a := g.a / 2, x := g.x, y := g.y, z := g.z }) v = (fun v => v.ofLp k) v * ga g v -/ simp [Gs.add_def]
def dga (g : Gs) (k : Fin 3) (v : Space) : ℝ := 2 * g.b k + -2 * g.a * v k
lemma dga_gp (g k) : GP (dga g k) := (GP.const _).add ((GP.const _).mul (GP.coord k))
lemma tau_eq (g v) : tau g v = 3 * g.a + -1/2 * (dga g 0 v * dga g 0 v + dga g 1 v * dga g 1 v + dga g 2 v * dga g 2 v) := by simp [tau, dga, Gs.b]; /-> ⊢ 3 * g.a - 2 * ((g.a * v.ofLp 0 - g.x) ^ 2 + (g.a * v.ofLp 1 - g.y) ^ 2 + (g.a * v.ofLp 2 - g.z) ^ 2) = 3 * g.a + -1 / 2 * ((2 * g.x + -(2 * g.a * v.ofLp 0)) * (2 * g.x + -(2 * g.a * v.ofLp 0)) + (2 * g.y + -(2 * g.a * v.ofLp 1)) * (2 * g.y + -(2 * g.a * v.ofLp 1)) + (2 * g.z + -(2 * g.a * v.ofLp 2)) * (2 * g.z + -(2 * g.a * v.ofLp 2))) -/ ring
lemma tau_gp (g) : GP (tau g) := by
  rw [funext (tau_eq g)]; /-> ⊢ GP fun x => 3 * g.a + -1 / 2 * (dga g 0 x * dga g 0 x + dga g 1 x * dga g 1 x + dga g 2 x * dga g 2 x) -/ exact (GP.const _).add ((GP.const _).mul ((((dga_gp g 0).mul (dga_gp g 0)).add ((dga_gp g 1).mul (dga_gp g 1))).add ((dga_gp g 2).mul (dga_gp g 2))))
lemma coord_fd (k : Fin 3) (v : Space) : HasFDerivAt (fun v : Space => v k) (EuclideanSpace.proj (𝕜 := ℝ) k) v := (EuclideanSpace.proj (𝕜 := ℝ) k).hasFDerivAt
lemma pd_ga (g k v) : pd k (ga g) v = dga g k v * ga g v := by
  have c := fun k => coord_fd k v
  --> c : ∀ (k : Fin 3), HasFDerivAt (fun v => v.ofLp k) (EuclideanSpace.proj k) v
  have := ((((((c 0).pow 2).fun_add ((c 1).pow 2)).fun_add ((c 2).pow 2)).const_mul (-g.a)).fun_add (((((c 0).const_mul g.x).fun_add ((c 1).const_mul g.y)).fun_add ((c 2).const_mul g.z)).const_mul 2)).exp
  unfold pd ga; rw [this.fderiv]; fin_cases k <;> simp [dga, Gs.b] <;> ring
lemma pd_mul {f g : Space → ℝ} (a : Differentiable ℝ f) (b : Differentiable ℝ g) (k v) : pd k (fun v => f v * g v) v = pd k f v * g v + f v * pd k g v := by
  simp [pd, fderiv_fun_mul (a v) (b v)]; ring
lemma ga_nice {g : Gs} (h : 0 < g.a) : Nice (ga g) := ⟨ga_cd g, ga_bi h, fun k => (dga_gp g k g h).congr fun v => (pd_ga g k v).symm⟩
lemma Nice.df {f} (h : Nice f) : Differentiable ℝ f := h.c.differentiable one_ne_zero
lemma pd_sub {f g} (a : Nice f) (b : Nice g) (k v) : pd k (fun v => f v - g v) v = pd k f v - pd k g v := by simp [pd, fderiv_fun_sub (a.df v) (b.df v)]
lemma pd_lin {f : ℕ → Space → ℝ} (h : ∀ i, Nice (f i)) (n c k v) : pd k (lin n c f) v = lin n c (fun i => pd k (f i)) v := by
  unfold pd lin; rw [(HasFDerivAt.fun_sum fun i _ => ((h i).df v).hasFDerivAt.const_mul (c i)).fderiv]; /-> ⊢ (∑ i ∈ range n, c i • fderiv ℝ (f i) v) (EuclideanSpace.single k 1) = ∑ i ∈ range n, c i * (fun i x => (fderiv ℝ (f i) x) (EuclideanSpace.single k 1)) i v -/ simp
lemma Nice.sub {f g} (a : Nice f) (b : Nice g) : Nice fun v => f v - g v := ⟨a.c.sub b.c, a.b.sub b.b, fun k => ((a.d k).sub (b.d k)).congr fun v => (pd_sub a b k v).symm⟩
lemma Nice.mul {f g} (a : Nice f) (b : Nice g) : Nice fun v => f v * g v := ⟨a.c.mul b.c, a.b.mul b.b, fun k => (((a.d k).mul b.b).add (a.b.mul (b.d k))).congr fun v => (pd_mul a.df b.df k v).symm⟩
lemma Nice.lin {f : ℕ → Space → ℝ} (h : ∀ i, Nice (f i)) (n c) : Nice (lin n c f) :=
  ⟨ContDiff.sum fun i _ => contDiff_const.mul (h i).c, BI.lin (fun i => (h i).b) n c, fun k => (BI.lin (fun i => (h i).d k) n c).congr fun v => (pd_lin h n c k v).symm⟩
lemma ibp {f f' z : Space → ℝ} (hz : Nice z) (k) (hf : Differentiable ℝ f) (e : ∀ v, pd k f v = f' v) (a : BM f) (b : BM f') : ip f (pd k z) = - ip f' z := by
  obtain rfl := funext e
  --> e : ∀ (v : Space), pd k f v = pd k f v;  b : BM (pd k f)  ⊢ ip f (pd k z) = -ip (pd k f) z
  exact integral_mul_fderiv_eq_neg_fderiv_mul_of_integrable (b.mulI hz.b).i (a.mulI (hz.d k)).i (a.mulI hz.b).i (fun x _ => hf x) (fun x _ => hz.df x)
def Tg (g : Gs) (v : Space) : ℝ := tau g v * ga g v
lemma Tg_bi {g : Gs} (h : 0 < g.a) : BI (Tg g) := tau_gp g g h
lemma Tg_ibp {g : Gs} (h : 0 < g.a) {z} (hz : Nice z) : HI (fun v => 1/2 * ∑ k, pd k (ga g) v * pd k z v) (ip (Tg g) z) := by
  have b := fun k => ((GP.const (-2 * g.a)).add ((dga_gp g k).mul (dga_gp g k))) g h
  --> b : ∀ (k : Fin 3), BI fun v => (fun v => -2 * g.a + dga g k v * dga g k v) v * ga g v
  have e := fun k => ibp (f := fun v => dga g k v * ga g v) hz k (Differentiable.mul (by unfold dga; fun_prop) (ga_nice h).df) (fun v => by
    --> k : Fin 3;  v : Space
    --> ⊢ pd k (fun v => dga g k v * ga g v) v = (fun v => -2 * g.a + dga g k v * dga g k v) v * ga g v
    have : pd k (dga g k) v = -2 * g.a := by unfold pd dga; rw [(((coord_fd k v).const_mul _).const_add _).fderiv]; /-> ⊢ ((-2 * g.a) • EuclideanSpace.proj k) (EuclideanSpace.single k 1) = -2 * g.a -/ simp
    rw [pd_mul (by unfold dga; fun_prop) (ga_nice h).df, pd_ga, this]; ring) (dga_gp g k g h).bm (b k).bm
  --> e : ∀ (k : Fin 3), ip (fun v => dga g k v * ga g v) (pd k z) = -ip (fun v => (fun v => -2 * g.a + dga g k v * dga g k v) v * ga g v) z
  refine ((HI.sum univ fun k => (dga_gp g k g h).ip (hz.d k)).cmul (1/2)).congr (fun v => by simp only [pd_ga]) ?_
  --> ⊢ 1 / 2 * ∑ i, ip (fun v => dga g i v * ga g v) (pd i z) = ip (Tg g) z
  rw [((Tg_bi h).ip hz.b).eq ((HI.sum univ fun k => (b k).ip hz.b).cmul (-1/2)) fun v => by simp only [Tg, tau_eq, Fin.sum_univ_three]; /-> v : Space  ⊢ (3 * g.a + -1 / 2 * (dga g 0 v * dga g 0 v + dga g 1 v * dga g 1 v + dga g 2 v * dga g 2 v)) * ga g v * z v = -1 / 2 * ((-2 * g.a + dga g 0 v * dga g 0 v) * ga g v * z v + (-2 * g.a + dga g 1 v * dga g 1 v) * ga g v * z v + (-2 * g.a + dga g 2 v * dga g 2 v) * ga g v * z v) -/ ring]
  --> ⊢ … = -1 / 2 * ∑ i, ip (fun v => (fun v => -2 * g.a + dga g i v * dga g i v) v * ga g v) z
  simp only [e, sum_neg_distrib]; /-> ⊢ 1 / 2 * -∑ x, ip (fun v => (-2 * g.a + dga g x v * dga g x v) * ga g v) z = -1 / 2 * ∑ x, ip (fun v => (-2 * g.a + dga g x v * dga g x v) * ga g v) z -/ ring
lemma Tg_lin {g : ℕ → Gs} (h : ∀ i, 0 < (g i).a) (n c) {z} (hz : Nice z) :
    HI (fun v => 1/2 * ∑ k, pd k (lin n c fun i => ga (g i)) v * pd k z v) (ip (lin n c fun i => Tg (g i)) z) := by
  refine (HI.sum (range n) fun i => (Tg_ibp (h i) hz).cmul (c i)).congr (fun v => ?_) (ip_lin (fun i => Tg_bi (h i)) hz.b n c).symm
  --> v : Space  ⊢ ∑ i ∈ range n, c i * (1 / 2 * ∑ k, pd k (ga (g i)) v * pd k z v) = …
  simp only [pd_lin fun i => ga_nice (h i), lin, mul_sum, sum_mul]; rw [sum_comm]; /-> ⊢ ∑ y, ∑ x ∈ range n, c x * (1 / 2 * (pd y (ga (g x)) v * pd y z v)) = ∑ x, ∑ i ∈ range n, 1 / 2 * (c i * pd x (ga (g i)) v * pd x z v) -/ sring
lemma Tg_hi {g h : Gs} (a : 0 < g.a) (b : 0 < h.a) : HI (fun v => Tg g v * ga h v) ((g + h).I * (g + h).tm g) :=
  (tau_hi (G := g + h) (add_pos a b) g).congr (fun v => by rw [ga_add, Tg]; ring) rfl

lemma gg1 {a c s : ℝ} (ha : 0 < a + s) (hD : 0 < a * c + s * (a + c)) (b d : ℝ) :
    HI (fun p : ℝ × ℝ => g1 a b p.1 * g1 c d p.2 * exp (-s * (p.1 - p.2) ^ 2))
      (π / √(a * c + s * (a + c)) * exp ((b * b * (c + s) + 2 * s * b * d + d * d * (a + s)) / (a * c + s * (a + c)))) := by
  refine HI.of_nonneg (G := fun y => √(π / (a + s)) * exp (b ^ 2 / (a + s)) * g1 ((a * c + s * (a + c)) / (a + s)) (d + s * b / (a + s)) y)
    (by unfold g1; fun_prop) (fun p => by unfold g1; positivity) (fun y => ?_) ?_
  --> y : ℝ
  --> ⊢ HI (fun x => g1 a b (x, y).1 * g1 c d (x, y).2 * rexp (-s * ((x, y).1 - (x, y).2) ^ 2)) (√(π / (a + s)) * rexp (b ^ 2 / (a + s)) * g1 ((a * c + s * (a + c)) / (a + s)) (d + s * b / (a + s)) y)
  · refine ((g1_hi ha (b + s * y)).cmul (g1 (c + s) d y)).congr (fun x => ?_) ?_
    --> x : ℝ  ⊢ g1 (c + s) d y * g1 (a + s) (b + s * y) x = …
    · simp only [g1, ← exp_add]; congr 1; /-> ⊢ -(c + s) * y ^ 2 + 2 * d * y + (-(a + s) * x ^ 2 + 2 * (b + s * y) * x) = -a * x ^ 2 + 2 * b * x + (-c * y ^ 2 + 2 * d * y) + -s * (x - y) ^ 2 -/ ring
    --> ⊢ g1 (c + s) d y * i1 (a + s) (b + s * y) = … * …
    · rw [mul_comm]; simp only [g1, i1, mul_assoc, ← exp_add]; congr 2; field_simp; /-> ⊢ (b + s * y) ^ 2 + y * (a + s) * (-(y * (c + s)) + 2 * d) = b ^ 2 + y * (-(y * (a * c + s * (a + c))) + 2 * ((a + s) * d + b * s)) -/ ring
  --> ⊢ HI (fun y => √(π / (a + s)) * rexp (b ^ 2 / (a + s)) * g1 ((a * c + s * (a + c)) / (a + s)) (d + s * b / (a + s)) y) …
  refine ((g1_hi (div_pos hD ha) _).cmul _).congr (fun _ => rfl) ?_
  --> ⊢ … * i1 ((a * c + s * (a + c)) / (a + s)) (d + s * b / (a + s)) = π / √(a * c + s * (a + c)) * …
  rw [i1, mul_mul_mul_comm, ← exp_add]; congr 1
  --> ⊢ √(π / (a + s)) * √(π / ((a * c + s * (a + c)) / (a + s))) = π / √(a * c + s * (a + c))
  · rw [← sqrt_mul (by positivity), show π / (a + s) * (π / ((a * c + s * (a + c)) / (a + s))) = π ^ 2 / (a * c + s * (a + c)) by field_simp, sqrt_div (by positivity), sqrt_sq pi_pos.le]
  --> ⊢ rexp (b ^ 2 / (a + s) + (d + s * b / (a + s)) ^ 2 / ((a * c + s * (a + c)) / (a + s))) = …
  · congr 1; generalize e : a * c + s * (a + c) = D at hD; field_simp; rw [← e]; /-> D : ℝ;  e : a * c + s * (a + c) = D;  hD : 0 < D  ⊢ b ^ 2 * (a * c + s * (a + c)) + ((a + s) * d + b * s) ^ 2 = (a + s) * (b * (b * (c + s) + s * d * 2) + (a + s) * d ^ 2) -/ ring
def Gs.ee (g h : Gs) (s : ℝ) : ℝ := (π / √(g.a * h.a + s * (g.a + h.a))) ^ 3 *
  exp (((g.x * g.x + g.y * g.y + g.z * g.z) * (h.a + s) + 2 * s * (g.x * h.x + g.y * h.y + g.z * h.z) + (h.x * h.x + h.y * h.y + h.z * h.z) * (g.a + s)) / (g.a * h.a + s * (g.a + h.a)))
lemma ee_hi {g h : Gs} {s} (ha : 0 < g.a + s) (hD : 0 < g.a * h.a + s * (g.a + h.a)) :
    HI (fun p : Space × Space => ga g p.1 * ga h p.2 * exp (-s * ‖p.1 - p.2‖ ^ 2)) (g.ee h s) := by
  refine (HI.sp2 fun k => gg1 ha hD (g.b k) (h.b k)).congr (fun p => ?_) ?_
  --> p : Space × Space
  --> ⊢ ∏ k, g1 g.a (g.b k) (p.1.ofLp k, p.2.ofLp k).1 * g1 h.a (h.b k) (p.1.ofLp k, p.2.ofLp k).2 * rexp (-s * ((p.1.ofLp k, p.2.ofLp k).1 - (p.1.ofLp k, p.2.ofLp k).2) ^ 2) = …
  · simp only [Fin.prod_univ_three, g1, ga, ← exp_add, dsq]; congr 1; simp [Gs.b]; ring
  --> ⊢ ∏ k, π / √(g.a * h.a + s * (g.a + h.a)) * rexp ((g.b k * g.b k * (h.a + s) + 2 * s * g.b k * h.b k + h.b k * h.b k * (g.a + s)) / (g.a * h.a + s * (g.a + h.a))) = g.ee h s
  · rw [prod_mul_distrib, prod_const, ← exp_sum, Gs.ee]; congr 2; simp [Fin.sum_univ_three, Gs.b]; ring
def Gs.at (a : ℝ) (R : Space) : Gs := ⟨a, a * R 0, a * R 1, a * R 2⟩
lemma ga_at (a R v) : exp (-a * ‖R‖ ^ 2) * ga (Gs.at a R) v = exp (-a * ‖v - R‖ ^ 2) := by
  rw [ga, ← exp_add, dsq, nsq]; congr 1; simp only [Gs.at]; /-> ⊢ -a * (R.ofLp 0 ^ 2 + R.ofLp 1 ^ 2 + R.ofLp 2 ^ 2) + (-a * (v.ofLp 0 ^ 2 + v.ofLp 1 ^ 2 + v.ofLp 2 ^ 2) + 2 * (a * R.ofLp 0 * v.ofLp 0 + a * R.ofLp 1 * v.ofLp 1 + a * R.ofLp 2 * v.ofLp 2)) = -a * ((v.ofLp 0 - R.ofLp 0) ^ 2 + (v.ofLp 1 - R.ofLp 1) ^ 2 + (v.ofLp 2 - R.ofLp 2) ^ 2) -/ ring
def Erf (x : ℝ) : ℝ := … (left out)
def F0 (x : ℝ) : ℝ := ∫ t in (0:ℝ)..1, exp (-x * t ^ 2)
def wl (D : ℝ) : ℝ := 2 / √π * F0 D
lemma Erf_deriv (x) : HasDerivAt Erf (2 / √π * exp (-x ^ 2)) x :=
  ((by fun_prop : Continuous fun t : ℝ => exp (-t ^ 2)).integral_hasStrictDerivAt 0 x).hasDerivAt.const_mul _
lemma F0_erf {x} (h : 0 < x) : F0 x = √π / 2 * Erf √x / √x := by
  have := intervalIntegral.integral_comp_mul_left (a := 0) (b := 1) (fun t => exp (-t ^ 2)) (sqrt_pos.2 h).ne'
  simp only [mul_pow, sq_sqrt h.le, mul_zero, mul_one] at this
  simp only [F0, neg_mul, this, Erf, smul_eq_mul]; field_simp
end

/-! ## Fourier arguments: the Green's function and the long-range kernel -/
open MeasureTheory Finset Real Filter Topology
noncomputable section
lemma cos_gauss {t : ℝ} (ht : 0 < t) (d : Space) : HI (fun k : Space => exp (-t * ‖k‖ ^ 2) * cos (inner ℝ d k)) (√(π / t) ^ 3 * exp (-‖d‖ ^ 2 / (4 * t))) := by
  have i := GaussianFourier.integrable_cexp_neg_mul_sq_norm_add (b := t) ht Complex.I d
  --> i : Integrable (fun v => Complex.exp (-↑t * ↑‖v‖ ^ 2 + Complex.I * ↑(inner ℝ d v))) volume
  have e := GaussianFourier.integral_cexp_neg_mul_sq_norm_add (b := t) ht Complex.I d
  --> e : ∫ (v : Space), Complex.exp (-↑t * ↑‖v‖ ^ 2 + Complex.I * ↑(inner ℝ d v)) = (↑π / ↑t) ^ (↑(Module.finrank ℝ Space) / 2) * Complex.exp (Complex.I ^ 2 * ↑‖d‖ ^ 2 / (4 * ↑t))
  refine (HI.mk i.re (integral_re i)).congr (fun k => ?_) ?_
  --> k : Space  ⊢ RCLike.re (Complex.exp (-↑t * ↑‖k‖ ^ 2 + Complex.I * ↑(inner ℝ d k))) = …
  · simp [Complex.exp_re, ← Complex.ofReal_pow]
  --> ⊢ RCLike.re (∫ (x : Space), Complex.exp (-↑t * ↑‖x‖ ^ 2 + Complex.I * ↑(inner ℝ d x))) = √(π / t) ^ 3 * rexp (-‖d‖ ^ 2 / (4 * t))
  have h1 : ((π : ℂ) / t) ^ ((Module.finrank ℝ Space : ℂ) / 2) = ((√(π / t) ^ 3 : ℝ) : ℂ) := by
    rw [sqrt_eq_rpow, ← rpow_natCast, ← rpow_mul (by positivity), Complex.ofReal_cpow (by positivity)]; simp; congr 1; /-> ⊢ 3 / 2 = 2⁻¹ * 3 -/ ring
  have h2 : Complex.exp (Complex.I ^ 2 * ‖d‖ ^ 2 / (4 * t)) = (exp (-‖d‖ ^ 2 / (4 * t)) : ℝ) := by simp
  rw [e, h1, h2, ← Complex.ofReal_mul]; /-> ⊢ RCLike.re ↑(√(π / t) ^ 3 * rexp (-‖d‖ ^ 2 / (4 * t))) = √(π / t) ^ 3 * rexp (-‖d‖ ^ 2 / (4 * t)) -/ rfl
lemma bm_cos {α} [MeasurableSpace α] {f : α → ℝ} (h : Measurable f) : BM fun x => cos (f x) := ⟨by fun_prop, 1, fun _ => abs_cos_le_one _⟩
lemma bm_sin {α} [MeasurableSpace α] {f : α → ℝ} (h : Measurable f) : BM fun x => sin (f x) := ⟨by fun_prop, 1, fun _ => abs_sin_le_one _⟩
lemma bm_gs {α} [MeasurableSpace α] {f : α → ℝ} (h : Measurable f) {s : ℝ} (hs : 0 ≤ s) : BM fun x => exp (-s * f x ^ 2) :=
  ⟨by fun_prop, 1, fun x => by rw [abs_exp, exp_le_one_iff]; /-> ⊢ -s * f x ^ 2 ≤ 0 -/ nlinarith [sq_nonneg (f x)]⟩
def Cf (f : Space → ℝ) (k : Space) : ℝ := ip (fun x => cos (inner ℝ k x)) f
def Sf (f : Space → ℝ) (k : Space) : ℝ := ip (fun x => sin (inner ℝ k x)) f
def Pk (f g : Space → ℝ) (k : Space) : ℝ := Cf f k * Cf g k + Sf f k * Sf g k
def Hs (s : ℝ) (f g : Space → ℝ) : ℝ := √(s / π) ^ 3 * ∫ p : Space × Space, f p.1 * g p.2 * exp (-s * ‖p.1 - p.2‖ ^ 2)
section
variable {f g : Space → ℝ} (hf : BI f) (hg : BI g) {s : ℝ} (hs : 0 < s)
include hf hg hs
lemma Hs_int : Integrable fun p : Space × Space => f p.1 * g p.2 * exp (-s * ‖p.1 - p.2‖ ^ 2) := (bm_gs (by fun_prop) hs.le).int_mul (hf.i.mul_prod hg.i)
lemma Hs_fourier : HI (fun k => exp (-(1 / (4 * s)) * ‖k‖ ^ 2) * Pk f g k) ((2 * π) ^ 3 * Hs s f g) := by
  haveI : SigmaFinite (volume : Measure (Space × Space)) := Measure.prod.instSigmaFinite
  have ht : 0 < 1 / (4 * s) := by positivity
  have i0 : Integrable fun k : Space => exp (-(1 / (4 * s)) * ‖k‖ ^ 2) := by simpa using (cos_gauss ht 0).i
  have i : Integrable fun q : Space × (Space × Space) => exp (-(1 / (4 * s)) * ‖q.1‖ ^ 2) * (f q.2.1 * g q.2.2) * cos (inner ℝ (q.2.1 - q.2.2) q.1) :=
    (bm_cos (by fun_prop)).int_mul (i0.mul_prod (hf.i.mul_prod hg.i))
  refine (HI.mk i rfl).swap.inner.congr (fun k => ?_) ((HI.mk i rfl).inner.eq (((HI.mk (Hs_int hf hg hs) rfl).cmul _).cmul _) fun p => ?_)
  --> k : Space
  --> ⊢ ∫ (x : Space × Space), rexp (-(1 / (4 * s)) * ‖((x, k).2, (x, k).1).1‖ ^ 2) * (f ((x, k).2, (x, k).1).2.1 * g ((x, k).2, (x, k).1).2.2) * cos (inner ℝ (((x, k).2, (x, k).1).2.1 - ((x, k).2, (x, k).1).2.2) ((x, k).2, (x, k).1).1) = …
  · have c : BM fun x : Space => cos (inner ℝ k x) := bm_cos (by fun_prop)
    have d : BM fun x : Space => sin (inner ℝ k x) := bm_sin (by fun_prop)
    refine (((((c.mulI hf).hi.prod (c.mulI hg).hi).add ((d.mulI hf).hi.prod (d.mulI hg).hi)).cmul _).congr (fun p => ?_) rfl).e
    --> p : Space × Space
    --> ⊢ rexp (-(1 / (4 * s)) * ‖k‖ ^ 2) * (cos (inner ℝ k p.1) * f p.1 * (cos (inner ℝ k p.2) * g p.2) + sin (inner ℝ k p.1) * f p.1 * (sin (inner ℝ k p.2) * g p.2)) = rexp (-(1 / (4 * s)) * ‖((p, k).2, (p, k).1).1‖ ^ 2) * (f ((p, k).2, (p, k).1).2.1 * g ((p, k).2, (p, k).1).2.2) * cos (inner ℝ (((p, k).2, (p, k).1).2.1 - ((p, k).2, (p, k).1).2.2) ((p, k).2, (p, k).1).1)
    simp only [real_inner_comm k, inner_sub_right, cos_sub]; /-> ⊢ … = rexp (-(1 / (4 * s)) * ‖k‖ ^ 2) * (f p.1 * g p.2) * (cos (inner ℝ k p.1) * cos (inner ℝ k p.2) + sin (inner ℝ k p.1) * sin (inner ℝ k p.2)) -/ ring
  --> p : Space × Space
  --> ⊢ ∫ (x : Space), rexp (-(1 / (4 * s)) * ‖(x, p).1‖ ^ 2) * (f (x, p).2.1 * g (x, p).2.2) * cos (inner ℝ ((x, p).2.1 - (x, p).2.2) (x, p).1) = (2 * π) ^ 3 * (√(s / π) ^ 3 * (f p.1 * g p.2 * rexp (-s * ‖p.1 - p.2‖ ^ 2)))
  refine (((cos_gauss ht (p.1 - p.2)).cmul (f p.1 * g p.2)).congr (fun k => by ring) ?_).e
  --> ⊢ f p.1 * g p.2 * (√(π / (1 / (4 * s))) ^ 3 * rexp (-‖p.1 - p.2‖ ^ 2 / (4 * (1 / (4 * s))))) = …
  rw [show π / (1 / (4 * s)) = (2 * π) ^ 2 * (s / π) by field_simp; ring, sqrt_mul (by positivity), sqrt_sq (by positivity),
    show -‖p.1 - p.2‖ ^ 2 / (4 * (1 / (4 * s))) = -s * ‖p.1 - p.2‖ ^ 2 by field_simp]; /-> ⊢ f p.1 * g p.2 * ((2 * π * √(s / π)) ^ 3 * rexp (-s * ‖p.1 - p.2‖ ^ 2)) = … -/ ring
lemma Hs_scale : Hs s f g = ∫ u : Space, (√π ^ 3)⁻¹ * exp (-‖u‖ ^ 2) * ∫ y, f ((√s)⁻¹ • u + y) * g y := by
  rw [Hs, ← ((HI.mk (Hs_int hf hg hs) rfl).comp (measurePreserving_add_prod volume volume)).swap.inner.e]
  have := Measure.integral_comp_inv_smul_of_nonneg volume (fun v : Space => (√π ^ 3)⁻¹ * ((∫ y, f (v + y) * g y) * exp (-s * ‖v‖ ^ 2))) (sqrt_nonneg s)
  --> this : ∫ (x : Space), (√π ^ 3)⁻¹ * ((∫ (y : Space), f ((√s)⁻¹ • x + y) * g y) * rexp (-s * ‖(√s)⁻¹ • x‖ ^ 2)) = √s ^ Module.finrank ℝ Space • ∫ (x : Space), (√π ^ 3)⁻¹ * ((∫ (y : Space), f (x + y) * g y) * rexp (-s * ‖x‖ ^ 2))
  --> ⊢ (long)
  refine Eq.trans ?_ (this.symm.trans ?_)
  · simp only [add_sub_cancel_right, integral_mul_const, integral_const_mul, sqrt_div hs.le, finrank_euclideanSpace_fin, smul_eq_mul]; /-> ⊢ (√s / √π) ^ 3 * ∫ (x : Space), (∫ (a : Space), f (x + a) * g a) * rexp (-s * ‖x‖ ^ 2) = √s ^ 3 * ((√π ^ 3)⁻¹ * ∫ (a : Space), (∫ (y : Space), f (a + y) * g y) * rexp (-s * ‖a‖ ^ 2)) -/ ring
  --> ⊢ ∫ (x : Space), (√π ^ 3)⁻¹ * ((∫ (y : Space), f ((√s)⁻¹ • x + y) * g y) * rexp (-s * ‖(√s)⁻¹ • x‖ ^ 2)) = …
  congr 1; ext u
  --> u : Space
  --> ⊢ (√π ^ 3)⁻¹ * ((∫ (y : Space), f ((√s)⁻¹ • u + y) * g y) * rexp (-s * ‖(√s)⁻¹ • u‖ ^ 2)) = …
  rw [show -s * ‖(√s)⁻¹ • u‖ ^ 2 = -‖u‖ ^ 2 by simp [norm_smul, mul_pow, sq_sqrt hs.le, hs.ne']]; /-> ⊢ (√π ^ 3)⁻¹ * (… * rexp (-‖u‖ ^ 2)) = … -/ ring
end
lemma std_gauss : HI (fun u : Space => (√π ^ 3)⁻¹ * exp (-‖u‖ ^ 2)) 1 :=
  ((cos_gauss one_pos 0).cmul (√π ^ 3)⁻¹).congr (by simp) (by simp; /-> ⊢ (√π ^ 3)⁻¹ * √π ^ 3 = 1 -/ field_simp)
lemma Hs_le {f} (hf : BI f) {s} (hs : 0 < s) : Hs s f f ≤ ip f f := by
  rw [Hs_scale hf hf hs]
  --> ⊢ ∫ (u : Space), (√π ^ 3)⁻¹ * rexp (-‖u‖ ^ 2) * ∫ (y : Space), f ((√s)⁻¹ • u + y) * f y ≤ ip f f
  have k := std_gauss.cmul (ip f f)
  --> k : HI (fun x => ip f f * ((√π ^ 3)⁻¹ * rexp (-‖x‖ ^ 2))) (ip f f * 1)
  refine (le_norm_self _).trans ((norm_integral_le_of_norm_le k.i (ae_of_all _ fun u => ?_)).trans (by rw [k.e, mul_one]))
  --> u : Space  ⊢ ‖…‖ ≤ ip f f * ((√π ^ 3)⁻¹ * rexp (-‖u‖ ^ 2))
  rw [norm_mul, Real.norm_of_nonneg (by positivity), mul_comm]; gcongr
  --> ⊢ ‖∫ (y : Space), f ((√s)⁻¹ • u + y) * f y‖ ≤ ip f f
  have l := (((hf.ip hf).comp (measurePreserving_add_left volume ((√s)⁻¹ • u))).add (hf.ip hf)).cmul (1/2)
  --> l : HI (fun x => 1 / 2 * (f ((√s)⁻¹ • u + x) * f ((√s)⁻¹ • u + x) + f x * f x)) (1 / 2 * (ip f f + ip f f))
  refine (norm_integral_le_of_norm_le l.i (ae_of_all _ fun y => ?_)).trans (by rw [l.e]; /-> ⊢ 1 / 2 * (ip f f + ip f f) ≤ ip f f -/ linarith)
  --> y : Space
  --> ⊢ ‖f ((√s)⁻¹ • u + y) * f y‖ ≤ 1 / 2 * (f ((√s)⁻¹ • u + y) * f ((√s)⁻¹ • u + y) + f y * f y)
  exact abs_le.2 ⟨by nlinarith [sq_nonneg (f ((√s)⁻¹ • u + y) + f y)], by nlinarith [sq_nonneg (f ((√s)⁻¹ • u + y) - f y)]⟩
lemma Hs_lim {f g} (hf : Nice f) (hg : BI g) : Tendsto (fun s => Hs s f g) atTop (𝓝 (ip f g)) := by
  obtain ⟨C, hC⟩ := hf.b.bm.b
  --> C : ℝ;  hC : ∀ (x : Space), |f x| ≤ C
  have fc := hf.c.continuous
  --> fc : Continuous f
  have bd : ∀ v y, ‖f (v + y) * g y‖ ≤ C * |g y| := fun v y => by rw [norm_mul]; /-> v y : Space  ⊢ ‖f (v + y)‖ * ‖g y‖ ≤ C * |g y| -/ exact mul_le_mul_of_nonneg_right (hC _) (abs_nonneg _)
  have c : Continuous fun v => ∫ y, f (v + y) * g y := continuous_of_dominated (fun v => ((hf.b.bm.m.comp (by fun_prop)).mul hg.bm.m).aestronglyMeasurable)
    (fun v => ae_of_all _ (bd v)) (hg.i.abs.const_mul C) (ae_of_all _ fun y => by fun_prop)
  have := tendsto_integral_filter_of_dominated_convergence (l := atTop) (F := fun (s : ℝ) (u : Space) => (√π ^ 3)⁻¹ * exp (-‖u‖ ^ 2) * ∫ y, f ((√s)⁻¹ • u + y) * g y)
    (f := fun u => (√π ^ 3)⁻¹ * exp (-‖u‖ ^ 2) * ip f g) _
    (Eventually.of_forall fun s => (Continuous.mul (by fun_prop) (c.comp (continuous_const_smul (√s)⁻¹))).aestronglyMeasurable)
    (Eventually.of_forall fun s => ae_of_all _ fun u => by
      --> s : ℝ;  u : Space
      --> ⊢ ‖(√π ^ 3)⁻¹ * rexp (-‖u‖ ^ 2) * ∫ (y : Space), f ((√s)⁻¹ • u + y) * g y‖ ≤ (√π ^ 3)⁻¹ * rexp (-‖u‖ ^ 2) * ∫ (y : Space), C * |g y|
      rw [norm_mul, Real.norm_of_nonneg (by positivity)]
      --> ⊢ (√π ^ 3)⁻¹ * rexp (-‖u‖ ^ 2) * ‖…‖ ≤ …
      exact mul_le_mul_of_nonneg_left (norm_integral_le_of_norm_le (hg.i.abs.const_mul C) (ae_of_all _ (bd _))) (by positivity))
    (std_gauss.i.mul_const (∫ y, C * |g y|)) (ae_of_all _ fun u => Tendsto.const_mul _ (by
      --> u : Space  ⊢ Tendsto (fun n => ∫ (y : Space), f ((√n)⁻¹ • u + y) * g y) atTop (𝓝 (ip f g))
      simpa [ip, Function.comp_def] using (c.tendsto _).comp (tendsto_sqrt_atTop.inv_tendsto_atTop.smul_const u)))
  --> this : Tendsto (fun n => ∫ (a : Space), (√π ^ 3)⁻¹ * rexp (-‖a‖ ^ 2) * ∫ (y : Space), f ((√n)⁻¹ • a + y) * g y ∂volume) atTop (𝓝 (∫ (a : Space), (√π ^ 3)⁻¹ * rexp (-‖a‖ ^ 2) * ip f g ∂volume))
  rw [integral_mul_const, std_gauss.e, one_mul] at this
  --> this : Tendsto … atTop (𝓝 (ip f g))
  exact this.congr' ((eventually_gt_atTop 0).mono fun s hs => (Hs_scale hf.b hg hs).symm)
lemma Pk_pd {z} (hz : Nice z) (j k) : Pk (pd j z) (pd j z) k = k j ^ 2 * Pk z z k := by
  have c : BM fun x : Space => cos (inner ℝ k x) := bm_cos (by fun_prop)
  have d : BM fun x : Space => sin (inner ℝ k x) := bm_sin (by fun_prop)
  have l : ∀ x, HasFDerivAt (fun x : Space => inner ℝ k x) (innerSL ℝ k) x := fun x => (innerSL ℝ k).hasFDerivAt
  have a := ibp hz j (fun x => (l x).cos.differentiableAt) (fun v => by rw [pd, (l v).cos.fderiv]; simp [EuclideanSpace.inner_single_right]; ring) c ((BM.const (-k j)).mul d)
  --> a : ip (fun x => cos (inner ℝ k x)) (pd j z) = -ip (fun x => -k.ofLp j * sin (inner ℝ k x)) z
  have b := ibp hz j (fun x => (l x).sin.differentiableAt) (fun v => by rw [pd, (l v).sin.fderiv]; simp [EuclideanSpace.inner_single_right]; ring) d ((BM.const (k j)).mul c)
  --> b : ip (fun x => sin (inner ℝ k x)) (pd j z) = -ip (fun x => k.ofLp j * cos (inner ℝ k x)) z
  simp only [Pk, Cf, Sf, a, b]; simp only [ip, mul_assoc, integral_const_mul]; /-> ⊢ -(-k.ofLp j * ∫ (a : Space), sin (inner ℝ k a) * z a) * -(-k.ofLp j * ∫ (a : Space), sin (inner ℝ k a) * z a) + -(k.ofLp j * ∫ (a : Space), cos (inner ℝ k a) * z a) * -(k.ofLp j * ∫ (a : Space), cos (inner ℝ k a) * z a) = k.ofLp j ^ 2 * (((∫ (x : Space), cos (inner ℝ k x) * z x) * ∫ (x : Space), cos (inner ℝ k x) * z x) + (∫ (x : Space), sin (inner ℝ k x) * z x) * ∫ (x : Space), sin (inner ℝ k x) * z x) -/ ring
lemma green {f z} (hf : BI f) (hz : Nice z) {t m e : ℝ} (n) (c s : ℕ → ℝ) (ht : 0 ≤ t) (hm : 0 < m) (he : 0 ≤ e) (hc : ∀ j < n, 0 ≤ c j ∧ 0 < s j)
    (h : ∀ l, 0 ≤ l → 1 / (t * l + m) ≤ ∑ j ∈ range n, c j * exp (-(1 / (2 * s j)) * l) + e) :
    2 * ip f z ≤ t * kin z + m * ip z z + ∑ j ∈ range n, c j * Hs (s j) f f + e * ip f f := by
  rw [ip_comm]; refine le_of_tendsto ((Hs_lim hz hf).const_mul 2) ((eventually_gt_atTop 0).mono fun d hd => ?_)
  --> d : ℝ;  hd : 0 < d
  --> ⊢ 2 * Hs d z f ≤ t * kin z + m * ip z z + ∑ j ∈ range n, c j * Hs (s j) f f + e * ip f f
  have := ((Hs_fourier hz.b hf hd).cmul 2).le (((((HI.sum univ fun j => Hs_fourier (hz.d j) (hz.d j) hd).cmul (t/2)).add ((Hs_fourier hz.b hz.b hd).cmul m)).add
    (HI.sum' (range n) fun j hj => (Hs_fourier hf hf (hc j (mem_range.1 hj)).2).cmul (c j))).add ((Hs_fourier hf hf hd).cmul e)) fun k => by
    --> k : Space
    --> ⊢ 2 * (rexp (-(1 / (4 * d)) * ‖k‖ ^ 2) * Pk z f k) ≤ t / 2 * ∑ i, rexp (-(1 / (4 * d)) * ‖k‖ ^ 2) * Pk (pd i z) (pd i z) k + m * (rexp (-(1 / (4 * d)) * ‖k‖ ^ 2) * Pk z z k) + ∑ i ∈ range n, c i * (rexp (-(1 / (4 * s i)) * ‖k‖ ^ 2) * Pk f f k) + e * (rexp (-(1 / (4 * d)) * ‖k‖ ^ 2) * Pk f f k)
    have h1 := h (‖k‖ ^ 2 / 2) (by positivity)
    --> h1 : 1 / (t * (‖k‖ ^ 2 / 2) + m) ≤ ∑ j ∈ range n, c j * rexp (-(1 / (2 * s j)) * (‖k‖ ^ 2 / 2)) + e
    have e1 : ∀ j, -(1 / (2 * s j)) * (‖k‖ ^ 2 / 2) = -(1 / (4 * s j)) * ‖k‖ ^ 2 := fun j => by ring
    have w1 : exp (-(1 / (4 * d)) * ‖k‖ ^ 2) ≤ 1 := by rw [exp_le_one_iff, neg_mul, neg_nonpos]; /-> ⊢ 0 ≤ 1 / (4 * d) * ‖k‖ ^ 2 -/ positivity
    have w0 := exp_pos (-(1 / (4 * d)) * ‖k‖ ^ 2)
    --> w0 : 0 < rexp (-(1 / (4 * d)) * ‖k‖ ^ 2)
    have s0 : 0 ≤ ∑ j ∈ range n, c j * exp (-(1 / (4 * s j)) * ‖k‖ ^ 2) := sum_nonneg fun j hj => mul_nonneg (hc j (mem_range.1 hj)).1 (exp_pos _).le
    have p0 : 0 ≤ Pk f f k := add_nonneg (mul_self_nonneg _) (mul_self_nonneg _)
    have cs : ∀ L : ℝ, 0 < L → 2 * Pk z f k ≤ L * Pk z z k + 1 / L * Pk f f k := fun L hL => by
      --> L : ℝ;  hL : 0 < L  ⊢ 2 * Pk z f k ≤ L * Pk z z k + 1 / L * Pk f f k
      unfold Pk; field_simp; /-> ⊢ 2 * (Cf z k * Cf f k + Sf z k * Sf f k) * L ≤ L ^ 2 * (Cf z k ^ 2 + Sf z k ^ 2) + (Cf f k ^ 2 + Sf f k ^ 2) -/ nlinarith [sq_nonneg (L * Cf z k - Cf f k), sq_nonneg (L * Sf z k - Sf f k)]
    have cs := cs (t * (‖k‖ ^ 2 / 2) + m) (by positivity)
    --> cs : 2 * Pk z f k ≤ (t * (‖k‖ ^ 2 / 2) + m) * Pk z z k + 1 / (t * (‖k‖ ^ 2 / 2) + m) * Pk f f k
    simp only [e1] at h1
    --> h1 : 1 / (t * (‖k‖ ^ 2 / 2) + m) ≤ ∑ x ∈ range n, c x * rexp (-(1 / (4 * s x)) * ‖k‖ ^ 2) + e
    simp only [Pk_pd hz, ← mul_assoc, ← sum_mul, ← mul_sum]; rw [Fin.sum_univ_three, ← nsq]
    --> ⊢ 2 * rexp (-(1 / (4 * d)) * ‖k‖ ^ 2) * Pk z f k ≤ t / 2 * rexp (-(1 / (4 * d)) * ‖k‖ ^ 2) * ‖k‖ ^ 2 * Pk z z k + m * rexp (-(1 / (4 * d)) * ‖k‖ ^ 2) * Pk z z k + (∑ i ∈ range n, c i * rexp (-(1 / (4 * s i)) * ‖k‖ ^ 2)) * Pk f f k + e * rexp (-(1 / (4 * d)) * ‖k‖ ^ 2) * Pk f f k
    nlinarith [mul_le_mul_of_nonneg_left cs w0.le, mul_le_mul_of_nonneg_left h1 (mul_nonneg w0.le p0), mul_le_mul_of_nonneg_left w1 (mul_nonneg s0 p0)]
  --> this : 2 * ((2 * π) ^ 3 * Hs d z f) ≤ t / 2 * ∑ i, (2 * π) ^ 3 * Hs d (pd i z) (pd i z) + m * ((2 * π) ^ 3 * Hs d z z) + ∑ i ∈ range n, c i * ((2 * π) ^ 3 * Hs (s i) f f) + e * ((2 * π) ^ 3 * Hs d f f)
  simp only [mul_left_comm _ ((2 * π) ^ 3), ← mul_sum, ← mul_add] at this
  --> this : (2 * π) ^ 3 * (2 * Hs d z f) ≤ (2 * π) ^ 3 * (t / 2 * ∑ i, Hs d (pd i z) (pd i z) + m * Hs d z z + ∑ i ∈ range n, c i * Hs (s i) f f + e * Hs d f f)
  refine (le_of_mul_le_mul_left this (by positivity)).trans ?_
  --> ⊢ t / 2 * ∑ i, Hs d (pd i z) (pd i z) + m * Hs d z z + ∑ i ∈ range n, c i * Hs (s i) f f + e * Hs d f f ≤ …
  rw [show t * kin z = t / 2 * ∑ j, ip (pd j z) (pd j z) from (hz.kin.cmul t).eq ((HI.sum univ fun j => (hz.d j).ip (hz.d j)).cmul _) fun x => by simp only [kd, pow_two]; /-> x : Space  ⊢ t * (1 / 2 * ∑ x_1, pd x_1 z x * pd x_1 z x) = t / 2 * ∑ i, pd i z x * pd i z x -/ ring]
  --> ⊢ … ≤ t / 2 * ∑ j, ip (pd j z) (pd j z) + m * ip z z + ∑ j ∈ range n, c j * Hs (s j) f f + e * ip f f
  gcongr
  --> i : Fin 3;  a✝ : i ∈ univ  ⊢ Hs d (pd i z) (pd i z) ≤ ip (pd i z) (pd i z)
  exacts [Hs_le (hz.d _) hd, Hs_le hz.b hd, Hs_le hf hd]
lemma green_lin {f : ℕ → Space → ℝ} {z} (hf : ∀ i, BI (f i)) (hz : Nice z) {t m e : ℝ} (n) (c s : ℕ → ℝ) (ht : 0 ≤ t) (hm : 0 < m) (he : 0 ≤ e) (hc : ∀ j < n, 0 ≤ c j ∧ 0 < s j)
    (h : ∀ l, 0 ≤ l → 1 / (t * l + m) ≤ ∑ j ∈ range n, c j * exp (-(1 / (2 * s j)) * l) + e) (N : ℕ) (x : ℕ → ℝ) :
    2 * ∑ i ∈ range N, x i * ip (f i) z ≤ t * kin z + m * ip z z +
      QF N (fun i k => ∑ j ∈ range n, c j * Hs (s j) (f i) (f k) + if i = k then e * N * ip (f i) (f i) else 0) x := by
  have g := green (BI.lin hf N x) hz n c s ht hm he hc h
  --> g : 2 * ip (lin N x f) z ≤ t * kin z + m * ip z z + ∑ j ∈ range n, c j * Hs (s j) (lin N x f) (lin N x f) + e * ip (lin N x f) (lin N x f)
  rw [ip_lin hf hz.b] at g
  --> g : 2 * ∑ i ∈ range N, x i * ip (f i) z ≤ …
  have a : ∀ j ∈ range n, c j * Hs (s j) (lin N x f) (lin N x f) = QF N (fun i k => c j * Hs (s j) (f i) (f k)) x := fun j hj => by
    --> j : ℕ;  hj : j ∈ range n
    --> ⊢ c j * Hs (s j) (lin N x f) (lin N x f) = QF N (fun i k => c j * Hs (s j) (f i) (f k)) x
    have hs := (hc j (mem_range.1 hj)).2
    --> hs : 0 < s j
    rw [Hs, ((HI.sum (range N) fun i => HI.sum (range N) fun k => (HI.mk (Hs_int (hf i) (hf k) hs) rfl).cmul (x i * x k)).congr (g := fun p => lin N x f p.1 * lin N x f p.2 * _) (fun p => by
      --> p : Space × Space
      --> ⊢ ∑ i ∈ range N, ∑ i_1 ∈ range N, x i * x i_1 * (f i p.1 * f i_1 p.2 * rexp (-s j * ‖p.1 - p.2‖ ^ 2)) = lin N x f p.1 * lin N x f p.2 * rexp (-s j * ‖p.1 - p.2‖ ^ 2)
      simp only [lin, sms]; sx; sring) rfl).e]
    --> ⊢ c j * (√(s j / π) ^ 3 * ∑ i ∈ range N, ∑ i_1 ∈ range N, x i * x i_1 * ∫ (x : Space × Space), f i x.1 * f i_1 x.2 * rexp (-s j * ‖x.1 - x.2‖ ^ 2)) = …
    simp only [QF, Hs, mul_sum]; /-> ⊢ ∑ x_1 ∈ range N, ∑ i ∈ range N, c j * (√(s j / π) ^ 3 * (x x_1 * x i * ∫ (x : Space × Space), f x_1 x.1 * f i x.2 * rexp (-s j * ‖x.1 - x.2‖ ^ 2))) = ∑ i ∈ range N, ∑ j_1 ∈ range N, x i * (c j * (√(s j / π) ^ 3 * ∫ (p : Space × Space), f i p.1 * f j_1 p.2 * rexp (-s j * ‖p.1 - p.2‖ ^ 2))) * x j_1 -/ sring
  have b := ((BI.lin hf N x).ip (BI.lin hf N x)).le ((HI.sum (range N) fun i => ((hf i).ip (hf i)).cmul (x i ^ 2)).cmul N) fun v => by
    --> v : Space  ⊢ lin N x f v * lin N x f v ≤ ↑N * ∑ i ∈ range N, x i ^ 2 * (f i v * f i v)
    simpa only [lin, ← pow_two, card_range, mul_pow] using sq_sum_le_card_mul_sum_sq (s := range N) (f := fun i => x i * f i v)
  --> b : ip (lin N x f) (lin N x f) ≤ ↑N * ∑ i ∈ range N, x i ^ 2 * ip (f i) (f i)
  rw [sum_congr rfl a] at g
  --> g : 2 * ∑ i ∈ range N, x i * ip (f i) z ≤ t * kin z + m * ip z z + ∑ x_1 ∈ range n, QF N (fun i k => c x_1 * Hs (s x_1) (f i) (f k)) x + e * ip (lin N x f) (lin N x f)
  refine g.trans ?_; rw [add_assoc]; refine add_le_add le_rfl ((add_le_add le_rfl (mul_le_mul_of_nonneg_left b he)).trans_eq ?_)
  --> ⊢ ∑ x_1 ∈ range n, QF N (fun i k => c x_1 * Hs (s x_1) (f i) (f k)) x + e * (↑N * ∑ i ∈ range N, x i ^ 2 * ip (f i) (f i)) = …
  simp only [QF, mul_add, add_mul, sum_add_distrib]; congr 1
  --> ⊢ ∑ x_1 ∈ range n, ∑ x_2 ∈ range N, ∑ x_3 ∈ range N, x x_2 * (c x_1 * Hs (s x_1) (f x_2) (f x_3)) * x x_3 = ∑ x_1 ∈ range N, ∑ x_2 ∈ range N, (x x_1 * ∑ j ∈ range n, c j * Hs (s j) (f x_1) (f x_2)) * x x_2
  · sx; rw [sum_comm]; /-> ⊢ ∑ y ∈ range N, ∑ x_1 ∈ range n, ∑ x_2 ∈ range N, x y * (c x_1 * Hs (s x_1) (f y) (f x_2)) * x x_2 = ∑ x_1 ∈ range N, ∑ x_2 ∈ range N, ∑ i ∈ range n, x x_1 * (c i * Hs (s i) (f x_1) (f x_2)) * x x_2 -/ exact sum_congr rfl fun _ _ => sum_comm
  --> ⊢ … = ∑ x_1 ∈ range N, ∑ x_2 ∈ range N, (x x_1 * if x_1 = x_2 then e * ↑N * ip (f x_1) (f x_1) else 0) * x x_2
  · sx; refine sum_congr rfl fun i hi => ?_; simp [hi]; /-> i : ℕ;  hi : i ∈ range N  ⊢ e * (↑N * (x i ^ 2 * ip (f i) (f i))) = x i * (e * ↑N * ip (f i) (f i)) * x i -/ ring

def kP (D u : ℝ) : ℝ := exp (-D / u) / (u * √u)
def kF (D u : ℝ) : ℝ := ∫ t in (0:ℝ)..(√u)⁻¹, exp (-D * t ^ 2)
lemma kF_d (D) {u} (h : 0 < u) : HasDerivAt (kF D) (-1/2 * kP D u) u := by
  have hs := sqrt_pos.2 h
  --> hs : 0 < √u
  refine (((by fun_prop : Continuous fun t : ℝ => exp (-D * t ^ 2)).integral_hasStrictDerivAt 0 _).hasDerivAt.comp u ((hasDerivAt_sqrt h.ne').fun_inv hs.ne')).congr_deriv ?_
  --> ⊢ rexp (-D * (√u)⁻¹ ^ 2) * (-(1 / (2 * √u)) / √u ^ 2) = -1 / 2 * kP D u
  simp only [inv_pow, sq_sqrt h.le, kP]; /-> ⊢ rexp (-D * u⁻¹) * (-(1 / (2 * √u)) / u) = -1 / 2 * (rexp (-D / u) / (u * √u)) -/ field_simp
lemma kP_d (D) {u} (h : 0 < u) : HasDerivAt (kP D) (kP D u * (D / u - 3/2) / u) u := by
  have hs := sqrt_pos.2 h
  --> hs : 0 < √u
  refine ((((hasDerivAt_const u (-D)).fun_div (hasDerivAt_id' u) h.ne').exp).fun_div ((hasDerivAt_id' u).fun_mul (hasDerivAt_sqrt h.ne')) (by positivity)).congr_deriv ?_
  --> ⊢ (rexp (-D / u) * ((0 * u - -D * 1) / u ^ 2) * (u * √u) - rexp (-D / u) * (1 * √u + u * (1 / (2 * √u)))) / (u * √u) ^ 2 = kP D u * (D / u - 3 / 2) / u
  have e := sq_sqrt h.le
  --> e : √u ^ 2 = u
  unfold kP; generalize exp (-D / u) = E; generalize √u = r at *; subst e; field_simp; /-> E r : ℝ;  hs : 0 < r;  h : 0 < r ^ 2  ⊢ E * ((0 * r ^ 2 - -D) * 2 - r ^ 2 * (2 + 1)) = E * (D * 2 - r ^ 2 * 3) -/ ring
lemma kF_psd {ι} [Fintype ι] (τ c : ι → ℝ) (R : ι → Space) (h : ∀ i, 0 < τ i) : 0 ≤ ∑ i, ∑ j, c i * c j * kF (‖R i - R j‖ ^ 2) (τ i + τ j) := by
  have P : ∀ τ : ι → ℝ, (∀ i, 0 < τ i) → 0 ≤ ∑ i, ∑ j, c i * c j * kP (‖R i - R j‖ ^ 2) (τ i + τ j) := fun τ h => by
    --> h✝ : ∀ (i : ι), 0 < τ✝ i  ⊢ 0 ≤ ∑ i, ∑ j, c i * c j * kP (‖R i - R j‖ ^ 2) (τ i + τ j)
    have := (HI.sum univ fun i => HI.sum univ fun j => (cos_gauss (t := (τ i + τ j) / 4) (by linarith [h i, h j]) (R i - R j)).cmul (c i * c j)).nonneg fun k => by
      --> k : Space
      --> ⊢ 0 ≤ ∑ i, ∑ i_1, c i * c i_1 * (rexp (-((τ i + τ i_1) / 4) * ‖k‖ ^ 2) * cos (inner ℝ (R i - R i_1) k))
      refine (add_nonneg (mul_self_nonneg (∑ i, c i * exp (-(τ i / 4) * ‖k‖ ^ 2) * cos (inner ℝ (R i) k))) (mul_self_nonneg (∑ i, c i * exp (-(τ i / 4) * ‖k‖ ^ 2) * sin (inner ℝ (R i) k)))).trans_eq ?_
      --> ⊢ (∑ i, c i * rexp (-(τ i / 4) * ‖k‖ ^ 2) * cos (inner ℝ (R i) k)) * ∑ i, c i * rexp (-(τ i / 4) * ‖k‖ ^ 2) * cos (inner ℝ (R i) k) + (∑ i, c i * rexp (-(τ i / 4) * ‖k‖ ^ 2) * sin (inner ℝ (R i) k)) * ∑ i, c i * rexp (-(τ i / 4) * ‖k‖ ^ 2) * sin (inner ℝ (R i) k) = …
      simp only [sms, ← sum_add_distrib, inner_sub_left, cos_sub, add_div, neg_add, add_mul, exp_add]; sring
    --> this : 0 ≤ ∑ i, ∑ i_1, c i * c i_1 * (√(π / ((τ i + τ i_1) / 4)) ^ 3 * rexp (-‖R i - R i_1‖ ^ 2 / (4 * ((τ i + τ i_1) / 4))))
    refine nonneg_of_mul_nonneg_right (a := √(4 * π) ^ 3) (this.trans_eq ?_) (by positivity)
    --> ⊢ ∑ i, ∑ i_1, c i * c i_1 * (√(π / ((τ i + τ i_1) / 4)) ^ 3 * rexp (-‖R i - R i_1‖ ^ 2 / (4 * ((τ i + τ i_1) / 4)))) = √(4 * π) ^ 3 * …
    sx; refine sum_congr rfl fun i _ => sum_congr rfl fun j _ => ?_
    --> i : ι;  x✝¹ : i ∈ univ;  j : ι;  x✝ : j ∈ univ
    --> ⊢ c i * c j * (√(π / ((τ i + τ j) / 4)) ^ 3 * rexp (-‖R i - R j‖ ^ 2 / (4 * ((τ i + τ j) / 4)))) = √(4 * π) ^ 3 * (c i * c j * kP (‖R i - R j‖ ^ 2) (τ i + τ j))
    have hu := add_pos (h i) (h j); generalize τ i + τ j = u at hu
    --> u : ℝ;  hu : 0 < u
    --> ⊢ c i * c j * (√(π / (u / 4)) ^ 3 * rexp (-‖R i - R j‖ ^ 2 / (4 * (u / 4)))) = √(4 * π) ^ 3 * (c i * c j * kP (‖R i - R j‖ ^ 2) u)
    rw [show π / (u / 4) = 4 * π / u by field_simp, sqrt_div (by positivity), div_pow, pow_succ √u, sq_sqrt hu.le, kP, show 4 * (u / 4) = u by ring]; /-> ⊢ c i * c j * (√(4 * π) ^ 3 / (u * √u) * rexp (-‖R i - R j‖ ^ 2 / u)) = √(4 * π) ^ 3 * (c i * c j * (rexp (-‖R i - R j‖ ^ 2 / u) / (u * √u))) -/ ring
  have d : ∀ t ∈ Set.Ici (0:ℝ), HasDerivAt (fun t => ∑ i, ∑ j, c i * c j * kF (‖R i - R j‖ ^ 2) (τ i + τ j + t)) (∑ i, ∑ j, c i * c j * (-1/2 * kP (‖R i - R j‖ ^ 2) (τ i + τ j + t))) t := fun t ht =>
    HasDerivAt.fun_sum fun i _ => HasDerivAt.fun_sum fun j _ => ((kF_d _ (by linarith [h i, h j, Set.mem_Ici.1 ht])).comp_const_add _ _).const_mul _
  have an := antitoneOn_of_hasDerivWithinAt_nonpos (convex_Ici 0) (fun t ht => (d t ht).continuousAt.continuousWithinAt) (fun t ht => (d t (interior_subset ht)).hasDerivWithinAt) fun t ht => by
    --> t : ℝ;  ht : t ∈ interior (Set.Ici 0)
    --> ⊢ ∑ i, ∑ j, c i * c j * (-1 / 2 * kP (‖R i - R j‖ ^ 2) (τ i + τ j + t)) ≤ 0
    have := P (fun i => τ i + t / 2) fun i => by linarith [h i, Set.mem_Ici.1 (interior_subset ht)]
    --> this : 0 ≤ ∑ i, ∑ j, c i * c j * kP (‖R i - R j‖ ^ 2) (τ i + t / 2 + (τ j + t / 2))
    simp only [add_add_add_comm _ (t/2), add_halves] at this
    --> this : 0 ≤ ∑ x, ∑ x_1, c x * c x_1 * kP (‖R x - R x_1‖ ^ 2) (τ x + τ x_1 + t)
    simp only [mul_left_comm _ (-1/2 : ℝ), ← mul_sum]; /-> ⊢ -1 / 2 * ∑ i, ∑ i_1, c i * c i_1 * kP (‖R i - R i_1‖ ^ 2) (τ i + τ i_1 + t) ≤ 0 -/ linarith
  --> an : AntitoneOn (fun t => ∑ i, ∑ j, c i * c j * kF (‖R i - R j‖ ^ 2) (τ i + τ j + t)) (Set.Ici 0)
  refine le_of_tendsto (x := atTop) (f := fun t => ∑ i, ∑ j, c i * c j * kF (‖R i - R j‖ ^ 2) (τ i + τ j + t)) ?_ ((eventually_ge_atTop 0).mono fun t ht => by simpa using an (Set.mem_Ici.2 le_rfl) ht ht)
  --> ⊢ Tendsto (fun t => ∑ i, ∑ j, c i * c j * kF (‖R i - R j‖ ^ 2) (τ i + τ j + t)) atTop (𝓝 0)
  have l : ∀ D u, Tendsto (fun t => kF D (u + t)) atTop (𝓝 0) := fun D u => by
    --> D u : ℝ  ⊢ Tendsto (fun t => kF D (u + t)) atTop (𝓝 0)
    simpa [kF, Function.comp_def] using ((by fun_prop : Continuous fun t : ℝ => exp (-D * t ^ 2)).integral_hasStrictDerivAt 0 0).hasDerivAt.continuousAt.tendsto.comp
      (tendsto_sqrt_atTop.inv_tendsto_atTop.comp (tendsto_atTop_add_const_left _ u tendsto_id))
  simpa using tendsto_finset_sum univ fun i _ => tendsto_finset_sum univ fun j _ => (l (‖R i - R j‖ ^ 2) (τ i + τ j)).const_mul (c i * c j)
lemma kF_lim2 (D) {u} (hu : 0 < u) : Tendsto (fun h => (kF D (u + 2 * h) - 2 * kF D (u + h) + kF D u) / h ^ 2) (𝓝[>] 0) (𝓝 (-1/2 * (kP D u * (D / u - 3/2) / u))) := by
  have d : ∀ h : ℝ, 0 ≤ h → HasDerivAt (fun h => kF D (u + 2 * h) - 2 * kF D (u + h) + kF D u) (kP D (u + h) - kP D (u + 2 * h)) h := fun h hh =>
    ((((kF_d D (u := u + 2 * h) (by linarith)).comp h (((hasDerivAt_id' h).const_mul 2).const_add u)).sub (((kF_d D (by linarith)).comp_const_add u h).const_mul 2)).add_const _).congr_deriv (by ring)
  refine HasDerivAt.lhopital_zero_nhdsGT (eventually_nhdsWithin_of_forall fun h hh => d h (le_of_lt hh)) (Eventually.of_forall fun h => hasDerivAt_pow 2 h)
    (eventually_nhdsWithin_of_forall fun h hh => by simpa using ne_of_gt hh) ?_ (((continuous_pow 2).tendsto' 0 0 (by simp)).mono_left nhdsWithin_le_nhds) ?_
  --> ⊢ Tendsto (fun h => kF D (u + 2 * h) - 2 * kF D (u + h) + kF D u) (𝓝[>] 0) (𝓝 0)
  · convert (d 0 le_rfl).continuousAt.tendsto.mono_left nhdsWithin_le_nhds using 2; simp; /-> ⊢ 0 = kF D u - 2 * kF D u + kF D u -/ ring
  --> ⊢ Tendsto (fun x => (kP D (u + x) - kP D (u + 2 * x)) / (↑2 * x ^ (2 - 1))) (𝓝[>] 0) …
  have := (((kP_d D (u := u + 0) (by linarith)).comp_const_add u 0).sub ((kP_d D (u := u + 2 * 0) (by linarith)).comp 0 (((hasDerivAt_id' (0:ℝ)).const_mul 2).const_add u))).tendsto_slope_zero_right.div_const 2
  --> this : Tendsto (fun a => a⁻¹ • (((fun x => kP D (u + x)) - kP D ∘ fun x => u + 2 * x) (0 + a) - ((fun x => kP D (u + x)) - kP D ∘ fun x => u + 2 * x) 0) / 2) (𝓝[>] 0) (𝓝 ((kP D (u + 0) * (D / (u + 0) - 3 / 2) / (u + 0) - kP D (u + 2 * 0) * (D / (u + 2 * 0) - 3 / 2) / (u + 2 * 0) * (2 * 1)) / 2))
  convert this using 2 <;> simp <;> ring
lemma kF_psd2 {ι κ} [Fintype ι] [Fintype κ] (p : ι → ℝ) (X : ι → Space) (τ b : κ → ℝ) (R : κ → Space) (h : ∀ i, 0 < τ i) :
    0 ≤ ∑ i, ∑ j, p i * p j * kF (‖X i - X j‖ ^ 2) 1 + ∑ i, ∑ j, 2 * p i * b j * (-1/2 * kP (‖X i - R j‖ ^ 2) (1/2 + τ j)) +
      ∑ i, ∑ j, b i * b j * (-1/2 * (kP (‖R i - R j‖ ^ 2) (τ i + τ j) * (‖R i - R j‖ ^ 2 / (τ i + τ j) - 3/2) / (τ i + τ j))) := by
  refine ge_of_tendsto ((tendsto_const_nhds.add (tendsto_finset_sum _ fun i _ => tendsto_finset_sum _ fun j _ => (kF_d _ (by linarith [h j])).tendsto_slope_zero_right.const_mul _)).add
    (tendsto_finset_sum _ fun i _ => tendsto_finset_sum _ fun j _ => (kF_lim2 _ (add_pos (h i) (h j))).const_mul _)) (eventually_nhdsWithin_of_forall fun e he => ?_)
  --> e : ℝ;  he : e ∈ Set.Ioi 0
  --> ⊢ 0 ≤ … + ∑ c, ∑ c_1, 2 * p c * b c_1 * e⁻¹ • (kF (‖X c - R c_1‖ ^ 2) (1 / 2 + τ c_1 + e) - kF (‖X c - R c_1‖ ^ 2) (1 / 2 + τ c_1)) + ∑ c, ∑ c_1, b c * b c_1 * ((kF (‖R c - R c_1‖ ^ 2) (τ c + τ c_1 + 2 * e) - 2 * kF (‖R c - R c_1‖ ^ 2) (τ c + τ c_1 + e) + kF (‖R c - R c_1‖ ^ 2) (τ c + τ c_1)) / e ^ 2)
  refine (kF_psd (ι := ι ⊕ κ ⊕ κ) (Sum.elim (fun _ => 1/2) (Sum.elim (fun j => τ j + e) τ)) (Sum.elim p (Sum.elim (fun j => b j / e) fun j => -b j / e)) (Sum.elim X (Sum.elim R R))
    (by rintro (i | j | j); exacts [one_half_pos, add_pos (h j) he, h j])).trans_eq ?_
  --> ⊢ ∑ i, ∑ j, Sum.elim p (Sum.elim (fun j => b j / e) fun j => -b j / e) i * Sum.elim p (Sum.elim (fun j => b j / e) fun j => -b j / e) j * kF (‖Sum.elim X (Sum.elim R R) i - Sum.elim X (Sum.elim R R) j‖ ^ 2) (Sum.elim (fun x => 1 / 2) (Sum.elim (fun j => τ j + e) τ) i + Sum.elim (fun x => 1 / 2) (Sum.elim (fun j => τ j + e) τ) j) = …
  simp only [Fintype.sum_sum_type, Sum.elim_inl, Sum.elim_inr, sum_add_distrib, sum_comm (s := (univ : Finset κ)) (t := (univ : Finset ι)), norm_sub_rev (R _) (X _), add_halves]
  rw [show ∀ a b c d e f g h i : ℝ, a + (b + c) + ((d + (e + f)) + (g + (h + i))) = a + (b + c + d + g) + (e + f + h + i) by intros; /-> ⊢ a✝ + (b✝ + c✝) + (d✝ + (e✝ + f✝) + (g✝ + (h✝ + i✝))) = a✝ + (b✝ + c✝ + d✝ + g✝) + (e✝ + f✝ + h✝ + i✝) -/ ring]
  congr 1; congr 1
  --> ⊢ ∑ y, ∑ x, b x / e * p y * kF (‖X y - R x‖ ^ 2) (τ x + e + 1 / 2) + ∑ y, ∑ x, -b x / e * p y * kF (‖X y - R x‖ ^ 2) (τ x + 1 / 2) + ∑ a₁, ∑ a₁_1, p a₁ * (b a₁_1 / e) * kF (‖X a₁ - R a₁_1‖ ^ 2) (1 / 2 + (τ a₁_1 + e)) + ∑ a₁, ∑ a₂, p a₁ * (-b a₂ / e) * kF (‖X a₁ - R a₂‖ ^ 2) (1 / 2 + τ a₂) = …
  all_goals simp only [← sum_add_distrib, smul_eq_mul]; refine sum_congr rfl fun i _ => sum_congr rfl fun j _ => ?_; ring_nf
def Gs.rk (g h : Gs) : ℝ := √π * (exp g.e / (g.a * √g.a)) * (exp h.e / (h.a * √h.a)) *
  (kP (‖g.c - h.c‖ ^ 2) (1 / g.a + 1 / h.a - 1) * (3/2 - ‖g.c - h.c‖ ^ 2 / (1 / g.a + 1 / h.a - 1)) / (1 / g.a + 1 / h.a - 1))
lemma rk_comm (g h : Gs) : g.rk h = h.rk g := by simp only [Gs.rk, norm_sub_rev h.c, add_comm (1 / h.a)]; /-> ⊢ √π * (rexp g.e / (g.a * √g.a)) * (rexp h.e / (h.a * √h.a)) * (kP (‖g.c - h.c‖ ^ 2) (1 / g.a + 1 / h.a - 1) * (3 / 2 - ‖g.c - h.c‖ ^ 2 / (1 / g.a + 1 / h.a - 1)) / (1 / g.a + 1 / h.a - 1)) = √π * (rexp h.e / (h.a * √h.a)) * (rexp g.e / (g.a * √g.a)) * (kP (‖g.c - h.c‖ ^ 2) (1 / g.a + 1 / h.a - 1) * (3 / 2 - ‖g.c - h.c‖ ^ 2 / (1 / g.a + 1 / h.a - 1)) / (1 / g.a + 1 / h.a - 1)) -/ ring
lemma wl_psd {ι κ} [Fintype ι] [Fintype κ] (p : ι → ℝ) (X : ι → Space) (b : κ → ℝ) (g : κ → Gs) (h : ∀ i, 0 < (g i).a ∧ (g i).a < 2) :
    0 ≤ ∑ i, ∑ j, p i * p j * wl (‖X i - X j‖ ^ 2) + 2 * ∑ i, ∑ j, p i * b j * ga (g j) (X i) + ∑ i, ∑ j, b i * b j * (g i).rk (g j) := by
  have := kF_psd2 p X (fun j => 1 / (g j).a - 1/2) (fun j => -√π * b j * (exp (g j).e / ((g j).a * √(g j).a))) (fun j => (g j).c)
    fun j => sub_pos.2 (one_div_lt_one_div_of_lt (h j).1 (h j).2)
  refine (mul_nonneg (a := 2 / √π) (by positivity) this).trans_eq ?_
  simp only [mul_add, mul_sum]; congr 1; congr 1
  --> ⊢ ∑ x, ∑ i, 2 / √π * (p x * p i * kF (‖X x - X i‖ ^ 2) 1) = ∑ i, ∑ j, p i * p j * wl (‖X i - X j‖ ^ 2)
  all_goals refine sum_congr rfl fun i _ => sum_congr rfl fun j _ => ?_
  --> i : ι;  x✝¹ : i ∈ univ;  j : ι;  x✝ : j ∈ univ
  --> ⊢ 2 / √π * (p i * p j * kF (‖X i - X j‖ ^ 2) 1) = p i * p j * wl (‖X i - X j‖ ^ 2)
  · simp [kF, wl, F0]; /-> ⊢ 2 / √π * (p i * p j * ∫ (t : ℝ) in 0..1, rexp (-(‖X i - X j‖ ^ 2 * t ^ 2))) = p i * p j * (2 / √π * ∫ (t : ℝ) in 0..1, rexp (-(‖X i - X j‖ ^ 2 * t ^ 2))) -/ ring
  --> i : ι;  x✝¹ : i ∈ univ;  j : κ;  x✝ : j ∈ univ
  --> ⊢ 2 / √π * (2 * p i * (-√π * b j * (rexp (g j).e / ((g j).a * √(g j).a))) * (-1 / 2 * kP (‖X i - (g j).c‖ ^ 2) (1 / 2 + (1 / (g j).a - 1 / 2)))) = 2 * (p i * b j * ga (g j) (X i))
  · have a := (h j).1
    --> a : 0 < (g j).a
    rw [ga_cen a, add_sub_cancel, kP, one_div, sqrt_inv, show -‖X i - (g j).c‖ ^ 2 / (g j).a⁻¹ = -(g j).a * ‖X i - (g j).c‖ ^ 2 by field_simp]; /-> ⊢ 2 / √π * (… * (-1 / 2 * (rexp (-(g j).a * ‖X i - (g j).c‖ ^ 2) / ((g j).a⁻¹ * (√(g j).a)⁻¹)))) = 2 * (p i * b j * (rexp (g j).e * rexp (-(g j).a * ‖X i - (g j).c‖ ^ 2))) -/ field_simp
  --> i : κ;  x✝¹ : i ∈ univ;  j : κ;  x✝ : j ∈ univ
  --> ⊢ 2 / √π * (-√π * b i * (rexp (g i).e / ((g i).a * √(g i).a)) * (-√π * b j * (rexp (g j).e / ((g j).a * √(g j).a))) * (-1 / 2 * (kP (‖(g i).c - (g j).c‖ ^ 2) (1 / (g i).a - 1 / 2 + (1 / (g j).a - 1 / 2)) * (‖(g i).c - (g j).c‖ ^ 2 / (1 / (g i).a - 1 / 2 + (1 / (g j).a - 1 / 2)) - 3 / 2) / (1 / (g i).a - 1 / 2 + (1 / (g j).a - 1 / 2))))) = b i * b j * (g i).rk (g j)
  · rw [show 1 / (g i).a - 1 / 2 + (1 / (g j).a - 1 / 2) = 1 / (g i).a + 1 / (g j).a - 1 by ring, Gs.rk]
    generalize 1 / (g i).a + 1 / (g j).a - 1 = u
    --> u : ℝ
    --> ⊢ 2 / √π * (… * (-1 / 2 * (kP (‖(g i).c - (g j).c‖ ^ 2) u * (‖(g i).c - (g j).c‖ ^ 2 / u - 3 / 2) / u))) = b i * b j * (√π * (rexp (g i).e / ((g i).a * √(g i).a)) * (rexp (g j).e / ((g j).a * √(g j).a)) * (kP (‖(g i).c - (g j).c‖ ^ 2) u * (3 / 2 - ‖(g i).c - (g j).c‖ ^ 2 / u) / u))
    have : √π ≠ 0 := by positivity
    rw [div_mul_eq_mul_div, div_eq_iff this]; /-> ⊢ 2 * … = … * √π -/ ring
lemma kernel_main (N nA nJ nL : ℕ) (Z c : ℕ → ℝ) (R : ℕ → Space) (gJ gF : ℕ → Gs) (hJ : ∀ i < nJ, 0 < (gJ i).a ∧ (gJ i).a < 2) (hF : ∀ i < nL, 0 < (gF i).a ∧ (gF i).a < 2) :
    ∃ l : ℕ → ℝ, ∀ (x : Fin N → Space) (p : ℝ) (b : ℕ → ℝ),
    0 ≤ (1/2 * ∑ i, ∑ j, wl (‖x i - x j‖ ^ 2) - ∑ i, (∑ A ∈ range nA, Z A * wl (‖x i - R A‖ ^ 2) + lin nJ c (fun q => ga (gJ q)) (x i))
      + (1/2 * QF nA (fun A B => wl (‖R A - R B‖ ^ 2)) Z + ∑ A ∈ range nA, Z A * lin nJ c (fun q => ga (gJ q)) (R A) + 1/2 * QF nJ (fun i j => (gJ i).rk (gJ j)) c)) * p ^ 2
      + p * ∑ a ∈ range nL, (∑ i, ga (gF a) (x i) - l a) * b a + 1/2 * QF nL (fun i j => (gF i).rk (gF j)) b := by
  refine ⟨fun a => ∑ A ∈ range nA, Z A * ga (gF a) (R A) + ∑ q ∈ range nJ, c q * (gF a).rk (gJ q), fun x p b => ?_⟩
  --> x : Fin N → Space;  p : ℝ;  b : ℕ → ℝ
  --> ⊢ 0 ≤ … + p * ∑ a ∈ range nL, (∑ i, ga (gF a) (x i) - (fun a => ∑ A ∈ range nA, Z A * ga (gF a) (R A) + ∑ q ∈ range nJ, c q * (gF a).rk (gJ q)) a) * b a + …
  have := wl_psd (ι := Fin N ⊕ Fin nA) (κ := Fin nJ ⊕ Fin nL) (Sum.elim (fun _ => p) fun A => -p * Z A) (Sum.elim x fun A => R A)
    (Sum.elim (fun q => -p * c q) fun a => b a) (Sum.elim (fun q => gJ q) fun a => gF a) (by rintro (i | i); /-> i : Fin nJ  ⊢ 0 < (Sum.elim (fun q => gJ ↑q) (fun a => gF ↑a) (Sum.inl i)).a ∧ (Sum.elim (fun q => gJ ↑q) (fun a => gF ↑a) (Sum.inl i)).a < 2 -/ exacts [hJ i i.2, hF i i.2])
  simp only [Fintype.sum_sum_type, Sum.elim_inl, Sum.elim_inr, sum_add_distrib, norm_sub_rev (R _) (x _), rk_comm (gJ _) (gF _),
    sum_comm (s := (univ : Finset (Fin nA))) (t := (univ : Finset (Fin N))), sum_comm (s := (univ : Finset (Fin nA))) (t := (univ : Finset (Fin nL))),
    sum_comm (s := (univ : Finset (Fin N))) (t := (univ : Finset (Fin nL))), sum_comm (s := (univ : Finset (Fin nJ))) (t := (univ : Finset (Fin nL)))] at this
  simp only [mul_assoc, mul_left_comm (Z _) (-p), mul_left_comm (Z _) p, mul_left_comm (c _) (-p), mul_left_comm (b _) (-p), mul_left_comm (Z _) (b _), mul_left_comm (c _) (b _), ← mul_sum] at this
  simp only [QF, lin, Finset.sum_range, mul_comm (_ - _) (b _), mul_sub, mul_add, sum_add_distrib, sum_sub_distrib, mul_assoc, mul_comm (wl _), mul_comm (Gs.rk _ _), ← mul_sum]
  linarith
end

/-! ## Poincare, Hardy and radial inequalities -/
open MeasureTheory Finset Real Filter Topology
noncomputable section
def Po {α} [MeasurableSpace α] (μ : Measure α) (F D : α → ℝ) : Prop :=
  μ.real Set.univ * (∫ a, F a ^ 2 ∂μ) - (∫ a, F a ∂μ) ^ 2 ≤ μ.real Set.univ * ∫ a, D a ∂μ
lemma po1 {u u' : ℝ → ℝ} (hd : ∀ t, HasDerivAt u (u' t) t) (hc : Continuous u') {a b : ℝ} (h : a < b) :
    Po (volume.restrict (Set.Ioc a b)) u fun t => ((b - a) / 3.14 * u' t) ^ 2 := by
  have uc : Continuous u := continuous_iff_continuousAt.2 fun t => (hd t).continuousAt
  have hL := sub_pos.2 h
  --> hL : 0 < b - a
  simp only [Po, measureReal_restrict_apply_univ, volume_real_Ioc_of_le h.le, ← intervalIntegral.integral_of_le h.le]
  --> ⊢ ((b - a) * ∫ (a : ℝ) in a..b, u a ^ 2) - (∫ (a : ℝ) in a..b, u a) ^ 2 ≤ (b - a) * ∫ (a_1 : ℝ) in a..b, ((b - a) / 3.14 * u' a_1) ^ 2
  obtain ⟨m, hm⟩ : ∃ m, ∫ t in a..b, u t = (b - a) * m := ⟨_, (mul_div_cancel₀ _ hL.ne').symm⟩
  have hl : 0 < (b - a) / 3.14 := by positivity
  generalize el : (b - a) / 3.14 = l at hl
  --> l : ℝ;  el : (b - a) / 3.14 = l;  hl : 0 < l  ⊢ … ≤ (b - a) * ∫ (a : ℝ) in a..b, (l * u' a) ^ 2
  obtain ⟨U, dU, Ua, Ub⟩ : ∃ U : ℝ → ℝ, (∀ t, HasDerivAt U (u t - m) t) ∧ U a = 0 ∧ U b = 0 :=
    ⟨fun t => (∫ s in a..t, u s) - (t - a) * m, fun t => ((uc.integral_hasStrictDerivAt a t).hasDerivAt.sub (((hasDerivAt_id' t).sub_const a).mul_const m)).congr_deriv (by simp), by simp, by simp [hm]⟩
  have cp : ∀ t ∈ Set.Icc a b, cos ((t - (a + b) / 2) / l) ≠ 0 := fun t ht => (cos_pos_of_mem_Ioo ⟨by
    --> t : ℝ;  ht : t ∈ Set.Icc a b  ⊢ -(π / 2) < (t - (a + b) / 2) / l
    rw [lt_div_iff₀ hl]; norm_num at el; nlinarith [pi_gt_d2, ht.1], by rw [div_lt_iff₀ hl]; norm_num at el; nlinarith [pi_gt_d2, ht.2]⟩).ne'
  have d := fun t (ht : t ∈ Set.Icc a b) => (((dU t).fun_mul ((hd t).sub_const m)).const_mul 2).fun_add
    ((((hasDerivAt_tan (cp t ht)).comp t (((hasDerivAt_id' t).sub_const ((a + b) / 2)).div_const l)).fun_mul ((dU t).fun_mul (dU t))).div_const l)
  --> d : ∀ t ∈ Set.Icc a b, HasDerivAt (fun i => 2 * (U i * (u i - m)) + (tan ∘ fun x => (x - (a + b) / 2) / l) i * (U i * U i) / l) (2 * ((u t - m) * (u t - m) + U t * u' t) + (1 / cos ((t - (a + b) / 2) / l) ^ 2 * (1 / l) * (U t * U t) + (tan ∘ fun x => (x - (a + b) / 2) / l) t * ((u t - m) * U t + U t * (u t - m))) / l) t
  have k := intervalIntegral.integral_le_sub_of_hasDeriv_right_of_le (φ := fun t => u t ^ 2 - 2 * m * u t + m ^ 2 - (l * u' t) ^ 2) h.le
    (fun t ht => (d t ht).continuousAt.continuousWithinAt) (fun t ht => (d t (Set.Ioo_subset_Icc_self ht)).hasDerivWithinAt) (Continuous.integrableOn_Icc (by fun_prop)) fun t ht => by
    --> t : ℝ;  ht : t ∈ Set.Ioo a b
    --> ⊢ u t ^ 2 - 2 * m * u t + m ^ 2 - (l * u' t) ^ 2 ≤ 2 * ((u t - m) * (u t - m) + U t * u' t) + (1 / cos ((t - (a + b) / 2) / l) ^ 2 * (1 / l) * (U t * U t) + (tan ∘ fun x => (x - (a + b) / 2) / l) t * ((u t - m) * U t + U t * (u t - m))) / l
    simp only [Function.comp, ← inv_one_add_tan_sq (cp t (Set.Ioo_subset_Icc_self ht)), one_div, inv_inv]
    --> ⊢ … ≤ … + ((1 + tan ((t - (a + b) / 2) / l) ^ 2) * l⁻¹ * (U t * U t) + tan ((t - (a + b) / 2) / l) * ((u t - m) * U t + U t * (u t - m))) / l
    generalize tan _ = T
    --> T : ℝ  ⊢ … ≤ … + ((1 + T ^ 2) * l⁻¹ * (U t * U t) + T * ((u t - m) * U t + U t * (u t - m))) / l
    refine sub_nonneg.1 ((add_nonneg (sq_nonneg (u t - m + T * U t / l)) (sq_nonneg (U t / l + l * u' t))).trans_eq ?_); field_simp; /-> ⊢ ((u t - m) * l + T * U t) ^ 2 + (U t + l ^ 2 * u' t) ^ 2 = l ^ 2 * 2 * ((u t - m) ^ 2 + U t * u' t) + U t * (U t * (1 + T ^ 2) + (u t - m) * T * l * (1 + 1)) - l ^ 2 * (u t * (u t - m * 2) + m ^ 2 - l ^ 2 * u' t ^ 2) -/ ring
  --> k : ∫ (y : ℝ) in a..b, u y ^ 2 - 2 * m * u y + m ^ 2 - (l * u' y) ^ 2 ≤ 2 * (U b * (u b - m)) + (tan ∘ fun x => (x - (a + b) / 2) / l) b * (U b * U b) / l - (2 * (U a * (u a - m)) + (tan ∘ fun x => (x - (a + b) / 2) / l) a * (U a * U a) / l)
  rw [intervalIntegral.integral_sub, intervalIntegral.integral_add, intervalIntegral.integral_sub] at k
  --> k : (((∫ (x : ℝ) in a..b, u x ^ 2) - ∫ (x : ℝ) in a..b, 2 * m * u x) + ∫ (x : ℝ) in a..b, m ^ 2) - ∫ (x : ℝ) in a..b, (l * u' x) ^ 2 ≤ …
  · simp [Ua, Ub, hm] at k; rw [hm]; /-> k : (∫ (x : ℝ) in a..b, u x ^ 2) - 2 * m * ((b - a) * m) + (b - a) * m ^ 2 ≤ ∫ (x : ℝ) in a..b, (l * u' x) ^ 2  ⊢ ((b - a) * ∫ (a : ℝ) in a..b, u a ^ 2) - ((b - a) * m) ^ 2 ≤ (b - a) * ∫ (a : ℝ) in a..b, (l * u' a) ^ 2 -/ nlinarith
  --> k : ((∫ (x : ℝ) in a..b, u x ^ 2 - 2 * m * u x) + ∫ (x : ℝ) in a..b, m ^ 2) - ∫ (x : ℝ) in a..b, (l * u' x) ^ 2 ≤ …
  --> ⊢ IntervalIntegrable (fun x => u x ^ 2) volume a b
  all_goals exact Continuous.intervalIntegrable (by fun_prop) _ _
lemma po_prod {α β} [MeasurableSpace α] [MeasurableSpace β] {μ : Measure α} {ν : Measure β} [IsFiniteMeasure μ] [IsFiniteMeasure ν]
    (hm : 0 < μ.real Set.univ) (hn : 0 < ν.real Set.univ) {F D E : α × β → ℝ} (hF : BM F) (hD : BM D) (hE : BM E)
    (h1 : ∀ b, Po μ (fun a => F (a, b)) fun a => D (a, b)) (h2 : ∀ a, Po ν (fun b => F (a, b)) fun b => E (a, b)) : Po (μ.prod ν) F fun p => D p + E p := by
  letI : MeasureSpace α := ⟨μ⟩; letI : MeasureSpace β := ⟨ν⟩
  haveI : IsFiniteMeasure (volume : Measure α) := ‹IsFiniteMeasure μ›
  haveI : IsFiniteMeasure (volume : Measure β) := ‹IsFiniteMeasure ν›
  have H : ∀ {f : α × β → ℝ}, BM f → HI f (∫ p, f p ∂μ.prod ν) := fun h => ⟨h.int (μ.prod ν), rfl⟩
  have bG : BM fun a => ∫ b, F (a, b) := by simpa using hF.integral (μ := volume) measurable_const (integrable_const (1:ℝ))
  have bH : BM fun b => ∫ a, F (a, b) := by simpa using (hF.comp measurable_swap).integral (μ := volume) measurable_const (integrable_const (1:ℝ))
  have G2 := HI.mk (bG.sq.int _) rfl; have H2 := HI.mk (bH.sq.int _) rfl
  --> G2 : HI (fun x => (∫ (b : β), F (x, b)) ^ 2) (∫ (x : α), (∫ (b : β), F (x, b)) ^ 2)
  --> H2 : HI (fun x => (∫ (a : α), F (a, x)) ^ 2) (∫ (x : β), (∫ (a : α), F (a, x)) ^ 2)
  have G1 := (H hF).swap.inner; have H1 := (H hF).inner
  --> G1 : HI (fun y => ∫ (x : β), F ((x, y).2, (x, y).1)) (∫ (p : α × β), F p ∂μ.prod ν)
  --> H1 : HI (fun y => ∫ (x : α), F (x, y)) (∫ (p : α × β), F p ∂μ.prod ν)
  have oa : HI (fun _ : α => (1:ℝ)) (μ.real Set.univ) := ⟨by simp, by simp; /-> ⊢ volume.real Set.univ = μ.real Set.univ -/ rfl⟩
  --> oa : HI (fun x => 1) (μ.real Set.univ)
  have ob : HI (fun _ : β => (1:ℝ)) (ν.real Set.univ) := ⟨by simp, by simp; /-> ⊢ volume.real Set.univ = ν.real Set.univ -/ rfl⟩
  --> ob : HI (fun x => 1) (ν.real Set.univ)
  have a1 := (((H hF.sq).inner.cmul _).sub H2).le ((H hD).inner.cmul _) h1
  --> a1 : μ.real Set.univ * ∫ (p : α × β), F p ^ 2 ∂μ.prod ν - ∫ (x : β), (∫ (a : α), F (a, x)) ^ 2 ≤ μ.real Set.univ * ∫ (p : α × β), D p ∂μ.prod ν
  have a2 := (((H hF.sq).swap.inner.cmul _).sub G2).le ((H hE).swap.inner.cmul _) h2
  --> a2 : ν.real Set.univ * ∫ (p : α × β), F p ^ 2 ∂μ.prod ν - ∫ (x : α), (∫ (b : β), F (x, b)) ^ 2 ≤ ν.real Set.univ * ∫ (p : α × β), E p ∂μ.prod ν
  have FG := H (hF.mul (bG.comp measurable_fst)); have FH := H (hF.mul (bH.comp measurable_snd))
  --> FG : HI (fun x => F x * ∫ (b : β), F (x.1, b)) (∫ (p : α × β), F p * ∫ (b : β), F (p.1, b) ∂μ.prod ν)
  --> FH : HI (fun x => F x * ∫ (a : α), F (a, x.2)) (∫ (p : α × β), F p * ∫ (a : α), F (a, p.2) ∂μ.prod ν)
  rw [FG.swap.inner.eq G2 fun a => by simp only [integral_mul_const, pow_two]] at FG
  --> FG : HI (fun x => F x * ∫ (b : β), F (x.1, b)) (∫ (x : α), (∫ (b : β), F (x, b)) ^ 2)
  rw [FH.inner.eq H2 fun a => by simp only [integral_mul_const, pow_two]] at FH
  --> FH : HI (fun x => F x * ∫ (a : α), F (a, x.2)) (∫ (x : β), (∫ (a : α), F (a, x)) ^ 2)
  rw [Po, integral_add (hD.int _) (hE.int _), ← Set.univ_prod_univ, measureReal_prod_prod]
  --> ⊢ μ.real Set.univ * ν.real Set.univ * ∫ (a : α × β), F a ^ 2 ∂μ.prod ν - (∫ (a : α × β), F a ∂μ.prod ν) ^ 2 ≤ μ.real Set.univ * ν.real Set.univ * (∫ (a : α × β), D a ∂μ.prod ν + ∫ (a : α × β), E a ∂μ.prod ν)
  have F1 := H hF
  --> F1 : HI F (∫ (p : α × β), F p ∂μ.prod ν)
  generalize μ.real Set.univ = m at *; generalize ν.real Set.univ = n at *; generalize ∫ p, F p ∂μ.prod ν = I at *
  --> m : ℝ;  hm : 0 < m;  oa : HI (fun x => 1) m
  --> a1 : m * ∫ (p : α × β), F p ^ 2 ∂μ.prod ν - ∫ (x : β), (∫ (a : α), F (a, x)) ^ 2 ≤ m * ∫ (p : α × β), D p ∂μ.prod ν
  --> n : ℝ;  hn : 0 < n;  ob : HI (fun x => 1) n
  --> a2 : n * ∫ (p : α × β), F p ^ 2 ∂μ.prod ν - ∫ (x : α), (∫ (b : β), F (x, b)) ^ 2 ≤ n * ∫ (p : α × β), E p ∂μ.prod ν
  --> I : ℝ;  G1 : HI (fun y => ∫ (x : β), F ((x, y).2, (x, y).1)) I
  --> H1 : HI (fun y => ∫ (x : α), F (x, y)) I;  F1 : HI F I
  --> ⊢ m * n * ∫ (a : α × β), F a ^ 2 ∂μ.prod ν - I ^ 2 ≤ m * n * …
  have := (((((((((((H hF.sq).cmul ((m*n)^2)).add ((G2.prod ob).cmul (m^2))).add ((oa.prod H2).cmul (n^2))).add ((oa.prod ob).cmul (I ^ 2))).sub (FG.cmul (2*m*n*m))).sub (FH.cmul (2*m*n*n))).add
    (F1.cmul (2*m*n*I))).add ((G1.prod H1).cmul (2*m*n))).sub ((G1.prod ob).cmul (2*m*I))).sub ((oa.prod H1).cmul (2*n*I))).nonneg fun p =>
    (sq_nonneg (m * n * F p - m * (∫ b, F (p.1, b)) - n * (∫ a, F (a, p.2)) + I)).trans_eq (by ring)
  --> this : 0 ≤ (((m * n) ^ 2 * ∫ (p : α × β), F p ^ 2 ∂μ.prod ν + m ^ 2 * ((∫ (x : α), (∫ (b : β), F (x, b)) ^ 2) * n) + n ^ 2 * (m * ∫ (x : β), (∫ (a : α), F (a, x)) ^ 2) + I ^ 2 * (m * n) - 2 * m * n * m * ∫ (x : α), (∫ (b : β), F (x, b)) ^ 2) - 2 * m * n * n * ∫ (x : β), (∫ (a : α), F (a, x)) ^ 2) + 2 * m * n * I * I + 2 * m * n * (I * I) - 2 * m * I * (I * n) - 2 * n * I * (m * I)
  have : 0 ≤ m * n * (∫ p, F p ^ 2 ∂μ.prod ν) + I ^ 2 - m * (∫ a, (∫ b, F (a, b)) ^ 2) - n * ∫ b, (∫ a, F (a, b)) ^ 2 :=
    nonneg_of_mul_nonneg_right (this.trans_eq (by ring)) (mul_pos hm hn)
  nlinarith [mul_le_mul_of_nonneg_left a1 hn.le, mul_le_mul_of_nonneg_left a2 hm.le]
def e3 (p : ℝ × ℝ × ℝ) : Space := !₂[p.1, p.2.1, p.2.2]
lemma e3_mp : MeasurePreserving e3 :=
  (PiLp.volume_preserving_toLp (Fin 3)).comp (mp_cons.comp ((MeasurePreserving.id volume).prod ((volume_preserving_finTwoArrow ℝ).symm _)))
def iv (a b t : ℝ) : ℝ := if a < t ∧ t ≤ b then 1 else 0
def ind (lo hi : Fin 3 → ℝ) (v : Space) : ℝ := ∏ k, iv (lo k) (hi k) (v k)
lemma ind_eq (lo hi v) : ind lo hi v = if ∀ k, lo k < v k ∧ v k ≤ hi k then 1 else 0 := by simp [ind, iv, prod_boole]
lemma iv_mul (a b) (f : ℝ → ℝ) (t) : iv a b t * f t = (Set.Ioc a b).indicator f t := by simp [iv, Set.indicator_apply]
@[fun_prop] lemma iv_m (a b) : Measurable (iv a b) := Measurable.ite measurableSet_Ioc measurable_const measurable_const
lemma iv_nn (a b t) : 0 ≤ iv a b t := by unfold iv; split_ifs <;> simp
lemma iv_ftc {a b} (h : a ≤ b) {F f : ℝ → ℝ} (d : ∀ t, HasDerivAt F (f t) t) (c : Continuous f) : HI (fun t => iv a b t * f t) (F b - F a) := by
  simp only [iv_mul]; refine ⟨(integrable_indicator_iff measurableSet_Ioc).2 c.integrableOn_Ioc, ?_⟩
  --> ⊢ ∫ (x : ℝ), (Set.Ioc a b).indicator f x = F b - F a
  rw [integral_indicator measurableSet_Ioc, ← intervalIntegral.integral_of_le h, intervalIntegral.integral_eq_sub_of_hasDerivAt (fun t _ => d t) (c.intervalIntegrable _ _)]
lemma iv_hi {a b} (h : a ≤ b) : HI (iv a b) (b - a) := by simpa using iv_ftc h hasDerivAt_id' continuous_const
lemma ind_hi {lo hi : Fin 3 → ℝ} (h : ∀ k, lo k ≤ hi k) : HI (ind lo hi) (∏ k, (hi k - lo k)) := HI.sp fun k => iv_hi (h k)
lemma ind_bi (lo hi) : BI (ind lo hi) := ⟨⟨by unfold ind; fun_prop, 1, fun v => by rw [ind_eq]; /-> ⊢ |if ∀ (k : Fin 3), lo k < v.ofLp k ∧ v.ofLp k ≤ hi k then 1 else 0| ≤ 1 -/ split_ifs <;> simp⟩,
  (HI.sp (f := fun k => iv (lo k) (hi k)) fun k => ⟨((integrable_indicator_iff measurableSet_Ioc).2 (continuous_const (y := (1:ℝ))).integrableOn_Ioc).congr
    (ae_of_all _ fun t => (iv_mul _ _ _ t).symm.trans (mul_one _)), rfl⟩).i⟩
lemma poincare {lo hi : Fin 3 → ℝ} (h : ∀ k, lo k < hi k) {z} (hz : Nice z) :
    pot (ind lo hi) z - ip (ind lo hi) z ^ 2 / ∏ k, (hi k - lo k) ≤ ∫ v, ind lo hi v * ∑ k, ((hi k - lo k) / 3.14 * pd k z v) ^ 2 := by
  let μ := fun k => (volume : Measure ℝ).restrict (Set.Ioc (lo k) (hi k))
  have hm : ∀ k, (μ k).real Set.univ = hi k - lo k := fun k => by simp [μ, (h k).le]
  have hp : ∀ k, 0 < (μ k).real Set.univ := fun k => hm k ▸ sub_pos.2 (h k)
  have tr : ∀ f : Space → ℝ, BM f → ∫ v, ind lo hi v * f v = ∫ p, f (e3 p) ∂(μ 0).prod ((μ 1).prod (μ 2)) := fun f hf => by
    --> f : Space → ℝ;  hf : BM f
    --> ⊢ ∫ (v : Space), ind lo hi v * f v = ∫ (p : ℝ × ℝ × ℝ), f (e3 p) ∂(μ 0).prod ((μ 1).prod (μ 2))
    simp only [μ, Measure.prod_restrict]
    --> ⊢ ∫ (v : Space), ind lo hi v * f v = ∫ (p : ℝ × ℝ × ℝ) in Set.Ioc (lo 0) (hi 0) ×ˢ Set.Ioc (lo 1) (hi 1) ×ˢ Set.Ioc (lo 2) (hi 2), f (e3 p) ∂volume.prod (volume.prod volume)
    rw [← mp_int e3_mp ((ind_bi lo hi).mulM hf).i, ← integral_indicator (measurableSet_Ioc.prod (measurableSet_Ioc.prod measurableSet_Ioc))]
    --> ⊢ ∫ (x : ℝ × ℝ × ℝ), ind lo hi (e3 x) * f (e3 x) ∂volume = ∫ (x : ℝ × ℝ × ℝ), (Set.Ioc (lo 0) (hi 0) ×ˢ …).indicator (fun p => f (e3 p)) x ∂volume.prod (volume.prod volume)
    congr 1; ext p; /-> p : ℝ × ℝ × ℝ  ⊢ ind lo hi (e3 p) * f (e3 p) = … (fun p => f (e3 p)) p -/ simp [ind_eq, Set.indicator_apply, Fin.forall_fin_succ, e3]
  have line : ∀ k (f : ℝ → Space), (∀ t, f t = f 0 + t • EuclideanSpace.single k 1) → Po (μ k) (fun t => z (f t)) fun t => ((hi k - lo k) / 3.14 * pd k z (f t)) ^ 2 := fun k f hf => by
    --> k : Fin 3;  f : ℝ → Space;  hf : ∀ (t : ℝ), f t = f 0 + t • EuclideanSpace.single k 1
    --> ⊢ Po (μ k) (fun t => z (f t)) fun t => ((hi k - lo k) / 3.14 * pd k z (f t)) ^ 2
    generalize f 0 = w at hf; obtain rfl := funext hf
    --> w : Space
    --> hf : ∀ (t : ℝ), (fun x => w + x • EuclideanSpace.single k 1) t = w + t • EuclideanSpace.single k 1
    --> ⊢ Po (μ k) (fun t => z ((fun x => w + x • EuclideanSpace.single k 1) t)) fun t => ((hi k - lo k) / 3.14 * pd k z ((fun x => w + x • EuclideanSpace.single k 1) t)) ^ 2
    exact po1 (fun t => (hz.df _).hasFDerivAt.comp_hasDerivAt t (by simpa using ((hasDerivAt_id' t).smul_const (EuclideanSpace.single k (1:ℝ))).const_add w))
      (((hz.c.continuous_fderiv one_ne_zero).clm_apply continuous_const).comp (by fun_prop)) (h k)
  have bF := hz.b.bm.comp e3_mp.measurable
  --> bF : BM fun x => z (e3 x)
  have bD := fun k => ((BM.const ((hi k - lo k) / 3.14)).mul (hz.d k).bm).sq.comp e3_mp.measurable
  --> bD : ∀ (k : Fin 3), BM fun x => ((hi k - lo k) / 3.14 * pd k z (e3 x)) ^ 2
  have := po_prod (ν := (μ 1).prod (μ 2)) (hp 0) (by rw [← Set.univ_prod_univ, measureReal_prod_prod]; exact mul_pos (hp 1) (hp 2)) bF (bD 0) ((bD 1).add (bD 2))
    (fun b => line 0 (fun t => e3 (t, b)) fun t => by ext k; /-> b : ℝ × ℝ;  t : ℝ;  k : Fin 3  ⊢ (e3 (t, b)).ofLp k = (e3 (0, b) + t • EuclideanSpace.single 0 1).ofLp k -/ fin_cases k <;> simp [e3])
    (fun a => po_prod (hp 1) (hp 2) (bF.comp (measurable_prodMk_left (x := a))) ((bD 1).comp (measurable_prodMk_left (x := a))) ((bD 2).comp (measurable_prodMk_left (x := a)))
      (fun b => line 1 (fun t => e3 (a, t, b)) fun t => by ext k; fin_cases k <;> simp [e3]) (fun b => line 2 (fun t => e3 (a, b, t)) fun t => by ext k; /-> a b t : ℝ;  k : Fin 3  ⊢ (e3 (a, b, t)).ofLp k = (e3 (a, b, 0) + t • EuclideanSpace.single 2 1).ofLp k -/ fin_cases k <;> simp [e3]))
  --> this : Po ((μ 0).prod ((μ 1).prod (μ 2))) (fun x => z (e3 x)) fun p => ((hi 0 - lo 0) / 3.14 * pd 0 z (e3 p)) ^ 2 + (((hi 1 - lo 1) / 3.14 * pd 1 z (e3 p)) ^ 2 + ((hi 2 - lo 2) / 3.14 * pd 2 z (e3 p)) ^ 2)
  have vol : ((μ 0).prod ((μ 1).prod (μ 2))).real Set.univ = ∏ k, (hi k - lo k) := by
    simp only [← Set.univ_prod_univ, measureReal_prod_prod, hm, Fin.prod_univ_three, mul_assoc]
  have vp : 0 < ∏ k, (hi k - lo k) := prod_pos fun k _ => sub_pos.2 (h k)
  rw [Po, vol] at this
  --> this : (∏ k, (hi k - lo k)) * ∫ (a : ℝ × ℝ × ℝ), z (e3 a) ^ 2 ∂(μ 0).prod ((μ 1).prod (μ 2)) - (∫ (a : ℝ × ℝ × ℝ), z (e3 a) ∂(μ 0).prod ((μ 1).prod (μ 2))) ^ 2 ≤ (∏ k, (hi k - lo k)) * ∫ (a : ℝ × ℝ × ℝ), ((hi 0 - lo 0) / 3.14 * pd 0 z (e3 a)) ^ 2 + (((hi 1 - lo 1) / 3.14 * pd 1 z (e3 a)) ^ 2 + ((hi 2 - lo 2) / 3.14 * pd 2 z (e3 a)) ^ 2) ∂(μ 0).prod ((μ 1).prod (μ 2))
  rw [pot, ip, tr _ hz.b.bm, tr _ hz.b.bm.sq, tr _ (BM.sum _ fun k => ((BM.const _).mul (hz.d k).bm).sq)]
  --> ⊢ ∫ (p : ℝ × ℝ × ℝ), z (e3 p) ^ 2 ∂(μ 0).prod ((μ 1).prod (μ 2)) - (∫ (p : ℝ × ℝ × ℝ), z (e3 p) ∂(μ 0).prod ((μ 1).prod (μ 2))) ^ 2 / ∏ k, (hi k - lo k) ≤ ∫ (p : ℝ × ℝ × ℝ), ∑ i, ((hi i - lo i) / 3.14 * pd i z (e3 p)) ^ 2 ∂(μ 0).prod ((μ 1).prod (μ 2))
  refine le_of_mul_le_mul_left ?_ vp
  --> ⊢ (∏ k, (hi k - lo k)) * (… - …) ≤ (∏ k, (hi k - lo k)) * …
  simpa only [mul_sub, mul_div_cancel₀ _ vp.ne', Fin.sum_univ_three, add_assoc] using this
lemma iv_split {a b : ℝ} (h : a ≤ b) {n : ℕ} (hn : 0 < n) (t) : iv a b t = ∑ i ∈ range n, iv (a + (b - a) * i / n) (a + (b - a) * (i + 1 : ℕ) / n) t := by
  have e : ∀ a b, a ≤ b → iv a b t = (if t ≤ b then 1 else 0) - if t ≤ a then 1 else 0 := fun a b h => by unfold iv; /-> h✝ : a✝ ≤ b✝  ⊢ (if a < t ∧ t ≤ b then 1 else 0) = (if t ≤ b then 1 else 0) - if t ≤ a then 1 else 0 -/ grind
  have := sub_nonneg.2 h
  --> this : 0 ≤ b - a
  rw [sum_congr rfl fun i _ => e _ _ (by gcongr; simp), sum_range_sub (fun i : ℕ => if t ≤ a + (b - a) * i / n then (1:ℝ) else 0), e _ _ h]
  --> ⊢ ((if t ≤ b then 1 else 0) - if t ≤ a then 1 else 0) = (if t ≤ a + (b - a) * ↑n / ↑n then 1 else 0) - if t ≤ a + (b - a) * ↑0 / ↑n then 1 else 0
  simp [hn.ne']
lemma cell {lo hi : Fin 3 → ℝ} (h : ∀ k, lo k < hi k) {z} (hz : Nice z) {W H : Space → ℝ} (bW : BM W) (bH : BM H) {n : ℕ} (hn : 0 < n) (ws : ℕ → ℕ → ℕ → ℝ) {κ θ : ℝ}
    (P : Fin 3 → ℕ → ℝ) (hP : ∀ k i, P k i = lo k + (hi k - lo k) * i / n)
    (hW : ∀ i j l (v : Space), v 0 ∈ Set.Icc (P 0 i) (P 0 (i+1)) → v 1 ∈ Set.Icc (P 1 j) (P 1 (j+1)) → v 2 ∈ Set.Icc (P 2 l) (P 2 (l+1)) → W v ≤ ws i j l)
    (hw : ∀ i < n, ∀ j < n, ∀ l < n, ws i j l < κ) (hH : ∀ v : Space, (∀ k, v k ∈ Set.Icc (lo k) (hi k)) → H v ≤ -θ) (k0 : 0 ≤ κ) (hk : ∀ k, κ * (hi k - lo k) ^ 2 ≤ 4.9298 * θ) :
    ∫ v, ind lo hi v * (W v * z v ^ 2 + H v * kd z v) ≤
      (κ - n ^ 3 / ∑ i ∈ range n, ∑ j ∈ range n, ∑ l ∈ range n, 1 / (κ - ws i j l)) / (∏ k, (hi k - lo k)) * ip (ind lo hi) z ^ 2 := by
  have ib := ind_bi lo hi
  --> ib : BI (ind lo hi)
  have vp : 0 < ∏ k, (hi k - lo k) := prod_pos fun k _ => sub_pos.2 (h k)
  have s1 : ∀ k i, HI (iv (P k i) (P k (i+1))) ((hi k - lo k) / n) := fun k i => by
    --> k : Fin 3;  i : ℕ  ⊢ HI (iv (P k i) (P k (i + 1))) ((hi k - lo k) / ↑n)
    have := sub_pos.2 (h k)
    --> this : 0 < hi k - lo k
    exact (iv_hi (a := P k i) (b := P k (i+1)) (by rw [hP, hP]; gcongr; simp)).congr (fun _ => rfl) (by rw [hP, hP]; push_cast; /-> ⊢ lo k + (hi k - lo k) * (↑i + 1) / ↑n - (lo k + (hi k - lo k) * ↑i / ↑n) = (hi k - lo k) / ↑n -/ ring)
  generalize eS : ∑ i ∈ range n, ∑ j ∈ range n, ∑ l ∈ range n, 1 / (κ - ws i j l) = S
  --> S : ℝ;  eS : ∑ i ∈ range n, ∑ j ∈ range n, ∑ l ∈ range n, 1 / (κ - ws i j l) = S
  --> ⊢ … ≤ ((κ - ↑n ^ 3 / S) / ∏ k, (hi k - lo k)) * ip (ind lo hi) z ^ 2
  have a : ∀ t, (∫ v, ind lo hi v * (W v * z v ^ 2)) - κ * pot (ind lo hi) z + 2 * t * ip (ind lo hi) z ≤ t ^ 2 * (∏ k, (hi k - lo k)) / n ^ 3 * S := fun t => by
    --> t : ℝ
    --> ⊢ (∫ (v : Space), ind lo hi v * (W v * z v ^ 2)) - κ * pot (ind lo hi) z + 2 * t * ip (ind lo hi) z ≤ (t ^ 2 * ∏ k, (hi k - lo k)) / ↑n ^ 3 * S
    refine ((((ib.mul (bW.mulI hz.b.sq)).hi.sub ((ib.bm.pot hz.b).cmul κ)).add ((ib.ip hz.b).cmul (2 * t))).le
      (HI.sum (range n) fun i => HI.sum (range n) fun j => HI.sum (range n) fun l => (HI.sp3 (s1 0 i) (s1 1 j) (s1 2 l)).cmul (t ^ 2 / (κ - ws i j l))) fun v => ?_).trans_eq ?_
    --> v : Space
    --> ⊢ ind lo hi v * (W v * z v ^ 2) - κ * (ind lo hi v * z v ^ 2) + 2 * t * (ind lo hi v * z v) ≤ ∑ i ∈ range n, ∑ i_1 ∈ range n, ∑ i_2 ∈ range n, t ^ 2 / (κ - ws i i_1 i_2) * (iv (P 0 i) (P 0 (i + 1)) (v.ofLp 0) * iv (P 1 i_1) (P 1 (i_1 + 1)) (v.ofLp 1) * iv (P 2 i_2) (P 2 (i_2 + 1)) (v.ofLp 2))
    · have e : ind lo hi v = ∑ i ∈ range n, ∑ j ∈ range n, ∑ l ∈ range n, iv (P 0 i) (P 0 (i+1)) (v 0) * iv (P 1 j) (P 1 (j+1)) (v 1) * iv (P 2 l) (P 2 (l+1)) (v 2) := by
        simp only [← mul_sum, ← sum_mul, hP, ← iv_split (h _).le hn, ind, Fin.prod_univ_three]
      refine le_trans (b := (W v * z v ^ 2 - κ * z v ^ 2 + 2 * t * z v) * ind lo hi v) (le_of_eq (by ring)) ?_
      --> ⊢ (W v * z v ^ 2 - κ * z v ^ 2 + 2 * t * z v) * ind lo hi v ≤ …
      rw [e]; simp only [mul_sum]
      --> ⊢ ∑ x ∈ range n, ∑ x_1 ∈ range n, ∑ i ∈ range n, … * (iv (P 0 x) (P 0 (x + 1)) (v.ofLp 0) * iv (P 1 x_1) (P 1 (x_1 + 1)) (v.ofLp 1) * iv (P 2 i) (P 2 (i + 1)) (v.ofLp 2)) ≤ ∑ x ∈ range n, ∑ x_1 ∈ range n, ∑ x_2 ∈ range n, t ^ 2 / (κ - ws x x_1 x_2) * (iv (P 0 x) (P 0 (x + 1)) (v.ofLp 0) * iv (P 1 x_1) (P 1 (x_1 + 1)) (v.ofLp 1) * iv (P 2 x_2) (P 2 (x_2 + 1)) (v.ofLp 2))
      refine sum_le_sum fun i a => sum_le_sum fun j b => sum_le_sum fun l c => ?_
      --> i : ℕ;  a : i ∈ range n;  j : ℕ;  b : j ∈ range n;  l : ℕ;  c : l ∈ range n
      --> ⊢ … * (iv (P 0 i) (P 0 (i + 1)) (v.ofLp 0) * iv (P 1 j) (P 1 (j + 1)) (v.ofLp 1) * iv (P 2 l) (P 2 (l + 1)) (v.ofLp 2)) ≤ t ^ 2 / (κ - ws i j l) * (iv (P 0 i) (P 0 (i + 1)) (v.ofLp 0) * iv (P 1 j) (P 1 (j + 1)) (v.ofLp 1) * iv (P 2 l) (P 2 (l + 1)) (v.ofLp 2))
      unfold iv; split_ifs with p q r <;> simp only [mul_zero, mul_one, le_refl]
      --> p : P 0 i < v.ofLp 0 ∧ v.ofLp 0 ≤ P 0 (i + 1);  q : P 1 j < v.ofLp 1 ∧ v.ofLp 1 ≤ P 1 (j + 1)
      --> r : P 2 l < v.ofLp 2 ∧ v.ofLp 2 ≤ P 2 (l + 1)
      --> ⊢ W v * z v ^ 2 - κ * z v ^ 2 + 2 * t * z v ≤ t ^ 2 / (κ - ws i j l)
      have u := hW i j l v ⟨p.1.le, p.2⟩ ⟨q.1.le, q.2⟩ ⟨r.1.le, r.2⟩
      --> u : W v ≤ ws i j l
      have w := sub_pos.2 (hw i (mem_range.1 a) j (mem_range.1 b) l (mem_range.1 c))
      --> w : 0 < κ - ws i j l
      rw [le_div_iff₀ w]; /-> ⊢ (W v * z v ^ 2 - κ * z v ^ 2 + 2 * t * z v) * (κ - ws i j l) ≤ t ^ 2 -/ nlinarith [sq_nonneg (t - (κ - ws i j l) * z v), mul_le_mul_of_nonneg_right u (mul_nonneg (sq_nonneg (z v)) w.le)]
    --> ⊢ ∑ i ∈ range n, ∑ i_1 ∈ range n, ∑ i_2 ∈ range n, t ^ 2 / (κ - ws i i_1 i_2) * ((hi 0 - lo 0) / ↑n * ((hi 1 - lo 1) / ↑n) * ((hi 2 - lo 2) / ↑n)) = …
    rw [← eS, Fin.prod_univ_three]; sx; /-> ⊢ … = ∑ x ∈ range n, ∑ x_1 ∈ range n, ∑ i ∈ range n, t ^ 2 * ((hi 0 - lo 0) * (hi 1 - lo 1) * (hi 2 - lo 2)) / ↑n ^ 3 * (1 / (κ - ws x x_1 i)) -/ sring
  have b := ((ib.mul (bH.mulI hz.kd)).hi.add ((ib.mul (BI.sum univ fun k => ((hz.d k).cmul ((hi k - lo k) / 3.14)).sq)).hi.cmul κ)).le BI.zero.hi fun v => by
    --> v : Space
    --> ⊢ ind lo hi v * (H v * kd z v) + κ * (ind lo hi v * ∑ i, ((hi i - lo i) / 3.14 * pd i z v) ^ 2) ≤ 0
    rw [ind_eq]; split_ifs with p; swap; /-> p : ¬∀ (k : Fin 3), lo k < v.ofLp k ∧ v.ofLp k ≤ hi k  ⊢ 0 * (H v * kd z v) + κ * (0 * ∑ i, ((hi i - lo i) / 3.14 * pd i z v) ^ 2) ≤ 0 -/ simp
    --> p : ∀ (k : Fin 3), lo k < v.ofLp k ∧ v.ofLp k ≤ hi k
    --> ⊢ 1 * (H v * kd z v) + κ * (1 * ∑ i, ((hi i - lo i) / 3.14 * pd i z v) ^ 2) ≤ 0
    have := mul_le_mul_of_nonneg_right (hH v fun k => ⟨(p k).1.le, (p k).2⟩) (kd_nonneg z v)
    --> this : H v * kd z v ≤ -θ * kd z v
    have q := fun k => mul_le_mul_of_nonneg_right (hk k) (sq_nonneg (pd k z v))
    --> q : ∀ (k : Fin 3), κ * (hi k - lo k) ^ 2 * pd k z v ^ 2 ≤ 4.9298 * θ * pd k z v ^ 2
    simp only [kd, Fin.sum_univ_three] at this ⊢; norm_num at q ⊢; linarith [q 0, q 1, q 2]
  --> b : (∫ (x : Space), ind lo hi x * (H x * kd z x)) + κ * ∫ (x : Space), ind lo hi x * ∑ i, ((hi i - lo i) / 3.14 * pd i z x) ^ 2 ≤ ∫ (x : Space), 0
  have c := mul_le_mul_of_nonneg_left (poincare h hz) k0
  --> c : κ * (pot (ind lo hi) z - ip (ind lo hi) z ^ 2 / ∏ k, (hi k - lo k)) ≤ κ * ∫ (v : Space), ind lo hi v * ∑ k, ((hi k - lo k) / 3.14 * pd k z v) ^ 2
  have a := a (ip (ind lo hi) z * (n ^ 3 / S) / ∏ k, (hi k - lo k))
  --> a : … + 2 * (ip (ind lo hi) z * (↑n ^ 3 / S) / ∏ k, (hi k - lo k)) * ip (ind lo hi) z ≤ ((ip (ind lo hi) z * (↑n ^ 3 / S) / ∏ k, (hi k - lo k)) ^ 2 * ∏ k, (hi k - lo k)) / ↑n ^ 3 * S
  simp only [mul_add]; rw [integral_add (ib.mul (bW.mulI hz.b.sq)).i (ib.mul (bH.mulI hz.kd)).i]
  --> ⊢ (∫ (a : Space), ind lo hi a * (W a * z a ^ 2)) + ∫ (a : Space), ind lo hi a * (H a * kd z a) ≤ …
  rw [integral_zero] at b
  --> b : (∫ (x : Space), ind lo hi x * (H x * kd z x)) + κ * ∫ (x : Space), ind lo hi x * ∑ i, ((hi i - lo i) / 3.14 * pd i z x) ^ 2 ≤ 0
  generalize ∏ k, (hi k - lo k) = V at *
  --> V : ℝ;  vp : 0 < V
  --> a✝ : ∀ (t : ℝ), (∫ (v : Space), ind lo hi v * (W v * z v ^ 2)) - κ * pot (ind lo hi) z + 2 * t * ip (ind lo hi) z ≤ t ^ 2 * V / ↑n ^ 3 * S
  --> c : κ * (pot (ind lo hi) z - ip (ind lo hi) z ^ 2 / V) ≤ …
  --> a : … + 2 * (ip (ind lo hi) z * (↑n ^ 3 / S) / V) * ip (ind lo hi) z ≤ (ip (ind lo hi) z * (↑n ^ 3 / S) / V) ^ 2 * V / ↑n ^ 3 * S
  --> ⊢ … ≤ (κ - ↑n ^ 3 / S) / V * ip (ind lo hi) z ^ 2
  have e : (ip (ind lo hi) z * (n ^ 3 / S) / V) ^ 2 * V / n ^ 3 * S = ip (ind lo hi) z ^ 2 * (n ^ 3 / S) / V := by
    by_cases s : S = 0
    --> s : S = 0
    · simp [s]
    --> s : ¬S = 0
    field_simp
  rw [e] at a; simp only [div_eq_mul_inv] at a b c ⊢; /-> a : … + 2 * (ip (ind lo hi) z * (↑n ^ 3 * S⁻¹) * V⁻¹) * ip (ind lo hi) z ≤ ip (ind lo hi) z ^ 2 * (↑n ^ 3 * S⁻¹) * V⁻¹;  b : … + κ * ∫ (x : Space), ind lo hi x * ∑ x_1, ((hi x_1 - lo x_1) * 3.14⁻¹ * pd x_1 z x) ^ 2 ≤ 0;  c : κ * (pot (ind lo hi) z - ip (ind lo hi) z ^ 2 * V⁻¹) ≤ κ * ∫ (v : Space), ind lo hi v * ∑ x, ((hi x - lo x) * 3.14⁻¹ * pd x z v) ^ 2  ⊢ … ≤ (κ - ↑n ^ 3 * S⁻¹) * V⁻¹ * ip (ind lo hi) z ^ 2 -/ linarith
lemma cover {Φ : Space → ℝ} (hΦ : BI Φ) (n) (lo hi : ℕ → Fin 3 → ℝ) (h : ∀ c < n, ∀ k, -32 ≤ lo c k ∧ lo c k < hi c k ∧ hi c k ≤ 32)
    (hd : ∀ c < n, ∀ d < c, ∃ k, hi c k ≤ lo d k ∨ hi d k ≤ lo c k) (hv : ∑ c ∈ range n, ∏ k, (hi c k - lo c k) = 262144)
    (ho : ∀ v : Space, 1024 ≤ ‖v‖ ^ 2 → Φ v ≤ 0) : ∫ v, Φ v ≤ ∑ c ∈ range n, ∫ v, ind (lo c) (hi c) v * Φ v := by
  have k := (ind_hi (lo := fun _ => -32) (hi := fun _ => 32) (by simp)).sub (HI.sum' (range n) fun c hc => ind_hi fun k => (h c (mem_range.1 hc) k).2.1.le)
  --> k : HI (fun x => ind (fun x => -32) (fun x => 32) x - ∑ i ∈ range n, ind (lo i) (hi i) x) (∏ k, (32 - -32) - ∑ i ∈ range n, ∏ k, (hi i k - lo i k))
  have := (integral_eq_zero_iff_of_nonneg (fun v => by
    --> v : Space  ⊢ 0 v ≤ ind (fun x => -32) (fun x => 32) v - ∑ i ∈ range n, ind (lo i) (hi i) v
    refine sub_nonneg.2 ?_
    --> ⊢ ∑ i ∈ range n, ind (lo i) (hi i) v ≤ ind (fun x => -32) (fun x => 32) v
    by_cases e : ∃ c < n, ∀ k, lo c k < v k ∧ v k ≤ hi c k
    --> e : ∃ c < n, ∀ (k : Fin 3), lo c k < v.ofLp k ∧ v.ofLp k ≤ hi c k
    · obtain ⟨c, hc, e⟩ := e
      --> c : ℕ;  hc : c < n;  e : ∀ (k : Fin 3), lo c k < v.ofLp k ∧ v.ofLp k ≤ hi c k
      rw [sum_eq_single_of_mem c (mem_range.2 hc), ind_eq, ind_eq, if_pos e, if_pos fun k => by have := h c hc k; have := e k; /-> k : Fin 3;  this✝ : -32 ≤ lo c k ∧ lo c k < hi c k ∧ hi c k ≤ 32;  this : lo c k < v.ofLp k ∧ v.ofLp k ≤ hi c k  ⊢ -32 < v.ofLp k ∧ v.ofLp k ≤ 32 -/ constructor <;> linarith]
      --> ⊢ ∀ b ∈ range n, b ≠ c → ind (lo b) (hi b) v = 0
      intro d hd' ne; rw [ind_eq, if_neg]; intro f
      --> d : ℕ;  hd' : d ∈ range n;  ne : d ≠ c;  f : ∀ (k : Fin 3), lo d k < v.ofLp k ∧ v.ofLp k ≤ hi d k
      --> ⊢ False
      rcases ne.lt_or_gt with l | l
      --> l : d < c
      · obtain ⟨k, q | q⟩ := hd c hc d l <;> linarith [e k, f k]
      --> l : c < d
      · obtain ⟨k, q | q⟩ := hd d (mem_range.1 hd') c l <;> linarith [e k, f k]
    --> e : ¬∃ c < n, ∀ (k : Fin 3), lo c k < v.ofLp k ∧ v.ofLp k ≤ hi c k
    rw [sum_eq_zero fun c hc => by rw [ind_eq, if_neg fun f => e ⟨c, mem_range.1 hc, f⟩], ind_eq]; split_ifs <;> simp) k.i).1 (by rw [k.e, hv]; /-> ⊢ ∏ k, (32 - -32) - 262144 = 0 -/ norm_num)
  --> this : (fun x => ind (fun x => -32) (fun x => 32) x - ∑ i ∈ range n, ind (lo i) (hi i) x) =ᵐ[volume] 0
  refine hΦ.hi.le_ae (HI.sum _ fun c => ((ind_bi _ _).mul hΦ).hi) ?_
  --> ⊢ ∀ᵐ (x : Space), Φ x ≤ ∑ i ∈ range n, ind (lo i) (hi i) x * Φ x
  filter_upwards [this] with v e
  --> v : Space;  e : ind (fun x => -32) (fun x => 32) v - ∑ i ∈ range n, ind (lo i) (hi i) v = 0 v
  --> ⊢ Φ v ≤ ∑ i ∈ range n, ind (lo i) (hi i) v * Φ v
  rw [← sum_mul, ← sub_eq_zero.1 e, ind_eq]; split_ifs with p; /-> p : ∀ (k : Fin 3), -32 < v.ofLp k ∧ v.ofLp k ≤ 32  ⊢ Φ v ≤ 1 * Φ v -/ simp
  --> p : ¬∀ (k : Fin 3), -32 < v.ofLp k ∧ v.ofLp k ≤ 32  ⊢ Φ v ≤ 0 * Φ v
  rw [zero_mul]; apply ho; by_contra q; refine p fun k => ?_
  --> q : ¬1024 ≤ ‖v‖ ^ 2;  k : Fin 3  ⊢ -32 < v.ofLp k ∧ v.ofLp k ≤ 32
  have : |v k| ≤ ‖v‖ := PiLp.norm_apply_le v k
  have := abs_lt.1 (this.trans_lt (show ‖v‖ < 32 by nlinarith)); /-> this : -32 < v.ofLp k ∧ v.ofLp k < 32 -/ exact ⟨this.1, this.2.le⟩
def gbx (c a b l h : ℝ) : ℝ := if 0 < c then g1 a b (max l (min h (b / a))) else min (g1 a b l) (g1 a b h)
lemma ga_box {g : Gs} (ha : 0 < g.a) (c) {l0 h0 l1 h1 l2 h2} {v : Space} (p : v 0 ∈ Set.Icc l0 h0) (q : v 1 ∈ Set.Icc l1 h1) (r : v 2 ∈ Set.Icc l2 h2) :
    c * ga g v ≤ c * gbx c g.a g.x l0 h0 * gbx c g.a g.y l1 h1 * gbx c g.a g.z l2 h2 := by
  have up : ∀ {l h t} b, t ∈ Set.Icc l h → g1 g.a b t ≤ g1 g.a b (max l (min h (b / g.a))) := fun {l h t} b ⟨x, y⟩ => by
    --> l h t b : ℝ;  x✝ : t ∈ Set.Icc l h;  x : l ≤ t;  y : t ≤ h
    --> ⊢ g1 g.a b t ≤ g1 g.a b (max l (min h (b / g.a)))
    obtain ⟨m, rfl⟩ : ∃ m, b = g.a * m := ⟨_, (mul_div_cancel₀ _ ha.ne').symm⟩
    --> ⊢ g1 g.a (g.a * m) t ≤ g1 g.a (g.a * m) (max l (min h (g.a * m / g.a)))
    rw [mul_div_cancel_left₀ _ ha.ne']; refine exp_le_exp.2 ?_
    --> ⊢ -g.a * t ^ 2 + 2 * (g.a * m) * t ≤ -g.a * max l (min h m) ^ 2 + 2 * (g.a * m) * max l (min h m)
    have : (max l (min h m) - m) ^ 2 ≤ (t - m) ^ 2 := by simp only [max_def, min_def]; /-> ⊢ ((if l ≤ if h ≤ m then h else m then if h ≤ m then h else m else l) - m) ^ 2 ≤ (t - m) ^ 2 -/ split_ifs <;> nlinarith [sq_nonneg (t - m)]
    nlinarith
  have dn : ∀ {l h t} b, t ∈ Set.Icc l h → min (g1 g.a b l) (g1 g.a b h) ≤ g1 g.a b t := fun {l h t} b ⟨x, y⟩ => by
    --> l h t b : ℝ;  x✝ : t ∈ Set.Icc l h;  x : l ≤ t;  y : t ≤ h
    --> ⊢ min (g1 g.a b l) (g1 g.a b h) ≤ g1 g.a b t
    rcases le_total (g.a * t) b with w | w
    --> w : g.a * t ≤ b
    · exact min_le_of_left_le (exp_le_exp.2 (by nlinarith [mul_nonneg ha.le (sq_nonneg (t - l))]))
    --> w : b ≤ g.a * t
    · exact min_le_of_right_le (exp_le_exp.2 (by nlinarith [mul_nonneg ha.le (sq_nonneg (t - h))]))
  rw [ga_g1, mul_assoc c, mul_assoc c]; unfold gbx; split_ifs with s
  --> s : 0 < c
  --> ⊢ c * (g1 g.a g.x (v.ofLp 0) * g1 g.a g.y (v.ofLp 1) * g1 g.a g.z (v.ofLp 2)) ≤ c * (g1 g.a g.x (max l0 (min h0 (g.x / g.a))) * g1 g.a g.y (max l1 (min h1 (g.y / g.a))) * g1 g.a g.z (max l2 (min h2 (g.z / g.a))))
  · exact mul_le_mul_of_nonneg_left (mul_le_mul (mul_le_mul (up _ p) (up _ q) (g1_pos _ _ _).le (g1_pos _ _ _).le) (up _ r) (g1_pos _ _ _).le (by unfold g1; positivity)) s.le
  --> s : ¬0 < c
  --> ⊢ c * (g1 g.a g.x (v.ofLp 0) * g1 g.a g.y (v.ofLp 1) * g1 g.a g.z (v.ofLp 2)) ≤ c * (min (g1 g.a g.x l0) (g1 g.a g.x h0) * min (g1 g.a g.y l1) (g1 g.a g.y h1) * min (g1 g.a g.z l2) (g1 g.a g.z h2))
  · exact mul_le_mul_of_nonpos_left (mul_le_mul (mul_le_mul (dn _ p) (dn _ q) (by unfold g1; positivity) (g1_pos _ _ _).le) (dn _ r) (by unfold g1; positivity) (by unfold g1; positivity)) (not_lt.1 s)
lemma ga_far {g : Gs} (ha : 0 < g.a) (c : ℝ) {v : Space} (h : 1024 ≤ ‖v‖ ^ 2) : c * ga g v ≤ |c| * exp (2 * g.e - 512 * g.a) := by
  refine mul_le_mul (le_abs_self _) ?_ (ga_pos _ _).le (abs_nonneg _)
  --> ⊢ ga g v ≤ rexp (2 * g.e - 512 * g.a)
  have := exp_le_exp.1 (ga_le (g := ⟨g.a / 2, g.x, g.y, g.z⟩) (half_pos ha) v)
  --> this : -{ a := g.a / 2, x := g.x, y := g.y, z := g.z }.a * (v.ofLp 0 ^ 2 + v.ofLp 1 ^ 2 + v.ofLp 2 ^ 2) + 2 * ({ a := g.a / 2, x := g.x, y := g.y, z := g.z }.x * v.ofLp 0 + { a := g.a / 2, x := g.x, y := g.y, z := g.z }.y * v.ofLp 1 + { a := g.a / 2, x := g.x, y := g.y, z := g.z }.z * v.ofLp 2) ≤ { a := g.a / 2, x := g.x, y := g.y, z := g.z }.e
  rw [show Gs.e ⟨g.a / 2, g.x, g.y, g.z⟩ = 2 * g.e by simp only [Gs.e]; ring] at this
  --> this : … ≤ 2 * g.e
  rw [nsq] at h; refine exp_le_exp.2 ?_; dsimp only at this; /-> h : 1024 ≤ v.ofLp 0 ^ 2 + v.ofLp 1 ^ 2 + v.ofLp 2 ^ 2;  this : -(g.a / 2) * … + 2 * (g.x * v.ofLp 0 + g.y * v.ofLp 1 + g.z * v.ofLp 2) ≤ 2 * g.e  ⊢ -g.a * (v.ofLp 0 ^ 2 + v.ofLp 1 ^ 2 + v.ofLp 2 ^ 2) + 2 * (g.x * v.ofLp 0 + g.y * v.ofLp 1 + g.z * v.ofLp 2) ≤ 2 * g.e - 512 * g.a -/ nlinarith

lemma hardy {z} (hz : Nice z) (R : Space) {κ η : ℝ} (hκ : 0 ≤ κ) (hη : 0 < η) {U} (bU : BM U)
    (hU : ∀ v, U v ≤ exp (-κ * ‖v - R‖ ^ 2) * ((‖v - R‖ ^ 2 + 6 * η) / (‖v - R‖ ^ 2 + η) ^ 2)) :
    pot U z ≤ 8 * ip (fun v => exp (-κ * ‖v - R‖ ^ 2)) (kd z) + 4 * κ * pot (fun v => exp (-κ * ‖v - R‖ ^ 2)) z := by
  have be : BM fun v : Space => exp (-κ * ‖v - R‖ ^ 2) := bm_gs (by fun_prop) hκ
  have bq : BM fun v : Space => (‖v - R‖ ^ 2 + η)⁻¹ := ⟨by fun_prop, η⁻¹, fun v => by rw [abs_of_pos (by positivity)]; gcongr; /-> v : Space  ⊢ η ≤ ‖v - R‖ ^ 2 + η -/ simp⟩
  have b2 : ∀ k, BM fun v : Space => (v k - R k) ^ 2 * (‖v - R‖ ^ 2 + η)⁻¹ := fun k => ⟨by fun_prop, 1, fun v => by
    --> k : Fin 3;  v : Space  ⊢ |(v.ofLp k - R.ofLp k) ^ 2 * (‖v - R‖ ^ 2 + η)⁻¹| ≤ 1
    have : |v k - R k| ≤ ‖v - R‖ := PiLp.norm_apply_le (v - R) k
    rw [abs_of_nonneg (by positivity), mul_inv_le_iff₀ (by positivity), ← sq_abs]; /-> ⊢ |v.ofLp k - R.ofLp k| ^ 2 ≤ 1 * (‖v - R‖ ^ 2 + η) -/ nlinarith [abs_nonneg (v k - R k)]⟩
  have b1 : ∀ k, BM fun v : Space => (v k - R k) * (‖v - R‖ ^ 2 + η)⁻¹ := fun k => by
    --> k : Fin 3  ⊢ BM fun v => (v.ofLp k - R.ofLp k) * (‖v - R‖ ^ 2 + η)⁻¹
    obtain ⟨C, hC⟩ := ((b2 k).mul bq).b
    --> C : ℝ
    --> hC : ∀ (x : Space), |(x.ofLp k - R.ofLp k) ^ 2 * (‖x - R‖ ^ 2 + η)⁻¹ * (‖x - R‖ ^ 2 + η)⁻¹| ≤ C
    exact ⟨by fun_prop, √C, fun v => abs_le_sqrt (le_trans (le_of_eq (by ring)) ((le_abs_self _).trans (hC v)))⟩
  have d := fun k (v : Space) => (((((hasFDerivAt_id (𝕜 := ℝ) v).sub_const R).norm_sq).const_mul (-κ)).exp).fun_mul (((coord_fd k v).sub_const (R k)).fun_mul
    ((hasDerivAt_inv (x := ‖v - R‖ ^ 2 + η) (by positivity)).comp_hasFDerivAt v ((((hasFDerivAt_id (𝕜 := ℝ) v).sub_const R).norm_sq).add_const η)))
  have bd := fun k => be.mul (bq.sub (((BM.const 2).mul (b2 k)).mul ((BM.const κ).add bq)))
  --> bd : ∀ (k : Fin 3), BM fun x => rexp (-κ * ‖x - R‖ ^ 2) * ((‖x - R‖ ^ 2 + η)⁻¹ - 2 * ((x.ofLp k - R.ofLp k) ^ 2 * (‖x - R‖ ^ 2 + η)⁻¹) * (κ + (‖x - R‖ ^ 2 + η)⁻¹))
  have zz := hz.mul hz
  --> zz : Nice fun v => z v * z v
  have e := fun k => ibp (f := fun v => exp (-κ * ‖v - R‖ ^ 2) * ((v k - R k) * (‖v - R‖ ^ 2 + η)⁻¹)) zz k (fun v => (d k v).differentiableAt) (fun v => by
    --> k : Fin 3;  v : Space
    --> ⊢ pd k (fun v => rexp (-κ * ‖v - R‖ ^ 2) * ((v.ofLp k - R.ofLp k) * (‖v - R‖ ^ 2 + η)⁻¹)) v = rexp (-κ * ‖v - R‖ ^ 2) * ((‖v - R‖ ^ 2 + η)⁻¹ - 2 * ((v.ofLp k - R.ofLp k) ^ 2 * (‖v - R‖ ^ 2 + η)⁻¹) * (κ + (‖v - R‖ ^ 2 + η)⁻¹))
    refine (congrArg (fun L : Space →L[ℝ] ℝ => L (EuclideanSpace.single k 1)) (d k v).fderiv).trans ?_
    simp [EuclideanSpace.inner_single_right]; field_simp; ring) (be.mul (b1 k)) (bd k)
  --> e : ∀ (k : Fin 3), ip (fun v => rexp (-κ * ‖v - R‖ ^ 2) * ((v.ofLp k - R.ofLp k) * (‖v - R‖ ^ 2 + η)⁻¹)) (pd k fun v => z v * z v) = -ip (fun x => rexp (-κ * ‖x - R‖ ^ 2) * ((‖x - R‖ ^ 2 + η)⁻¹ - 2 * ((x.ofLp k - R.ofLp k) ^ 2 * (‖x - R‖ ^ 2 + η)⁻¹) * (κ + (‖x - R‖ ^ 2 + η)⁻¹))) fun v => z v * z v
  have := (bU.pot hz.b).le ((((be.mulI hz.kd).hi.cmul 8).add ((be.pot hz.b).cmul (4 * κ))).add
    ((HI.sum univ fun k => (((be.mul (b1 k)).mulI (zz.d k)).hi.add ((bd k).mulI zz.b).hi).congr (fun _ => rfl) (eq_neg_iff_add_eq_zero.1 (e k))).cmul 2)) fun v => by
    --> v : Space
    --> ⊢ U v * z v ^ 2 ≤ 8 * (rexp (-κ * ‖v - R‖ ^ 2) * kd z v) + 4 * κ * (rexp (-κ * ‖v - R‖ ^ 2) * z v ^ 2) + 2 * ∑ i, (rexp (-κ * ‖v - R‖ ^ 2) * ((v.ofLp i - R.ofLp i) * (‖v - R‖ ^ 2 + η)⁻¹) * pd i (fun v => z v * z v) v + rexp (-κ * ‖v - R‖ ^ 2) * ((‖v - R‖ ^ 2 + η)⁻¹ - 2 * ((v.ofLp i - R.ofLp i) ^ 2 * (‖v - R‖ ^ 2 + η)⁻¹) * (κ + (‖v - R‖ ^ 2 + η)⁻¹)) * (z v * z v))
    refine (mul_le_mul_of_nonneg_right (hU v) (sq_nonneg _)).trans (sub_nonneg.1 ?_)
    --> ⊢ 0 ≤ … - rexp (-κ * ‖v - R‖ ^ 2) * ((‖v - R‖ ^ 2 + 6 * η) / (‖v - R‖ ^ 2 + η) ^ 2) * z v ^ 2
    have : 0 ≤ exp (-κ * ‖v - R‖ ^ 2) * (∑ k, (2 * pd k z v + (v k - R k) * z v / (‖v - R‖ ^ 2 + η)) ^ 2 + 4 * κ * η * z v ^ 2 / (‖v - R‖ ^ 2 + η)) := by positivity
    refine this.trans_eq ?_
    --> ⊢ rexp (-κ * ‖v - R‖ ^ 2) * (∑ k, (2 * pd k z v + (v.ofLp k - R.ofLp k) * z v / (‖v - R‖ ^ 2 + η)) ^ 2 + 4 * κ * η * z v ^ 2 / (‖v - R‖ ^ 2 + η)) = …
    generalize exp (-κ * ‖v - R‖ ^ 2) = E
    --> E : ℝ
    --> ⊢ E * … = 8 * (E * kd z v) + 4 * κ * (E * z v ^ 2) + 2 * ∑ i, (E * … * pd i (fun v => z v * z v) v + E * … * (z v * z v)) - E * … * z v ^ 2
    simp only [Fin.sum_univ_three, kd, pd_mul hz.df hz.df, dsq]
    generalize v 0 - R 0 = a; generalize v 1 - R 1 = b; generalize v 2 - R 2 = c; field_simp; /-> a b c : ℝ  ⊢ (long) -/ ring
  --> this : pot U z ≤ (8 * ∫ (x : Space), rexp (-κ * ‖x - R‖ ^ 2) * kd z x) + 4 * κ * pot (fun v => rexp (-κ * ‖v - R‖ ^ 2)) z + 2 * ∑ i, 0
  simpa only [sum_const_zero, mul_zero, add_zero, ip] using this
lemma hardy0 {z} (hz : Nice z) (R : Space) : pot (fun v => 1 / ‖v - R‖ ^ 2) z ≤ 8 * kin z := by
  by_cases hi : Integrable fun v => 1 / ‖v - R‖ ^ 2 * z v ^ 2
  swap; rw [pot, integral_undef hi]; /-> hi : ¬Integrable (fun v => 1 / ‖v - R‖ ^ 2 * z v ^ 2) volume  ⊢ 0 ≤ 8 * kin z -/ linarith [hz.kin.nonneg (kd_nonneg z)]
  --> hi : Integrable (fun v => 1 / ‖v - R‖ ^ 2 * z v ^ 2) volume
  have bU : ∀ η : ℝ, 0 < η → BM fun v : Space => ‖v - R‖ ^ 2 / (‖v - R‖ ^ 2 + η) ^ 2 := fun η h => ⟨by fun_prop, 1 / η, fun v => by
    --> η : ℝ;  h : 0 < η;  v : Space  ⊢ |‖v - R‖ ^ 2 / (‖v - R‖ ^ 2 + η) ^ 2| ≤ 1 / η
    rw [abs_of_nonneg (by positivity), div_le_div_iff₀ (by positivity) h]; /-> ⊢ ‖v - R‖ ^ 2 * η ≤ 1 * (‖v - R‖ ^ 2 + η) ^ 2 -/ nlinarith [sq_nonneg (‖v - R‖ ^ 2), sq_nonneg ‖v - R‖]⟩
  refine le_of_tendsto (tendsto_integral_filter_of_dominated_convergence (l := 𝓝[>] (0:ℝ)) _ (eventually_nhdsWithin_of_forall fun η h => ((bU η h).pot hz.b).i.1)
    (eventually_nhdsWithin_of_forall fun η (h : 0 < η) => ae_of_all _ fun v => ?_) hi (ae_of_all _ fun v => ?_)) (eventually_nhdsWithin_of_forall fun η (h : 0 < η) => ?_)
  --> η : ℝ;  h : 0 < η;  v : Space
  --> ⊢ ‖‖v - R‖ ^ 2 / (‖v - R‖ ^ 2 + η) ^ 2 * z v ^ 2‖ ≤ 1 / ‖v - R‖ ^ 2 * z v ^ 2
  · by_cases e : ‖v - R‖ = 0; /-> e : ‖v - R‖ = 0 -/ simp [e]
    --> e : ¬‖v - R‖ = 0
    rw [Real.norm_of_nonneg (by positivity)]; refine mul_le_mul_of_nonneg_right ?_ (sq_nonneg _)
    --> ⊢ ‖v - R‖ ^ 2 / (‖v - R‖ ^ 2 + η) ^ 2 ≤ 1 / ‖v - R‖ ^ 2
    rw [div_le_div_iff₀ (by positivity) (by positivity)]; /-> ⊢ ‖v - R‖ ^ 2 * ‖v - R‖ ^ 2 ≤ 1 * (‖v - R‖ ^ 2 + η) ^ 2 -/ nlinarith [sq_nonneg ‖v - R‖]
  --> v : Space
  --> ⊢ Tendsto (fun n => ‖v - R‖ ^ 2 / (‖v - R‖ ^ 2 + n) ^ 2 * z v ^ 2) (𝓝[>] 0) (𝓝 ((fun v => 1 / ‖v - R‖ ^ 2) v * z v ^ 2))
  · by_cases e : ‖v - R‖ = 0; simp [e]
    --> e : ¬‖v - R‖ = 0
    have : ContinuousAt (fun η => ‖v - R‖ ^ 2 / (‖v - R‖ ^ 2 + η) ^ 2 * z v ^ 2) 0 := by fun_prop (disch := positivity)
    convert this.tendsto.mono_left nhdsWithin_le_nhds using 2; rw [add_zero]; /-> ⊢ (fun v => 1 / ‖v - R‖ ^ 2) v * z v ^ 2 = ‖v - R‖ ^ 2 / (‖v - R‖ ^ 2) ^ 2 * z v ^ 2 -/ field_simp
  --> η : ℝ;  h : 0 < η  ⊢ ∫ (a : Space), ‖a - R‖ ^ 2 / (‖a - R‖ ^ 2 + η) ^ 2 * z a ^ 2 ≤ 8 * kin z
  · simpa [pot, ip, kin] using hardy hz R le_rfl h (bU η h) fun v => by simp only [neg_zero, zero_mul, exp_zero, one_mul]; gcongr; /-> v : Space  ⊢ ‖v - R‖ ^ 2 ≤ ‖v - R‖ ^ 2 + 6 * η -/ linarith
lemma hardyG {z} (hz : Nice z) (R : Space) {κ a : ℝ} (hκ : 0 ≤ κ) (ha : κ < a) :
    pot (fun v => exp (-a * ‖v - R‖ ^ 2)) z ≤ 1.75 / (a - κ) * (ip (fun v => exp (-κ * ‖v - R‖ ^ 2)) (kd z) + κ / 2 * pot (fun v => exp (-κ * ‖v - R‖ ^ 2)) z) := by
  obtain ⟨b, hb, rfl⟩ := exists_pos_add_of_lt' ha
  --> b : ℝ;  hb : 0 < b;  ha : κ < κ + b
  --> ⊢ pot (fun v => rexp (-(κ + b) * ‖v - R‖ ^ 2)) z ≤ 1.75 / (κ + b - κ) * …
  have := hardy hz R hκ (inv_pos.2 hb) ((BM.const (32 / 7 * b)).mul (bm_gs (f := fun v => ‖v - R‖) (by fun_prop) (add_nonneg hκ hb.le))) fun v => by
    --> v : Space
    --> ⊢ 32 / 7 * b * rexp (-(κ + b) * ‖v - R‖ ^ 2) ≤ rexp (-κ * ‖v - R‖ ^ 2) * ((‖v - R‖ ^ 2 + 6 * b⁻¹) / (‖v - R‖ ^ 2 + b⁻¹) ^ 2)
    have hu := sq_nonneg ‖v - R‖; generalize ‖v - R‖ ^ 2 = u at hu
    --> u : ℝ;  hu : 0 ≤ u
    --> ⊢ 32 / 7 * b * rexp (-(κ + b) * u) ≤ rexp (-κ * u) * ((u + 6 * b⁻¹) / (u + b⁻¹) ^ 2)
    have ht := mul_nonneg hb.le hu
    --> ht : 0 ≤ b * u
    rw [neg_add, add_mul, exp_add, mul_left_comm]; refine mul_le_mul_of_nonneg_left ?_ (exp_pos _).le
    --> ⊢ 32 / 7 * b * rexp (-b * u) ≤ (u + 6 * b⁻¹) / (u + b⁻¹) ^ 2
    rw [show (u + 6 * b⁻¹) / (u + b⁻¹) ^ 2 = b * ((b * u + 6) / (b * u + 1) ^ 2) by field_simp, neg_mul, exp_neg, mul_comm _ b, mul_assoc]
    --> ⊢ b * (32 / 7 * (rexp (b * u))⁻¹) ≤ b * ((b * u + 6) / (b * u + 1) ^ 2)
    refine mul_le_mul_of_nonneg_left ?_ hb.le; generalize b * u = t at ht
    --> t : ℝ;  ht : 0 ≤ t  ⊢ 32 / 7 * (rexp t)⁻¹ ≤ (t + 6) / (t + 1) ^ 2
    have e := sum_le_exp_of_nonneg ht 4
    --> e : ∑ i ∈ range 4, t ^ i / ↑i.factorial ≤ rexp t
    norm_num [sum_range_succ, Nat.factorial] at e
    --> e : 1 + t + t ^ 2 / 2 + t ^ 3 / 6 ≤ rexp t
    rw [← div_eq_mul_inv, div_le_div_iff₀ (exp_pos _) (by positivity)]
    --> ⊢ 32 / 7 * (t + 1) ^ 2 ≤ (t + 6) * rexp t
    nlinarith [mul_le_mul_of_nonneg_left e (by linarith : 0 ≤ t + 6), sq_nonneg (t - 0.77), mul_nonneg ht (sq_nonneg (t - 0.77)), sq_nonneg (t * (t - 0.77))]
  --> this : pot (fun x => 32 / 7 * b * rexp (-(κ + b) * ‖x - R‖ ^ 2)) z ≤ 8 * ip (fun v => rexp (-κ * ‖v - R‖ ^ 2)) (kd z) + 4 * κ * pot (fun v => rexp (-κ * ‖v - R‖ ^ 2)) z
  rw [pot] at this; simp only [mul_assoc (32 / 7 * b), integral_const_mul] at this
  --> this : 32 / 7 * b * ∫ (a : Space), rexp (-(κ + b) * ‖a - R‖ ^ 2) * z a ^ 2 ≤ …
  rw [add_sub_cancel_left, div_mul_eq_mul_div, le_div_iff₀ hb, pot]; /-> ⊢ (∫ (x : Space), rexp (-(κ + b) * ‖x - R‖ ^ 2) * z x ^ 2) * b ≤ 1.75 * … -/ linarith
lemma inv_sq_loc (R : Space) : LocallyIntegrable fun v : Space => 1 / ‖v - R‖ ^ 2 := by
  have : LocallyIntegrable fun v : Space => 1 / ‖v‖ ^ 2 := locallyIntegrable_of_norm_le_rpow (C := 1) (α := 2) (by simp) (by norm_num)
    (ae_of_all _ fun v => by simp [rpow_neg (norm_nonneg v)]) (Measurable.aestronglyMeasurable (by fun_prop))
  rw [← (measurePreserving_sub_right volume R).map_eq] at this
  --> this : LocallyIntegrable (fun v => 1 / ‖v‖ ^ 2) (Measure.map (fun x => x - R) volume)
  exact (locallyIntegrable_map_homeomorph (Homeomorph.subRight R)).1 this

lemma grid (u : ℕ → ℝ) (n) {x} (h : u 0 ≤ x) : u n ≤ x ∨ ∃ i < n, u i ≤ x ∧ x ≤ u (i+1) := by
  induction n with
  | zero => exact .inl h
  | succ n ih => rcases ih with a | ⟨i, a, b⟩
                 · exact (le_total (u (n+1)) x).imp id fun b => ⟨n, by simp, a, b⟩
                 · exact .inr ⟨i, by omega, b⟩
def wS (u : ℝ) : ℝ := 1 / √u - wl u
lemma wS_int {u} (h : 0 < u) : wS u = 2 / √π * ∫ t in Set.Ioi (1:ℝ), exp (-u * t ^ 2) := by
  have i := integrable_exp_neg_mul_sq h
  --> i : Integrable (fun x => rexp (-u * x ^ 2)) volume
  rw [wS, wl, F0, ← intervalIntegral.integral_Ioi_sub_Ioi i.integrableOn zero_le_one, integral_gaussian_Ioi, sqrt_div pi_pos.le]; field_simp; /-> ⊢ √π - (√π - √u * 2 * ∫ (x : ℝ) in Set.Ioi 1, rexp (-(u * x ^ 2)) ∂volume) = √u * 2 * ∫ (x : ℝ) in Set.Ioi 1, rexp (-(u * x ^ 2)) ∂volume -/ ring
lemma wS_anti {u v} (h : 0 < u) (l : u ≤ v) : wS v ≤ wS u := by
  rw [wS_int h, wS_int (h.trans_le l)]; refine mul_le_mul_of_nonneg_left ?_ (by positivity)
  --> ⊢ ∫ (t : ℝ) in Set.Ioi 1, rexp (-v * t ^ 2) ≤ ∫ (t : ℝ) in Set.Ioi 1, rexp (-u * t ^ 2)
  exact integral_mono (integrable_exp_neg_mul_sq (h.trans_le l)).integrableOn (integrable_exp_neg_mul_sq h).integrableOn fun t => by dsimp only; /-> t : ℝ  ⊢ rexp (-v * t ^ 2) ≤ rexp (-u * t ^ 2) -/ gcongr
lemma sqrt_pi_bd : 1 ≤ √π ∧ √π ≤ 2 := ⟨one_le_sqrt.2 (by linarith [pi_gt_three]), sqrt_le_iff.2 ⟨by simp, by linarith [pi_le_four]⟩⟩
lemma wS_lo {u} (h : 0 < u) : exp (-1.0404 * u) / 50 ≤ wS u := by
  have i := integrable_exp_neg_mul_sq h
  --> i : Integrable (fun x => rexp (-u * x ^ 2)) volume
  rw [wS_int h]; refine le_trans ?_ (le_mul_of_one_le_left (by positivity) ((one_le_div (by positivity)).2 sqrt_pi_bd.2))
  --> ⊢ rexp (-1.0404 * u) / 50 ≤ ∫ (t : ℝ) in Set.Ioi 1, rexp (-u * t ^ 2)
  refine le_trans ?_ (setIntegral_mono_set (s := Set.Ioc 1 1.02) i.integrableOn (ae_of_all _ fun t => (exp_pos _).le) Set.Ioc_subset_Ioi_self.eventuallyLE)
  --> ⊢ rexp (-1.0404 * u) / 50 ≤ ∫ (x : ℝ) in Set.Ioc 1 1.02, rexp (-u * x ^ 2)
  refine le_trans ?_ (setIntegral_mono_on (f := fun _ => exp (-1.0404 * u)) continuous_const.integrableOn_Ioc i.integrableOn measurableSet_Ioc fun t ht => exp_le_exp.2 (by
    --> t : ℝ;  ht : t ∈ Set.Ioc 1 1.02  ⊢ -1.0404 * u ≤ -u * t ^ 2
    have : t ^ 2 ≤ 1.0404 := by nlinarith [ht.1, ht.2]
    nlinarith))
  --> ⊢ rexp (-1.0404 * u) / 50 ≤ ∫ (x : ℝ) in Set.Ioc 1 1.02, rexp (-1.0404 * u)
  norm_num; /-> ⊢ rexp (-(2601 / 2500 * u)) / 50 ≤ 1 / 50 * rexp (-(2601 / 2500 * u)) -/ linarith
lemma wS_up {u} (h : 0 < u) : wS u ≤ 2 * exp (-u) / u := by
  rw [wS_int h, mul_div_assoc]; refine mul_le_mul (div_le_self (by simp) sqrt_pi_bd.1) ?_ (by positivity) (by simp)
  --> ⊢ ∫ (t : ℝ) in Set.Ioi 1, rexp (-u * t ^ 2) ≤ rexp (-u) / u
  refine (setIntegral_mono_on (integrable_exp_neg_mul_sq h).integrableOn (exp_neg_integrableOn_Ioi 1 h) measurableSet_Ioi fun t (ht : 1 < t) => exp_le_exp.2 (by
    --> t : ℝ;  ht : 1 < t  ⊢ -u * t ^ 2 ≤ -u * t
    nlinarith [mul_pos h (mul_pos (one_pos.trans ht) (sub_pos.2 ht))])).trans_eq ?_
  --> ⊢ ∫ (x : ℝ) in Set.Ioi 1, rexp (-u * x) = rexp (-u) / u
  rw [integral_exp_mul_Ioi (by linarith)]; /-> ⊢ -rexp (-u * 1) / -u = rexp (-u) / u -/ simp
lemma F0_anti {u v} (l : u ≤ v) : F0 v ≤ F0 u :=
  intervalIntegral.integral_mono zero_le_one (Continuous.intervalIntegrable (by fun_prop) _ _) (Continuous.intervalIntegrable (by fun_prop) _ _) fun t => by dsimp only; gcongr
lemma F0_nn (u) : 0 ≤ F0 u := intervalIntegral.integral_nonneg zero_le_one fun t _ => (exp_pos _).le
lemma F0_zero : F0 0 = 1 := by simp [F0]
lemma wl_bm {α} [MeasurableSpace α] {f : α → ℝ} (h : Measurable f) : BM fun x => wl (f x ^ 2) :=
  (BM.const _).mul ⟨(Antitone.measurable fun _ _ => F0_anti).comp (by fun_prop), F0 0, fun x => (abs_of_nonneg (F0_nn _)).trans_le (F0_anti (sq_nonneg _))⟩
def es (n : ℕ) (c a : ℕ → ℝ) (u : ℝ) : ℝ := ∑ k ∈ range n, c k * exp (-a k * u)
lemma es_anti {n} {c a : ℕ → ℝ} (h : ∀ k < n, 0 ≤ c k ∧ 0 ≤ a k) {u v} (l : u ≤ v) : es n c a v ≤ es n c a u :=
  sum_le_sum fun k hk => by have := h k (mem_range.1 hk); exact mul_le_mul_of_nonneg_left (exp_le_exp.2 (by nlinarith)) this.1
lemma es_nn {n} {c a : ℕ → ℝ} (h : ∀ k < n, 0 ≤ c k ∧ 0 ≤ a k) (u) : 0 ≤ es n c a u := sum_nonneg fun k hk => mul_nonneg (h k (mem_range.1 hk)).1 (exp_pos _).le
lemma nuc_rad {n} {c a : ℕ → ℝ} (h : ∀ k < n, 0 ≤ c k ∧ 0 ≤ a k) {e : ℝ} (u : ℕ → ℝ) (N) (hu : ∀ i, 0 < u i) (h0 : √(u 0) ≤ e) (hN : 2 * exp (-u N) ≤ e)
    (hg : ∀ i < N, wS (u i) ≤ es n c a (u (i+1)) + e / u (i+1)) {r : ℝ} (hr : 0 ≤ r) : 1 / r ≤ wl (r ^ 2) + es n c a (r ^ 2) + e * (1 / r ^ 2) := by
  have p := es_nn h (r ^ 2)
  --> p : 0 ≤ es n c a (r ^ 2)
  have e0 := (sqrt_nonneg _).trans h0
  --> e0 : 0 ≤ e
  rcases hr.eq_or_lt with rfl | hr
  --> hr : 0 ≤ 0;  p : 0 ≤ es n c a (0 ^ 2)  ⊢ 1 / 0 ≤ wl (0 ^ 2) + es n c a (0 ^ 2) + e * (1 / 0 ^ 2)
  · have : 0 ≤ wl (0 ^ 2) := mul_nonneg (by positivity) (F0_nn _)
    simp at *; /-> hr : True;  p : 0 ≤ es n c a 0;  this : 0 ≤ wl 0  ⊢ 0 ≤ wl 0 + es n c a 0 -/ linarith
  --> hr : 0 < r
  suffices wS (r ^ 2) ≤ es n c a (r ^ 2) + e / r ^ 2 by rw [wS, sqrt_sq hr.le] at this; rw [mul_one_div]; /-> this : 1 / r - wl (r ^ 2) ≤ es n c a (r ^ 2) + e / r ^ 2  ⊢ 1 / r ≤ wl (r ^ 2) + es n c a (r ^ 2) + e / r ^ 2 -/ linarith
  rcases le_total (r ^ 2) (u 0) with l | l
  --> l : r ^ 2 ≤ u 0
  · have : 0 ≤ wl (r ^ 2) := mul_nonneg (by positivity) (F0_nn _)
    have q : r ≤ e := ((le_abs_self _).trans (abs_le_sqrt l)).trans h0
    have : 1 / r ≤ e / r ^ 2 := by rw [div_le_div_iff₀ hr (by positivity)]; /-> ⊢ 1 * r ^ 2 ≤ e * r -/ nlinarith
    rw [wS, sqrt_sq hr.le]; /-> ⊢ 1 / r - wl (r ^ 2) ≤ es n c a (r ^ 2) + e / r ^ 2 -/ linarith
  --> l : u 0 ≤ r ^ 2
  rcases grid u N l with l | ⟨i, hi, x, y⟩
  --> l : u N ≤ r ^ 2
  · refine (wS_up (by positivity)).trans (le_add_of_nonneg_of_le p ?_); gcongr; refine le_trans ?_ hN; /-> ⊢ 2 * rexp (-r ^ 2) ≤ 2 * rexp (-u N) -/ gcongr
  --> i : ℕ;  hi : i < N;  x : u i ≤ r ^ 2;  y : r ^ 2 ≤ u (i + 1)
  · exact (wS_anti (hu i) x).trans ((hg i hi).trans (add_le_add (es_anti h y) (by gcongr)))
lemma W_rad {n} {c a : ℕ → ℝ} (h : ∀ k < n, 0 ≤ c k ∧ 0 ≤ a k) {d b : ℝ} (hb : 1.0404 ≤ b) (u : ℕ → ℝ) (N) (h0 : u 0 = 0) (hd : 0 < d - es n c a 0) (hN : 50 ≤ exp ((b - 1.0404) * u N) * (d - es n c a (u N)))
    (hg : ∀ i < N, 1 ≤ wS (u (i+1)) * (exp (b * u i) * (d - es n c a (u i)))) {x : ℝ} (hx : 0 < x) : 1 ≤ wS x * (exp (b * x) * (d - es n c a x)) := by
  have wp : ∀ x, 0 < x → 0 ≤ wS x := fun x hx => le_trans (by positivity) (wS_lo hx)
  have dp : 0 ≤ d - es n c a x := by linarith [es_anti h hx.le]
  rcases grid u N (h0.trans_le hx.le) with l | ⟨i, hi, p, q⟩
  --> l : u N ≤ x
  · refine le_trans ?_ (mul_le_mul_of_nonneg_right (wS_lo hx) (by positivity))
    --> ⊢ 1 ≤ rexp (-1.0404 * x) / 50 * (rexp (b * x) * (d - es n c a x))
    have k : 50 ≤ exp ((b - 1.0404) * x) * (d - es n c a x) := hN.trans <| (mul_le_mul_of_nonneg_left (by linarith [es_anti h l]) (exp_pos _).le).trans
      (mul_le_mul_of_nonneg_right (exp_le_exp.2 (mul_le_mul_of_nonneg_left l (sub_nonneg.2 hb))) dp)
    rw [sub_eq_neg_add b, add_mul, exp_add] at k; /-> k : 50 ≤ rexp (-1.0404 * x) * rexp (b * x) * (d - es n c a x) -/ linarith
  --> i : ℕ;  hi : i < N;  p : u i ≤ x;  q : x ≤ u (i + 1)
  · refine (hg i hi).trans (le_trans ?_ (mul_le_mul_of_nonneg_right (wS_anti hx q) (by positivity)))
    --> ⊢ wS (u (i + 1)) * (rexp (b * u i) * (d - es n c a (u i))) ≤ wS (u (i + 1)) * (rexp (b * x) * (d - es n c a x))
    refine mul_le_mul_of_nonneg_left ?_ (wp _ (hx.trans_le q))
    --> ⊢ rexp (b * u i) * (d - es n c a (u i)) ≤ rexp (b * x) * (d - es n c a x)
    exact (mul_le_mul_of_nonneg_left (by linarith [es_anti h p]) (exp_pos _).le).trans (mul_le_mul_of_nonneg_right (exp_le_exp.2 (by nlinarith)) dp)

def K1 (s : ℝ) (f g : ℝ → ℝ) (v : ℝ) : Prop := HI (fun p : ℝ × ℝ => f p.1 * g p.2 * exp (-s * (p.1 - p.2) ^ 2)) v
lemma K1.symm {s f g v} (h : K1 s f g v) : K1 s g f v := (HI.swap h).congr (fun p => by dsimp only; rw [mul_comm (f _), sub_sq', sub_sq', add_comm, mul_right_comm 2]) rfl
lemma K1.hs {s} {f g : Fin 3 → ℝ → ℝ} {v : Fin 3 → ℝ} (h : ∀ k, K1 s (f k) (g k) (v k)) :
    Hs s (fun x => ∏ k, f k (x k)) (fun x => ∏ k, g k (x k)) = √(s / π) ^ 3 * ∏ k, v k := by
  rw [Hs, ← (HI.sp2 h).e]; congr 2; ext p; simp only [Fin.prod_univ_three, dsq, mul_add, exp_add]; /-> p : Space × Space  ⊢ (long) -/ ring
lemma erf_d {s} (hs : 0 < s) (c t) : HasDerivAt (fun t => √π / 2 * Erf (√s * (t - c)) / √s) (exp (-s * (t - c) ^ 2)) t :=
  ((((Erf_deriv _).comp t (((hasDerivAt_id' t).sub_const c).const_mul √s)).const_mul _).div_const _).congr_deriv (by rw [mul_pow, sq_sqrt hs.le, neg_mul]; /-> ⊢ √π / 2 * (2 / √π * rexp (-(s * (t - c) ^ 2)) * (√s * 1)) / √s = rexp (-(s * (t - c) ^ 2)) -/ field_simp)
def giF (s a b t : ℝ) : ℝ := √(π / (a + s)) * exp (b * b / a) * (√π / 2 * Erf (√(a * s / (a + s)) * (t - b / a)) / √(a * s / (a + s)))
lemma K1.gi {s a l h} (hs : 0 < s) (ha : 0 < a) (b) (hl : l ≤ h) : K1 s (g1 a b) (iv l h) (giF s a b h - giF s a b l) := by
  refine HI.of_nonneg (by unfold g1; fun_prop) (fun p => by have := iv_nn l h p.2; unfold g1; positivity) (fun y => ?_)
    (iv_ftc hl (fun t => (erf_d (s := a * s / (a + s)) (by positivity) (b / a) t).const_mul (√(π / (a + s)) * exp (b * b / a))) (by fun_prop))
  --> y : ℝ
  --> ⊢ HI (fun x => g1 a b (x, y).1 * iv l h (x, y).2 * rexp (-s * ((x, y).1 - (x, y).2) ^ 2)) (iv l h y * (√(π / (a + s)) * rexp (b * b / a) * rexp (-(a * s / (a + s)) * (y - b / a) ^ 2)))
  refine (((g1_hi (add_pos ha hs) (b + s * y)).cmul (exp (-s * y ^ 2))).cmul (iv l h y)).congr (fun x => ?_) ?_
  --> x : ℝ  ⊢ iv l h y * (rexp (-s * y ^ 2) * g1 (a + s) (b + s * y) x) = …
  · dsimp only; rw [mul_comm (g1 _ _ _) (iv _ _ _), mul_assoc]; simp only [g1, ← exp_add]; congr 2; /-> ⊢ -s * y ^ 2 + (-(a + s) * x ^ 2 + 2 * (b + s * y) * x) = -a * x ^ 2 + 2 * b * x + -s * (x - y) ^ 2 -/ ring
  --> ⊢ iv l h y * (rexp (-s * y ^ 2) * i1 (a + s) (b + s * y)) = iv l h y * …
  · rw [i1, mul_left_comm (exp _), mul_assoc]; simp only [← exp_add]; congr 3; field_simp; /-> ⊢ a * (-(s * y ^ 2 * (a + s)) + (b + s * y) ^ 2) = b ^ 2 * (a + s) + -(s * (y * a - b) ^ 2) -/ ring
def iiF (s c t : ℝ) : ℝ := (t - c) * (√π / 2 * Erf (√s * (t - c)) / √s) + exp (-s * (t - c) ^ 2) / (2 * s)
lemma K1.ii {s a b l h} (hs : 0 < s) (ha : a ≤ b) (hl : l ≤ h) : K1 s (iv a b) (iv l h) (iiF s a h - iiF s b h - (iiF s a l - iiF s b l)) := by
  have d : ∀ c t, HasDerivAt (iiF s c) (√π / 2 * Erf (√s * (t - c)) / √s) t := fun c t =>
    ((((hasDerivAt_id' t).sub_const c).fun_mul (erf_d hs c t)).fun_add ((((((hasDerivAt_id' t).sub_const c).fun_pow 2).const_mul (-s)).exp).div_const _)).congr_deriv (by push_cast; field_simp; /-> c t : ℝ  ⊢ √π * Erf (√s * (t - c)) + 2 * √s * (t - c) * rexp (-((t - c) ^ 2 * s)) + -(2 * √s * (t - c) * rexp (-((t - c) ^ 2 * s))) = √π * Erf (√s * (t - c)) -/ ring)
  have ec := fun c => continuous_iff_continuousAt.2 fun t => (erf_d hs c t).continuousAt
  --> ec : ∀ (c : ℝ), Continuous fun t => √π / 2 * Erf (√s * (t - c)) / √s
  refine HI.of_nonneg (by fun_prop) (fun p => by have := iv_nn l h p.2; have := iv_nn a b p.1; positivity) (fun y => ?_) (iv_ftc hl (fun t => (d a t).fun_sub (d b t)) ((ec a).sub (ec b)))
  --> y : ℝ
  --> ⊢ HI (fun x => iv a b (x, y).1 * iv l h (x, y).2 * rexp (-s * ((x, y).1 - (x, y).2) ^ 2)) (iv l h y * (√π / 2 * Erf (√s * (y - a)) / √s - √π / 2 * Erf (√s * (y - b)) / √s))
  refine ((iv_ftc ha (F := fun x => -(√π / 2 * Erf (√s * (y - x)) / √s)) (f := fun x => exp (-s * (y - x) ^ 2)) (fun x => by
    --> x : ℝ  ⊢ HasDerivAt (fun x => -(√π / 2 * Erf (√s * (y - x)) / √s)) (rexp (-s * (y - x) ^ 2)) x
    simpa using ((erf_d hs 0 (y - x)).comp_const_sub y x).fun_neg) (by fun_prop)).cmul (iv l h y)).congr (fun x => ?_) (by ring)
  --> x : ℝ  ⊢ iv l h y * (iv a b x * rexp (-s * (y - x) ^ 2)) = …
  dsimp only; rw [← neg_sub x y, neg_sq]; /-> ⊢ iv l h y * (iv a b x * rexp (-s * (x - y) ^ 2)) = iv a b x * iv l h y * rexp (-s * (x - y) ^ 2) -/ ring
end

/-! ## Linear algebra, and the functions of numerics.py -/
open MeasureTheory Finset Real Filter Topology
noncomputable section
def tr (m : ℕ) (C : ℕ → ℕ → ℝ) (y : ℕ → ℝ) (i : ℕ) : ℝ := ∑ j ∈ range m, y j * C j i
def BF (n m : ℕ) (M : ℕ → ℕ → ℝ) (x y : ℕ → ℝ) : ℝ := ∑ i ∈ range n, ∑ j ∈ range m, x i * M i j * y j
lemma rsum {n} {f g : ℕ → ℝ} (h : ∀ i < n, f i = g i) : ∑ i ∈ range n, f i = ∑ i ∈ range n, g i := sum_congr rfl fun i hi => h i (mem_range.1 hi)
lemma rle {n} {f g : ℕ → ℝ} (h : ∀ i < n, f i ≤ g i) : ∑ i ∈ range n, f i ≤ ∑ i ∈ range n, g i := sum_le_sum fun i hi => h i (mem_range.1 hi)
lemma HI.rsum {α} [MeasureSpace α] (n) {f : ℕ → α → ℝ} {v : ℕ → ℝ} (h : ∀ i < n, HI (f i) (v i)) :
    HI (fun x => ∑ i ∈ range n, f i x) (∑ i ∈ range n, v i) := HI.sum' _ fun i hi => h i (mem_range.1 hi)
lemma sum_lt {n m} (h : n ≤ m) (f : ℕ → ℝ) : ∑ i ∈ range m, (if i < n then f i else 0) = ∑ i ∈ range n, f i := by
  rw [← sum_filter]; congr 1; ext; simp; omega
lemma sum_tr (n m C y) (f : ℕ → ℝ) : ∑ i ∈ range n, tr m C y i * f i = ∑ j ∈ range m, y j * ∑ i ∈ range n, C j i * f i := by
  simp only [tr]; sx; rw [sum_comm]; sring
lemma lin_tr (n m C y f) : lin n (tr m C y) f = lin m y fun j => lin n (C j) f := funext fun _ => sum_tr _ _ _ _ _
lemma BF_eq (n m M x y) : BF n m M x y = ∑ i ∈ range n, x i * ∑ j ∈ range m, M i j * y j := by simp only [BF, mul_sum, mul_assoc]
lemma BF_tr (n n' m m' M C D y z) : BF n n' M (tr m C y) (tr m' D z) = BF m m' (fun j k => ∑ i ∈ range n, C j i * ∑ l ∈ range n', M i l * D k l) y z := by
  rw [BF_eq, BF_eq, sum_tr]; refine rsum fun j _ => ?_; congr 1
  --> j : ℕ;  x✝ : j < m
  --> ⊢ ∑ i ∈ range n, C j i * ∑ j ∈ range n', M i j * tr m' D z j = ∑ j_1 ∈ range m', (∑ i ∈ range n, C j i * ∑ l ∈ range n', M i l * D j_1 l) * z j_1
  simp only [mul_comm (M _ _), sum_tr]; sx; rw [sum_comm]; /-> ⊢ ∑ y ∈ range m', ∑ x ∈ range n, ∑ i ∈ range n', C j x * (z y * (D y i * M x i)) = ∑ x ∈ range m', ∑ x_1 ∈ range n, ∑ i ∈ range n', C j x_1 * (D x i * M x_1 i) * z x -/ sring
lemma QF_tr (n m M C y) : QF n M (tr m C y) = QF m (fun j k => ∑ i ∈ range n, C j i * ∑ l ∈ range n, M i l * C k l) y := BF_tr _ _ _ _ _ _ _ _ _
lemma BF_comm {M} (h : ∀ i j, M i j = M j i) (n x y) : BF n n M x y = BF n n M y x := by
  unfold BF; rw [sum_comm]; /-> ⊢ ∑ y_1 ∈ range n, ∑ x_1 ∈ range n, x x_1 * M x_1 y_1 * y y_1 = ∑ i ∈ range n, ∑ j ∈ range n, y i * M i j * x j -/ exact rsum fun i _ => rsum fun j _ => by rw [h]; /-> i : ℕ;  x✝¹ : i < n;  j : ℕ;  x✝ : j < n  ⊢ x j * M i j * y i = y i * M i j * x j -/ ring
lemma dot_tr (r n m P Q x y) : ∑ k ∈ range r, tr n P x k * tr m Q y k = BF n m (fun i j => ∑ k ∈ range r, P i k * Q j k) x y := by
  rw [sum_tr, BF_eq]; refine rsum fun i _ => ?_; congr 1; simp only [tr]; sx; rw [sum_comm]; /-> i : ℕ;  x✝ : i < n  ⊢ ∑ y_1 ∈ range m, ∑ x ∈ range r, P i x * (y y_1 * Q y_1 x) = ∑ x ∈ range m, ∑ i_1 ∈ range r, P i i_1 * Q x i_1 * y x -/ sring
lemma QF_dot (r n P Q x) : QF n (fun i j => ∑ k ∈ range r, P i k * Q j k) x = ∑ k ∈ range r, tr n P x k * tr n Q x k := (dot_tr _ _ _ _ _ _ _).symm
lemma QF_add (n) (A B : ℕ → ℕ → ℝ) (x) : QF n (fun i j => A i j + B i j) x = QF n A x + QF n B x := by simp only [QF, mul_add, add_mul, sum_add_distrib]
lemma QF_sub (n) (A B : ℕ → ℕ → ℝ) (x) : QF n (fun i j => A i j - B i j) x = QF n A x - QF n B x := by simp only [QF, mul_sub, sub_mul, sum_sub_distrib]
lemma QF_mul (n) (A : ℕ → ℕ → ℝ) (c x) : QF n (fun i j => c * A i j) x = c * QF n A x := by simp only [QF, mul_sum]; sring
lemma QF_sum (n m) (A : ℕ → ℕ → ℕ → ℝ) (x) : QF n (fun i j => ∑ k ∈ range m, A k i j) x = ∑ k ∈ range m, QF n (A k) x := by
  simp only [QF]; sx; exact (rsum fun _ _ => sum_comm).trans sum_comm
lemma QF_diag (n) (d x : ℕ → ℝ) : QF n (fun i j => if i = j then d i else 0) x = ∑ i ∈ range n, d i * x i ^ 2 := rsum fun i hi => by simp [hi]; ring
lemma QF_congr {n A B} (h : ∀ i < n, ∀ j < n, A i j = B i j) (x) : QF n A x = QF n B x := rsum fun i a => rsum fun j b => by rw [h i a j b]
lemma QF_vec {n x y} (h : ∀ i < n, x i = y i) (A) : QF n A x = QF n A y := rsum fun i a => rsum fun j b => by rw [h i a, h j b]
def cat (n : ℕ) (x y : ℕ → ℝ) (i : ℕ) : ℝ := if i < n then x i else y (i - n)
lemma sum_cat (n m x y) (f : ℕ → ℝ) : ∑ i ∈ range (n + m), cat n x y i * f i = ∑ i ∈ range n, x i * f i + ∑ i ∈ range m, y i * f (n + i) := by
  rw [sum_range_add]; /-> ⊢ ∑ x_1 ∈ range n, cat n x y x_1 * f x_1 + ∑ x_1 ∈ range m, cat n x y (n + x_1) * f (n + x_1) = … -/ congr 1 <;> exact rsum fun i hi => by simp [cat, hi]
lemma QF_cat (n m M x y) (A B C D : ℕ → ℕ → ℝ) (a : ∀ i < n, ∀ j < n, M i j = A i j) (b : ∀ i < n, ∀ j < m, M i (n + j) = B i j)
    (c : ∀ i < m, ∀ j < n, M (n + i) j = C i j) (d : ∀ i < m, ∀ j < m, M (n + i) (n + j) = D i j) :
    QF (n + m) M (cat n x y) = QF n A x + BF n m B x y + (BF m n C y x + QF m D y) := by
  simp only [QF, BF]; rw [sum_range_add]; simp only [sum_range_add, sum_add_distrib]
  congr 2 <;> refine rsum fun i hi => rsum fun j hj => ?_ <;> simp [cat, hi, hj, a, b, c, d]
lemma sum_tri {f : ℕ → ℕ → ℝ} (h : ∀ i j, f i j = f j i) (n) : ∑ i ∈ range n, ∑ j ∈ range n, f i j = ∑ i ∈ range n, ∑ j ∈ range (i + 1), (if j < i then 2 else 1) * f i j := by
  induction n with
  | zero => rfl
  | succ n ih =>
    rw [sum_range_succ, sum_range_succ (fun i => ∑ j ∈ range (i + 1), _), ← ih]; simp only [sum_range_succ, sum_add_distrib, h _ n]
    rw [rsum (f := fun j => (if j < n then 2 else 1) * f n j) (g := fun j => 2 * f n j) fun j hj => by simp [hj], ← mul_sum]; simp; ring
lemma QF_tri {M : ℕ → ℕ → ℝ} (h : ∀ i j, M i j = M j i) (n x) : QF n (fun i j => if j < i then 2 * M i j else if j = i then M i j else 0) x = QF n M x := by
  refine Eq.trans ?_ (sum_tri (fun i j => by rw [h]; ring) n).symm
  --> ⊢ … = ∑ i ∈ range n, ∑ j ∈ range (i + 1), (if j < i then 2 else 1) * (x i * M i j * x j)
  refine rsum fun i hi => ?_; rw [← sum_lt (show i + 1 ≤ n from hi)]; refine rsum fun j _ => ?_
  --> i : ℕ;  hi : i < n;  j : ℕ;  x✝ : j < n  ⊢ x i * … i j * x j = if j < i + 1 then … else 0
  dsimp only; /-> ⊢ (x i * …) * x j = … -/ split_ifs <;> first | omega | ring
lemma symtab {f : ℕ → ℕ → ℝ} (h : ∀ i j, f i j = f j i) (i j) : f (max i j) (min i j) = f i j := by
  rcases le_total i j with l | l <;> simp [l, h j i]
lemma lowtab {f : ℕ → ℕ → ℝ} (h : ∀ i j, f i j = f j i) (i j) : (if min i j ≤ max i j then f (max i j) (min i j) else 0) = f i j := by
  rw [if_pos min_le_max, symtab h]
lemma hi_lin2 {n m f g M} {w : Space → ℝ} (h : ∀ i < n, ∀ j < m, HI (fun v => f i v * g j v * w v) (M i j)) (x y) :
    HI (fun v => lin n x f v * lin m y g v * w v) (BF n m M x y) :=
  (HI.rsum n fun i a => HI.rsum m fun j b => (h i a j b).cmul (x i * y j)).congr (fun v => by simp only [lin, sms]; sx; sring) (by unfold BF; /-> ⊢ ∑ i ∈ range n, ∑ i_1 ∈ range m, x i * y i_1 * M i i_1 = ∑ i ∈ range n, ∑ j ∈ range m, x i * M i j * y j -/ sring)
lemma hi_lin {n m f g M} (h : ∀ i < n, ∀ j < m, HI (fun v => f i v * g j v) (M i j)) (x y) : HI (fun v => lin n x f v * lin m y g v) (BF n m M x y) := by
  simpa using hi_lin2 (w := fun _ => 1) (by simpa using h) x y
lemma QF_err {n} {A B E : ℕ → ℕ → ℝ} {s : ℕ → ℝ} (h : ∀ i < n, ∀ j < n, |A i j - B i j| ≤ E i j) (hE : ∀ i j, E i j = E j i) (hs : ∀ i < n, 0 < s i) (x) :
    QF n A x ≤ QF n (fun i j => B i j + if i = j then (∑ k ∈ range n, E i k * s k) / s i else 0) x := by
  rw [QF_add, QF_diag, ← sub_le_iff_le_add', ← QF_sub]
  --> ⊢ QF n (fun i j => A i j - B i j) x ≤ ∑ i ∈ range n, (∑ k ∈ range n, E i k * s k) / s i * x i ^ 2
  refine (rle fun i a => rle (g := fun j => 1/2 * (E i j * s j / s i * x i ^ 2) + 1/2 * (E j i * s i / s j * x j ^ 2)) fun j b => ?_).trans_eq ?_
  --> i : ℕ;  a : i < n;  j : ℕ;  b : j < n
  --> ⊢ x i * (fun i j => A i j - B i j) i j * x j ≤ 1 / 2 * (E i j * s j / s i * x i ^ 2) + 1 / 2 * (E j i * s i / s j * x j ^ 2)
  · have p := hs i a; have q := hs j b; have ⟨l, u⟩ := abs_le.1 (h i a j b)
    --> p : 0 < s i;  q : 0 < s j;  l : -E i j ≤ A i j - B i j;  u : A i j - B i j ≤ E i j
    dsimp only; rw [hE j i]; generalize A i j - B i j = d at *; field_simp
    --> d : ℝ;  l : -E i j ≤ d;  u : d ≤ E i j
    --> ⊢ x i * d * x j * 2 * s j * s i ≤ E i j * (x i ^ 2 * s j ^ 2 + x j ^ 2 * s i ^ 2)
    nlinarith [mul_nonneg (sub_nonneg.2 u) (sq_nonneg (s j * x i + s i * x j)), mul_nonneg (sub_nonneg.2 l) (sq_nonneg (s j * x i - s i * x j))]
  --> ⊢ ∑ i ∈ range n, ∑ i_1 ∈ range n, (1 / 2 * (E i i_1 * s i_1 / s i * x i ^ 2) + 1 / 2 * (E i_1 i * s i / s i_1 * x i_1 ^ 2)) = …
  simp only [sum_add_distrib, ← mul_sum]; rw [sum_comm (f := fun i j => E j i * s i / s j * x j ^ 2)]; simp only [sum_div, sum_mul]; /-> ⊢ 1 / 2 * ∑ i ∈ range n, ∑ i_1 ∈ range n, E i i_1 * s i_1 / s i * x i ^ 2 + 1 / 2 * ∑ y ∈ range n, ∑ x_1 ∈ range n, E y x_1 * s x_1 / s y * x y ^ 2 = ∑ x_1 ∈ range n, ∑ i ∈ range n, E x_1 i * s i / s x_1 * x x_1 ^ 2 -/ ring
lemma solve_det {n} {M : ℕ → ℕ → ℝ} (h : (Matrix.of fun i j : Fin n => M i j).det ≠ 0) (b : ℕ → ℝ) : ∃ x, ∀ j < n, tr n M x j = b j := by
  obtain ⟨x, hx⟩ := Matrix.vecMul_surjective_iff_isUnit.2 ((Matrix.isUnit_iff_isUnit_det _).2 (Ne.isUnit h)) fun j => b j
  --> x : Fin n → ℝ;  hx : (fun v => Matrix.vecMul v (Matrix.of fun i j => M ↑i ↑j)) x = fun j => b ↑j
  exact ⟨fun i => if a : i < n then x ⟨i, a⟩ else 0, fun j hj => by simpa [tr, Finset.sum_range, Matrix.vecMul, dotProduct] using congrFun hx ⟨j, hj⟩⟩
lemma solve_inj {n} {M : ℕ → ℕ → ℝ} (h : ∀ x, (∀ j < n, tr n M x j = 0) → ∀ i < n, x i = 0) (b : ℕ → ℝ) : ∃ x, ∀ j < n, tr n M x j = b j := by
  refine solve_det (fun e => ?_) b
  --> e : (Matrix.of fun i j => M ↑i ↑j).det = 0  ⊢ False
  obtain ⟨x, x0, hx⟩ := Matrix.exists_vecMul_eq_zero_iff.2 e
  --> x : Fin n → ℝ;  x0 : x ≠ 0;  hx : Matrix.vecMul x (Matrix.of fun i j => M ↑i ↑j) = 0
  refine x0 (funext fun i => ?_)
  --> i : Fin n  ⊢ x i = 0 i
  simpa using h (fun i => if a : i < n then x ⟨i, a⟩ else 0) (fun j hj => by simpa [tr, Finset.sum_range, Matrix.vecMul, dotProduct] using congrFun hx ⟨j, hj⟩) i i.2
lemma ip_sub {f g k} (a : BI f) (b : BI g) (c : BI k) : ip f (fun v => g v - k v) = ip f g - ip f k := (((a.ip b).sub (a.ip c)).congr (fun v => by ring) rfl).e

open Numerics hiding g1
def gB (m : ℕ) : Gs := ⟨gA m, gb m 0, gb m 1, gb m 2⟩
def fB (m : ℕ) : Space → ℝ := ga (gB m)
def gV (q : ℕ) : Gs := ⟨va q, vb q 0, vb q 1, vb q 2⟩
def fV (q : ℕ) : Space → ℝ := ga (gV q)
def Rn (A : ℕ) : Space := !₂[NP A 0, NP A 1, NP A 2]
def Rv (q : ℕ) : Space := !₂[vR q 0, vR q 1, vR q 2]
lemma gA_ge (m) : 1 / 8 ≤ gA m := le_max_right _ _
lemma gB_pos (m) : 0 < (gB m).a := lt_of_lt_of_le (by simp) (gA_ge m)
lemma va_pos (q) : 0 < va q := lt_max_of_lt_right (by simp)
lemma fB_bi (m) : BI (fB m) := ga_bi (gB_pos m)
lemma fV_bi (q) : BI (fV q) := ga_bi (va_pos q)
lemma lB_bi (n c) : BI (lin n c fB) := BI.lin fB_bi n c
def om : Space → ℝ := ga ⟨1/32, 0, 0, 0⟩
def iw : Space → ℝ := ga ⟨-(1/32), 0, 0, 0⟩
def Gs.w (g : Gs) : Gs := ⟨g.a - 1/32, g.x, g.y, g.z⟩
lemma om_bi : BI om := ga_bi (by simp)
lemma om_iw (v) : om v * iw v = 1 := by rw [om, iw, ← ga_add]; /-> ⊢ ga ({ a := 1 / 32, x := 0, y := 0, z := 0 } + { a := -(1 / 32), x := 0, y := 0, z := 0 }) v = 1 -/ simp [ga, Gs.add_def]
lemma ga_w (g : Gs) (v) : ga g.w v = ga g v * iw v := by rw [iw, ← ga_add]; /-> ⊢ ga g.w v = ga (g + { a := -(1 / 32), x := 0, y := 0, z := 0 }) v -/ simp [Gs.w, Gs.add_def, sub_eq_add_neg]
lemma gw_pos (i j) : 0 < (gB i + gB j).w.a := by change 0 < gA i + gA j - 1/32; linarith [gA_ge i, gA_ge j]
lemma Sm_hi (i j) : HI (fun v => fB i v * fB j v) (Sm i j) := (ga_hi (g := gB i + gB j) (add_pos (gB_pos i) (gB_pos j))).congr (ga_add _ _) rfl
lemma FF_hi (i j) : HI (fun v => fB i v * fB j v * iw v) (FFm i j) := (ga_hi (gw_pos i j)).congr (fun v => by rw [ga_w, ga_add]; rfl) rfl
lemma Sm_comm (i j) : Sm i j = Sm j i := (Sm_hi i j).eq (Sm_hi j i) fun _ => mul_comm _ _
lemma lB_ip (n m x y) : ip (lin n x fB) (lin m y fB) = BF n m Sm x y := (hi_lin (fun i _ j _ => Sm_hi i j) x y).e
lemma fB_ip (m n c) : ip (fB m) (lin n c fB) = ∑ k ∈ range n, Sm m k * c k := by
  rw [ip_comm, ip_lin fB_bi (fB_bi m)]; /-> ⊢ ∑ i ∈ range n, c i * ip (fB i) (fB m) = ∑ k ∈ range n, Sm m k * c k -/ exact rsum fun k _ => by rw [ip_comm, mul_comm, ← (Sm_hi m k).e]; /-> k : ℕ;  x✝ : k < n  ⊢ ip (fB m) (fB k) * c k = (∫ (x : Space), fB m x * fB k x) * c k -/ rfl
lemma vn_ga (a q v) : vn a q * ga (Gs.at a (Rv q)) v = exp (-a * ‖v - Rv q‖ ^ 2) := by rw [← ga_at, nsq]; /-> ⊢ vn a q * ga (Gs.at a (Rv q)) v = rexp (-a * ((Rv q).ofLp 0 ^ 2 + (Rv q).ofLp 1 ^ 2 + (Rv q).ofLp 2 ^ 2)) * ga (Gs.at a (Rv q)) v -/ simp [vn, sq3, Rv, pow_two]
lemma vn_fV (q v) : vn (va q) q * fV q v = exp (-va q * ‖v - Rv q‖ ^ 2) := vn_ga _ _ _
def xiF (i : ℕ) : Space → ℝ := lin nP (xi i) fun p => fB (nB + p)
lemma xiF_bi (i) : BI (xiF i) := BI.lin (fun _ => fB_bi _) _ _
def fL (f : ℕ) : Space → ℝ := if f < nB then fB f else xiF (f - nB)
lemma fL_bi (f) : BI (fL f) := by unfold fL; split_ifs; /-> h✝ : f < nB  ⊢ BI (fB f) -/ exacts [fB_bi _, xiF_bi _]
lemma wsr_eq {u} (h : 0 < u) : wsr u = wS u := by rw [wS, wl, F0_erf h, wsr, show erf = Erf from rfl]; /-> ⊢ (1 - Erf √u) / √u = 1 / √u - 2 / √π * (√π / 2 * Erf √u / √u) -/ field_simp
end

/-! ## The remainder: boxes and the Green function -/
open MeasureTheory Finset Real Filter Topology
noncomputable section
open Numerics hiding g1
def indc (c : ℕ) : Space → ℝ := ind (fun k => clo c k) fun k => chi c k
def gH (j : ℕ) : Gs := ⟨hk j, hb j 0, hb j 1, hb j 2⟩
def gW (q : ℕ) : Gs := ⟨Wa q, Wb q 0, Wb q 1, Wb q 2⟩
lemma gH_pos (j) : 0 < (gH j).a := lt_max_of_lt_right one_pos
lemma gW_pos (q) : 0 < (gW q).a := by simp only [gW, Wa]; split_ifs; /-> h✝ : q < nV1  ⊢ 0 < va q -/ exacts [va_pos _, gH_pos _, by simp]
def wsub (c i j l : ℕ) : ℝ := ∑ q ∈ range (nV1 + nH + 1), Wc q * gbx (Wc q) (Wa q) (Wb q 0) (cpt c 0 i) (cpt c 0 (i+1)) *
  gbx (Wc q) (Wa q) (Wb q 1) (cpt c 1 j) (cpt c 1 (j+1)) * gbx (Wc q) (Wa q) (Wb q 2) (cpt c 2 l) (cpt c 2 (l+1)) - m1
lemma harm_eq (c) : harm c = if (∑ i ∈ range nsub, ∑ j ∈ range nsub, ∑ l ∈ range nsub, if wsub c i j l < kappa c then 0 else 1 : ℕ) = 0 then
  ∑ i ∈ range nsub, ∑ j ∈ range nsub, ∑ l ∈ range nsub, 1 / (kappa c - wsub c i j l) else 0 := rfl
lemma cells_ok (h : Facts) {z} (hz : Nice z) : pot (lin (nV1 + nH) cH fV) z + (lam1 + lam2) * pot om z ≤
    m1 * ip z z + delta * kin z + ∑ c ∈ range nc, Dc c * ip (indc c) z ^ 2 := by
  have bW := (BI.lin (fun q => ga_bi (gW_pos q)) (nV1 + nH + 1) Wc).bm.sub (BM.const m1)
  --> bW : BM fun x => lin (nV1 + nH + 1) Wc (fun q => ga (gW q)) x - m1
  have bH := (BI.lin (fun q => ga_bi (gH_pos q)) nH hc).bm.sub (BM.const delta)
  --> bH : BM fun x => lin nH hc (fun q => ga (gH q)) x - delta
  have bΦ := (bW.mulI hz.b.sq).add (bH.mulI hz.kd)
  --> bΦ : BI fun x => (lin (nV1 + nH + 1) Wc (fun q => ga (gW q)) x - m1) * z x ^ 2 + (lin nH hc (fun q => ga (gH q)) x - delta) * kd z x
  have a := (cover bΦ nall (fun c k => clo c k) (fun c k => chi c k) (fun c l k => h.box1 c l k k.2)
    (fun c l d m => by rcases h.box2 c l d m with p | p | p | p | p | p; /-> c : ℕ;  l : c < nall;  d : ℕ;  m : d < c;  p : chi c 0 ≤ clo d 0  ⊢ ∃ k, chi c ↑k ≤ clo d ↑k ∨ chi d ↑k ≤ clo c ↑k -/ exacts [⟨0, .inl p⟩, ⟨0, .inr p⟩, ⟨1, .inl p⟩, ⟨1, .inr p⟩, ⟨2, .inl p⟩, ⟨2, .inr p⟩])
    (by simp only [Fin.prod_univ_three]; exact h.box3) fun v hv => add_nonpos
      (mul_nonpos_of_nonpos_of_nonneg (sub_nonpos.2 ((rle fun q _ => ga_far (gW_pos q) _ hv).trans h.outside.1)) (sq_nonneg _))
      (mul_nonpos_of_nonpos_of_nonneg (sub_nonpos.2 ((rle fun q _ => ga_far (gH_pos q) _ hv).trans h.outside.2)) (kd_nonneg _ _))).trans
    (rle (g := fun c => if c < nc then Dc c * ip (indc c) z ^ 2 else 0) fun c l => by
      --> c : ℕ;  l : c < nall
      --> ⊢ ∫ (v : Space), ind (fun k => clo c ↑k) (fun k => chi c ↑k) v * ((lin (nV1 + nH + 1) Wc (fun q => ga (gW q)) v - m1) * z v ^ 2 + (lin nH hc (fun q => ga (gH q)) v - delta) * kd z v) ≤ if c < nc then Dc c * ip (indc c) z ^ 2 else 0
      obtain ⟨p, q, r, s⟩ := h.cells c l
      --> p : 0 < harm c;  q : 0 ≤ kappa c;  r : ∀ k < 3, kappa c * (chi c k - clo c k) ^ 2 ≤ 4.9298 * theta c
      --> s : (kappa c - ↑nsub ^ 3 / harm c) / vol c ≤ if c < nc then Dc c else 0
      rw [harm_eq] at p s; split_ifs at p with e; swap; /-> s : (kappa c - ↑nsub ^ 3 / if (∑ i ∈ range nsub, ∑ j ∈ range nsub, ∑ l ∈ range nsub, if wsub c i j l < kappa c then 0 else 1) = 0 then ∑ i ∈ range nsub, ∑ j ∈ range nsub, ∑ l ∈ range nsub, 1 / (kappa c - wsub c i j l) else 0) / vol c ≤ if c < nc then Dc c else 0;  e : ¬(∑ i ∈ range nsub, ∑ j ∈ range nsub, ∑ l ∈ range nsub, if wsub c i j l < kappa c then 0 else 1) = 0;  p : 0 < 0 -/ simp at p
      --> s : (kappa c - ↑nsub ^ 3 / if (∑ i ∈ range nsub, ∑ j ∈ range nsub, ∑ l ∈ range nsub, if wsub c i j l < kappa c then 0 else 1) = 0 then ∑ i ∈ range nsub, ∑ j ∈ range nsub, ∑ l ∈ range nsub, 1 / (kappa c - wsub c i j l) else 0) / vol c ≤ if c < nc then Dc c else 0
      --> e : (∑ i ∈ range nsub, ∑ j ∈ range nsub, ∑ l ∈ range nsub, if wsub c i j l < kappa c then 0 else 1) = 0
      --> p : 0 < ∑ i ∈ range nsub, ∑ j ∈ range nsub, ∑ l ∈ range nsub, 1 / (kappa c - wsub c i j l)
      rw [if_pos e] at s
      --> s : (kappa c - ↑nsub ^ 3 / …) / vol c ≤ if c < nc then Dc c else 0
      refine (cell (lo := fun k => clo c k) (hi := fun k => chi c k) (fun k => (h.box1 c l k k.2).2.1) hz bW bH h.sizes.2.2.2.2.2.2.2.2 (wsub c) (κ := kappa c) (θ := theta c) (fun k => cpt c k) (fun _ _ => rfl)
        (fun i j l v x y w => sub_le_sub_right (rle fun q _ => ga_box (gW_pos q) _ x y w) _) (by simpa using e) (fun v x => ?_) q fun k => r k k.2).trans ?_
      --> v : Space;  x : ∀ (k : Fin 3), v.ofLp k ∈ Set.Icc (clo c ↑k) (chi c ↑k)
      --> ⊢ lin nH hc (fun q => ga (gH q)) v - delta ≤ -theta c
      · rw [theta, neg_sub]; /-> ⊢ … ≤ ∑ j ∈ range nH, hc j * gbd (hc j) (hk j) (hb j 0) (clo c 0) (chi c 0) * gbd (hc j) (hk j) (hb j 1) (clo c 1) (chi c 1) * gbd (hc j) (hk j) (hb j 2) (clo c 2) (chi c 2) - delta -/ exact sub_le_sub_right (rle fun q _ => ga_box (gH_pos q) _ (x 0) (x 1) (x 2)) _
      --> ⊢ ((kappa c - ↑nsub ^ 3 / ∑ i ∈ range nsub, ∑ j ∈ range nsub, ∑ l ∈ range nsub, 1 / (kappa c - wsub c i j l)) / ∏ k, (chi c ↑k - clo c ↑k)) * ip (ind (fun k => clo c ↑k) fun k => chi c ↑k) z ^ 2 ≤ …
      rw [← ite_zero_mul, Fin.prod_univ_three]; /-> ⊢ … / ((chi c ↑0 - clo c ↑0) * (chi c ↑1 - clo c ↑1) * (chi c ↑2 - clo c ↑2)) * … ≤ (if c < nc then Dc c else 0) * ip (indc c) z ^ 2 -/ exact mul_le_mul_of_nonneg_right s (sq_nonneg _))
  --> a : ∫ (v : Space), (lin (nV1 + nH + 1) Wc (fun q => ga (gW q)) v - m1) * z v ^ 2 + (lin nH hc (fun q => ga (gH q)) v - delta) * kd z v ≤ ∑ i ∈ range nall, if i < nc then Dc i * ip (indc i) z ^ 2 else 0
  rw [sum_lt h.sizes.2.2.2.2.2.2.2.1] at a
  --> a : … ≤ ∑ i ∈ range nc, Dc i * ip (indc i) z ^ 2
  have be : ∀ j, BM fun v : Space => exp (-hk j * ‖v - Rv (nV1 + j)‖ ^ 2) := fun j => bm_gs (by fun_prop) (gH_pos j).le
  have bg : ∀ q, BM fun v : Space => exp (-va q * ‖v - Rv q‖ ^ 2) := fun j => bm_gs (by fun_prop) (va_pos j).le
  have vp : ∀ a q, 0 < vn a q := fun _ _ => exp_pos _
  have b := (((BI.lin fV_bi (nV1 + nH) cH).bm.pot hz.b).add ((om_bi.bm.pot hz.b).cmul (lam1 + lam2))).eq (((bΦ.hi.add ((hz.b.ip hz.b).cmul m1)).add (hz.kin.cmul delta)).add
    (HI.sum (range nH) fun j => (((bg (nV1 + j)).pot hz.b).sub ((((be j).mulI hz.kd).hi.add (((be j).pot hz.b).cmul (hk j / 2))).cmul (1.75 / (va (nV1 + j) - hk j)))).cmul
      (cH (nV1 + j) / vn (va (nV1 + j)) (nV1 + j)))) fun v => by
    --> v : Space  ⊢ (long)
    have e1 : lin (nV1 + nH + 1) Wc (fun q => ga (gW q)) v = lin nV1 cH fV v + ∑ j ∈ range nH, hc j * hk j / 2 * ga (gH j) v + (lam1 + lam2) * om v := by
      rw [lin, sum_range_succ, sum_range_add]; congr 1; congr 1
      --> ⊢ ∑ x ∈ range nV1, Wc x * ga (gW x) v = lin nV1 cH fV v
      · exact rsum fun q l => by simp [Wc, gW, Wa, Wb, l, fV, gV]
      --> ⊢ ∑ x ∈ range nH, Wc (nV1 + x) * ga (gW (nV1 + x)) v = ∑ j ∈ range nH, hc j * hk j / 2 * ga (gH j) v
      · exact rsum fun q l => by simp [Wc, gW, Wa, Wb, l, gH]
      --> ⊢ Wc (nV1 + nH) * ga (gW (nV1 + nH)) v = (lam1 + lam2) * om v
      · simp [Wc, gW, Wa, Wb, om]
    rw [e1, lin, sum_range_add]; symm
    rw [rsum (n := nH) (f := fun j => cH (nV1 + j) / _ * _) (g := fun j => cH (nV1 + j) * fV (nV1 + j) v * z v ^ 2 - hc j * ga (gH j) v * kd z v - hc j * hk j / 2 * ga (gH j) v * z v ^ 2)]
    · simp only [sum_sub_distrib, ← sum_mul, lin]; ring
    --> ⊢ ∀ i < nH, cH (nV1 + i) / vn (va (nV1 + i)) (nV1 + i) * (rexp (-va (nV1 + i) * ‖v - Rv (nV1 + i)‖ ^ 2) * z v ^ 2 - 1.75 / (va (nV1 + i) - hk i) * (rexp (-hk i * ‖v - Rv (nV1 + i)‖ ^ 2) * kd z v + hk i / 2 * (rexp (-hk i * ‖v - Rv (nV1 + i)‖ ^ 2) * z v ^ 2))) = cH (nV1 + i) * fV (nV1 + i) v * z v ^ 2 - hc i * ga (gH i) v * kd z v - hc i * hk i / 2 * ga (gH i) v * z v ^ 2
    intro j _
    --> j : ℕ;  a✝ : j < nH
    --> ⊢ cH (nV1 + j) / vn (va (nV1 + j)) (nV1 + j) * (rexp (-va (nV1 + j) * ‖v - Rv (nV1 + j)‖ ^ 2) * z v ^ 2 - 1.75 / (va (nV1 + j) - hk j) * (rexp (-hk j * ‖v - Rv (nV1 + j)‖ ^ 2) * kd z v + hk j / 2 * (rexp (-hk j * ‖v - Rv (nV1 + j)‖ ^ 2) * z v ^ 2))) = cH (nV1 + j) * fV (nV1 + j) v * z v ^ 2 - hc j * ga (gH j) v * kd z v - hc j * hk j / 2 * ga (gH j) v * z v ^ 2
    have := (vp (va (nV1 + j)) (nV1 + j)).ne'
    --> this : vn (va (nV1 + j)) (nV1 + j) ≠ 0
    rw [← vn_fV, ← vn_ga, hc, show Gs.at (hk j) (Rv (nV1 + j)) = gH j from rfl]; generalize (1.75:ℝ) / _ = t; field_simp; /-> t : ℝ  ⊢ cH (nV1 + j) * (vn (va (nV1 + j)) (nV1 + j) * fV (nV1 + j) v * z v ^ 2 * 2 - t * vn (hk j) (nV1 + j) * ga (gH j) v * (kd z v * 2 + z v ^ 2 * hk j)) = cH (nV1 + j) * (2 * (vn (va (nV1 + j)) (nV1 + j) * fV (nV1 + j) v * z v ^ 2 - t * vn (hk j) (nV1 + j) * ga (gH j) v * kd z v) - z v ^ 2 * t * vn (hk j) (nV1 + j) * ga (gH j) v * hk j) -/ ring
  have c := sum_nonpos (s := range nH) fun j l => mul_nonpos_of_nonneg_of_nonpos (div_nonneg (h.hardy j (mem_range.1 l)).1 (vp (va (nV1 + j)) (nV1 + j)).le)
    (sub_nonpos.2 (hardyG hz (Rv (nV1 + j)) (κ := hk j) (gH_pos j).le (h.hardy j (mem_range.1 l)).2))
  --> c : ∑ i ∈ range nH, cH (nV1 + i) / vn (va (nV1 + i)) (nV1 + i) * (pot (fun v => rexp (-va (nV1 + i) * ‖v - Rv (nV1 + i)‖ ^ 2)) z - 1.75 / (va (nV1 + i) - hk i) * (ip (fun v => rexp (-hk i * ‖v - Rv (nV1 + i)‖ ^ 2)) (kd z) + hk i / 2 * pot (fun v => rexp (-hk i * ‖v - Rv (nV1 + i)‖ ^ 2)) z)) ≤ 0
  simp only [ip] at a b c ⊢; /-> a : … ≤ ∑ i ∈ range nc, Dc i * (∫ (x : Space), indc i x * z x) ^ 2;  c : ∑ i ∈ range nH, … * (… - 1.75 / (va (nV1 + i) - hk i) * ((∫ (x : Space), rexp (-hk i * ‖x - Rv (nV1 + i)‖ ^ 2) * kd z x) + …)) ≤ 0  ⊢ … ≤ (m1 * ∫ (x : Space), z x * z x) + delta * kin z + ∑ c ∈ range nc, Dc c * (∫ (x : Space), indc c x * z x) ^ 2 -/ linarith

def f1 (k i : ℕ) : ℝ → ℝ := if i < n1 then g1 (gA (rep k i)) (gb (rep k i) k) else iv (ept k (ilo k (i - n1))) (ept k (ihi k (i - n1)))
def ok1 (k i : ℕ) : Prop := ¬ i < n1 → ept k (ilo k (i - n1)) ≤ ept k (ihi k (i - n1))
lemma T1_ok {k i j t} (hs : 0 < gs t) (a : ok1 k i) (b : ok1 k j) : K1 (gs t) (f1 k i) (f1 k j) (T1 k (max i j) (min i j) t) := by
  wlog l : i ≤ j
  --> this : ∀ {k i j t : ℕ}, 0 < gs t → ok1 k i → ok1 k j → i ≤ j → K1 (gs t) (f1 k i) (f1 k j) (T1 k (max i j) (min i j) t)
  --> l : ¬i ≤ j
  · rw [max_comm, min_comm]; /-> ⊢ K1 (gs t) (f1 k i) (f1 k j) (T1 k (max j i) (min j i) t) -/ exact (this hs b a (by omega)).symm
  --> l : i ≤ j
  have p : ∀ m, 0 < gA m := gB_pos
  rw [max_eq_right l, min_eq_left l, T1, if_neg (by omega)]; unfold f1; split_ifs with x y y
  --> x : i < n1;  y : j < n1
  --> ⊢ K1 (gs t) (g1 (gA (rep k i)) (gb (rep k i) k)) (g1 (gA (rep k j)) (gb (rep k j) k)) (gg (gA (rep k i)) (gb (rep k i) k) (gA (rep k j)) (gb (rep k j) k) (gs t))
  · exact gg1 (add_pos (p _) hs) (by have := p (rep k i); have := p (rep k j); positivity) _ _
  --> x : i < n1;  y : ¬j < n1
  --> ⊢ K1 (gs t) (g1 (gA (rep k i)) (gb (rep k i) k)) (iv (ept k (ilo k (j - n1))) (ept k (ihi k (j - n1)))) (GIt k (ihi k (j - n1)) i t - GIt k (ilo k (j - n1)) i t)
  · exact K1.gi hs (p _) _ (b y)
  --> x : ¬i < n1;  y : j < n1
  --> ⊢ K1 (gs t) (iv (ept k (ilo k (i - n1))) (ept k (ihi k (i - n1)))) (g1 (gA (rep k j)) (gb (rep k j) k)) (gg (gA (rep k i)) (gb (rep k i) k) (gA (rep k j)) (gb (rep k j) k) (gs t))
  · omega
  --> x : ¬i < n1;  y : ¬j < n1
  --> ⊢ K1 (gs t) (iv (ept k (ilo k (i - n1))) (ept k (ihi k (i - n1)))) (iv (ept k (ilo k (j - n1))) (ept k (ihi k (j - n1)))) (IIt k (ilo k (i - n1)) (ihi k (j - n1)) t - IIt k (ihi k (i - n1)) (ihi k (j - n1)) t - (IIt k (ilo k (i - n1)) (ilo k (j - n1)) t - IIt k (ihi k (i - n1)) (ilo k (j - n1)) t))
  · exact K1.ii hs (a x) (b y)
def fG (p : ℕ) : Space → ℝ := if p < nc then indc p else fB (p - nc)
lemma fG_bi (p) : BI (fG p) := by unfold fG; split_ifs; /-> h✝ : p < nc  ⊢ BI (indc p) -/ exacts [ind_bi _ _, fB_bi _]
lemma fG_ok (h : Facts) {p} (l : p < nc + nB + nP) : (fG p = fun x => ∏ k : Fin 3, f1 k (fid p k) (x k)) ∧ (∀ k : Fin 3, ok1 k (fid p k)) ∧ ip (fG p) (fG p) = fnorm p := by
  by_cases c : p < nc
  --> c : p < nc
  · have b := fun k : Fin 3 => (h.box1 p (c.trans_le h.sizes.2.2.2.2.2.2.2.1) k k.2).2.1.le
    --> b : ∀ (k : Fin 3), clo p ↑k ≤ chi p ↑k
    simp only [fG, fid, fnorm, if_pos c]
    --> ⊢ (indc p = fun x => ∏ x_1, f1 (↑x_1) (n1 + civ p ↑x_1) (x.ofLp x_1)) ∧ (∀ (k : Fin 3), ok1 (↑k) (n1 + civ p ↑k)) ∧ ip (indc p) (indc p) = vol p
    refine ⟨by funext x; simp [f1, indc, ind, clo, chi], fun k _ => by simpa [clo, chi] using b k, ((ind_hi b).congr (fun v => ?_) (Fin.prod_univ_three _)).e⟩
    --> v : Space  ⊢ ind (fun k => clo p ↑k) (fun k => chi p ↑k) v = indc p v * indc p v
    simp only [indc, ind_eq]; /-> ⊢ (if ∀ (k : Fin 3), clo p ↑k < v.ofLp k ∧ v.ofLp k ≤ chi p ↑k then 1 else 0) = (if ∀ (k : Fin 3), clo p ↑k < v.ofLp k ∧ v.ofLp k ≤ chi p ↑k then 1 else 0) * if ∀ (k : Fin 3), clo p ↑k < v.ofLp k ∧ v.ofLp k ≤ chi p ↑k then 1 else 0 -/ split_ifs <;> simp
  --> c : ¬p < nc
  have b := fun k : Fin 3 => h.gids (p - nc) (by omega) k k.2
  --> b : ∀ (k : Fin 3), gid (p - nc) ↑k < n1 ∧ gA (rep (↑k) (gid (p - nc) ↑k)) = gA (p - nc) ∧ gb (rep (↑k) (gid (p - nc) ↑k)) ↑k = gb (p - nc) ↑k
  simp only [fG, fid, fnorm, if_neg c]
  --> ⊢ (fB (p - nc) = fun x => ∏ x_1, f1 (↑x_1) (gid (p - nc) ↑x_1) (x.ofLp x_1)) ∧ (∀ (k : Fin 3), ok1 (↑k) (gid (p - nc) ↑k)) ∧ ip (fB (p - nc)) (fB (p - nc)) = gI (gA (p - nc) + gA (p - nc)) (gb (p - nc) 0 + gb (p - nc) 0) (gb (p - nc) 1 + gb (p - nc) 1) (gb (p - nc) 2 + gb (p - nc) 2)
  refine ⟨?_, fun k x => (x (b k).1).elim, (Sm_hi _ _).e⟩
  --> ⊢ fB (p - nc) = fun x => ∏ x_1, f1 (↑x_1) (gid (p - nc) ↑x_1) (x.ofLp x_1)
  funext x; simp only [f1, if_pos (b _).1, (b _).2.1, (b _).2.2]; rw [Fin.prod_univ_three]; /-> x : Space  ⊢ fB (p - nc) x = g1 (gA (p - nc)) (gb (p - nc) ↑0) (x.ofLp 0) * g1 (gA (p - nc)) (gb (p - nc) ↑1) (x.ofLp 1) * g1 (gA (p - nc)) (gb (p - nc) ↑2) (x.ofLp 2) -/ exact ga_g1 _ _
lemma G3_comm (p q) : G3 p q = G3 q p := by
  simp only [G3, G3a, max_comm (fid q _), min_comm (fid q _)]; congr 1; /-> ⊢ (if p = q then geps * ↑(nc + nB + nP) * fnorm p else 0) = if q = p then geps * ↑(nc + nB + nP) * fnorm q else 0 -/ by_cases e : p = q <;> simp [e, Ne.symm]
lemma G00_eq (p q) : G00 (max p q) (min p q) = G3 p q := lowtab G3_comm p q
lemma GE_comm (p q) : GEx p q = GEx q p := by simp only [GEx, G00_eq, G3_comm q]; /-> ⊢ (if p < nc + nB then if q < nc + nB then G3 p q else GX p (q - (nc + nB)) else if q < nc + nB then GX q (p - (nc + nB)) else (XX (p - (nc + nB)) (q - (nc + nB)) + XX (q - (nc + nB)) (p - (nc + nB))) / 2) = if q < nc + nB then if p < nc + nB then G3 p q else GX q (p - (nc + nB)) else if p < nc + nB then GX p (q - (nc + nB)) else (XX (q - (nc + nB)) (p - (nc + nB)) + XX (p - (nc + nB)) (q - (nc + nB))) / 2 -/ split_ifs <;> ring
lemma green_E (h : Facts) {z} (hz : Nice z) (x : ℕ → ℝ) : 2 * ∑ i ∈ range (nc + nB + no), x i * ip (if i < nc then indc i else fL (i - nc)) z ≤
    (t0 - delta) * kin z + m2 * ip z z + QF (nc + nB + no) GEx x := by
  have ht := sub_nonneg.2 h.pars.2.1
  --> ht : 0 ≤ t0 - delta
  have hm := h.pars.2.2.1
  --> hm : 0 < m2
  have gp : ∀ i, 0 ≤ gl i := fun i => div_nonneg (sub_nonneg.2 (one_le_exp (by positivity))) (by simp)
  have he : 0 ≤ geps := le_trans (by have := gp ngl; positivity) h.green1.2
  have hg : ∀ k < ngt, 0 ≤ gc k ∧ 0 ≤ 1 / (2 * gs k) := fun k l => ⟨(h.green1.1 k l).1, by have := (h.green1.1 k l).2; /-> k : ℕ;  l : k < ngt;  this : 0 < gs k  ⊢ 0 ≤ 1 / (2 * gs k) -/ positivity⟩
  have g := green_lin fG_bi hz ngt gc gs ht hm he h.green1.1 (fun l hl => by
    --> l : ℝ;  hl : 0 ≤ l
    --> ⊢ 1 / ((t0 - delta) * l + m2) ≤ ∑ j ∈ range ngt, gc j * rexp (-(1 / (2 * gs j)) * l) + geps
    rcases grid gl ngl (x := l) (by simpa [gl] using hl) with a | ⟨i, a, b, c⟩
    --> a : gl ngl ≤ l
    · refine le_add_of_nonneg_of_le (es_nn hg l) (le_trans ?_ h.green1.2); have := gp ngl; /-> this : 0 ≤ gl ngl  ⊢ 1 / ((t0 - delta) * l + m2) ≤ 1 / ((t0 - delta) * gl ngl + m2) -/ gcongr
    --> i : ℕ;  a : i < ngl;  b : gl i ≤ l;  c : l ≤ gl (i + 1)
    · refine le_add_of_le_of_nonneg (le_trans ?_ ((h.green2 i a).trans (es_anti hg c))) he; have := gp i; gcongr) (nc + nB + nP) (cat (nc + nB) x (tr no xi fun i => x (nc + nB + i)))
  --> g : 2 * ∑ i ∈ range (nc + nB + nP), cat (nc + nB) x (tr no xi fun i => x (nc + nB + i)) i * ip (fG i) z ≤ (t0 - delta) * kin z + m2 * ip z z + QF (nc + nB + nP) (fun i k => ∑ j ∈ range ngt, gc j * Hs (gs j) (fG i) (fG k) + if i = k then geps * ↑(nc + nB + nP) * ip (fG i) (fG i) else 0) (cat (nc + nB) x (tr no xi fun i => x (nc + nB + i)))
  rw [QF_congr (B := G3) fun p a q b => by
    --> p : ℕ;  a : p < nc + nB + nP;  q : ℕ;  b : q < nc + nB + nP
    --> ⊢ (∑ j ∈ range ngt, gc j * Hs (gs j) (fG p) (fG q) + if p = q then geps * ↑(nc + nB + nP) * ip (fG p) (fG p) else 0) = G3 p q
    obtain ⟨p1, p2, p3⟩ := fG_ok h a; obtain ⟨q1, q2, -⟩ := fG_ok h b
    --> p1 : fG p = fun x => ∏ k, f1 (↑k) (fid p ↑k) (x.ofLp k);  p2 : ∀ (k : Fin 3), ok1 (↑k) (fid p ↑k)
    --> p3 : ip (fG p) (fG p) = fnorm p;  q1 : fG q = fun x => ∏ k, f1 (↑k) (fid q ↑k) (x.ofLp k)
    --> q2 : ∀ (k : Fin 3), ok1 (↑k) (fid q ↑k)
    rw [p3, G3]; congr 1; refine rsum fun t l => ?_
    --> t : ℕ;  l : t < ngt
    --> ⊢ gc t * Hs (gs t) (fG p) (fG q) = gw t * (T1 0 (max (fid p 0) (fid q 0)) (min (fid p 0) (fid q 0)) t * T1 1 (max (fid p 1) (fid q 1)) (min (fid p 1) (fid q 1)) t * T1 2 (max (fid p 2) (fid q 2)) (min (fid p 2) (fid q 2)) t)
    rw [p1, q1, K1.hs fun k => T1_ok (h.green1.1 t l).2 (p2 k) (q2 k), Fin.prod_univ_three, ← mul_assoc]; rfl] at g
  --> g : … ≤ (t0 - delta) * kin z + m2 * ip z z + QF (nc + nB + nP) G3 …
  generalize ey : (fun i => x (nc + nB + i)) = y at g
  --> y : ℕ → ℝ;  ey : (fun i => x (nc + nB + i)) = y
  --> g : 2 * ∑ i ∈ range (nc + nB + nP), cat (nc + nB) x (tr no xi y) i * ip (fG i) z ≤ (t0 - delta) * kin z + m2 * ip z z + QF (nc + nB + nP) G3 (cat (nc + nB) x (tr no xi y))
  have ex : x = cat (nc + nB) x y := by funext i; subst ey; unfold cat; split_ifs; rfl; dsimp only; congr 1; /-> i : ℕ;  g : 2 * ∑ i ∈ range (nc + nB + nP), cat (nc + nB) x (tr no xi fun i => x (nc + nB + i)) i * ip (fG i) z ≤ (t0 - delta) * kin z + m2 * ip z z + QF (nc + nB + nP) G3 (cat (nc + nB) x (tr no xi fun i => x (nc + nB + i)));  h✝ : ¬i < nc + nB  ⊢ i = nc + nB + (i - (nc + nB)) -/ omega
  rw [ex]; refine le_of_eq_of_le ?_ (g.trans_eq ?_)
  --> ⊢ 2 * ∑ i ∈ range (nc + nB + no), cat (nc + nB) x y i * … = 2 * ∑ i ∈ range (nc + nB + nP), cat (nc + nB) x (tr no xi y) i * ip (fG i) z
  · rw [sum_cat, sum_cat, sum_tr]; congr 2 <;> refine rsum fun i l => ?_
    --> i : ℕ;  l : i < nc + nB  ⊢ x i * ip (if i < nc then indc i else fL (i - nc)) z = x i * ip (fG i) z
    · unfold fG fL; /-> ⊢ x i * ip (if i < nc then indc i else if i - nc < nB then fB (i - nc) else xiF (i - nc - nB)) z = x i * ip (if i < nc then indc i else fB (i - nc)) z -/ split_ifs <;> first | rfl | omega
    --> i : ℕ;  l : i < no
    --> ⊢ y i * ip (if nc + nB + i < nc then indc (nc + nB + i) else fL (nc + nB + i - nc)) z = y i * ∑ i_1 ∈ range nP, xi i i_1 * ip (fG (nc + nB + i_1)) z
    · simp [fG, fL, add_assoc, xiF, ip_lin (fun p => fB_bi (nB + p)) hz.b]
  --> ⊢ (t0 - delta) * kin z + m2 * ip z z + QF (nc + nB + nP) G3 (cat (nc + nB) x (tr no xi y)) = (t0 - delta) * kin z + m2 * ip z z + QF (nc + nB + no) GEx (cat (nc + nB) x y)
  rw [QF_cat _ _ G3 _ _ G3 G0P (fun p q => G0P q p) (fun p q => G3 (nc + nB + p) (nc + nB + q)) (fun _ _ _ _ => rfl) (fun _ _ _ _ => rfl) (fun _ _ _ _ => G3_comm _ _) (fun _ _ _ _ => rfl),
    QF_cat _ _ GEx _ _ G3 GX (fun i q => GX q i) (fun i j => 1/2 * (XX i j + XX j i)) (fun i a j b => by simp [GEx, a, b, G00_eq]) (fun i a j b => by simp [GEx, a]) (fun i a j b => by simp [GEx, b]) (fun i a j b => by simp [GEx]; /-> i : ℕ;  a : i < no;  j : ℕ;  b : j < no  ⊢ (XX i j + XX j i) / 2 = 2⁻¹ * (XX i j + XX j i) -/ ring)]
  --> ⊢ (t0 - delta) * kin z + m2 * ip z z + (QF (nc + nB) G3 x + BF (nc + nB) nP G0P x (tr no xi y) + (BF nP (nc + nB) (fun p q => G0P q p) (tr no xi y) x + QF nP (fun p q => G3 (nc + nB + p) (nc + nB + q)) (tr no xi y))) = (t0 - delta) * kin z + m2 * ip z z + (QF (nc + nB) G3 x + BF (nc + nB) no GX x y + (BF no (nc + nB) (fun i q => GX q i) y x + QF no (fun i j => 1 / 2 * (XX i j + XX j i)) y))
  have sw : ∀ n m (M : ℕ → ℕ → ℝ) x y, BF n m M x y = BF m n (fun i j => M j i) y x := fun _ _ _ _ _ => by unfold BF; rw [sum_comm]; /-> x✝⁴ x✝³ : ℕ;  x✝² : ℕ → ℕ → ℝ  ⊢ ∑ y ∈ range x✝³, ∑ x ∈ range x✝⁴, x✝¹ x * x✝² x y * x✝ y = ∑ i ∈ range x✝³, ∑ j ∈ range x✝⁴, x✝ i * (fun i j => x✝² j i) i j * x✝¹ j -/ sring
  have e : BF nP (nc + nB) (fun p q => G0P q p) (tr no xi y) x = BF no (nc + nB) (fun i q => GX q i) y x := by
    rw [BF_eq, BF_eq, sum_tr]; refine rsum fun i _ => ?_; congr 1; simp only [GX]; sx; rw [sum_comm]; /-> i : ℕ;  x✝ : i < no  ⊢ ∑ y ∈ range (nc + nB), ∑ x_1 ∈ range nP, xi i x_1 * (G0P y x_1 * x y) = ∑ x_1 ∈ range (nc + nB), ∑ i_1 ∈ range nP, G0P x_1 i_1 * xi i i_1 * x x_1 -/ sring
  rw [sw _ _ G0P, sw _ _ GX, e, QF_mul, QF_add, show QF no (fun i j => XX j i) y = QF no XX y from sw _ _ _ _ _, ← QF_tri (n := nP) fun _ _ => G3_comm _ _, QF_tr, QF_congr (n := no) (B := XX)]; /-> ⊢ (t0 - delta) * kin z + m2 * ip z z + (QF (nc + nB) G3 x + … + (BF no (nc + nB) (fun i q => GX q i) y x + QF no XX y)) = (t0 - delta) * kin z + m2 * ip z z + (QF (nc + nB) G3 x + BF no (nc + nB) (fun i j => GX j i) y x + (BF no (nc + nB) (fun i q => GX q i) y x + 1 / 2 * (QF no XX y + QF no XX y))) -/ ring
  --> ⊢ ∀ i < no, ∀ j < no, ∑ i_1 ∈ range nP, xi i i_1 * ∑ l ∈ range nP, (if l < i_1 then 2 * G3 (nc + nB + i_1) (nc + nB + l) else if l = i_1 then G3 (nc + nB + i_1) (nc + nB + l) else 0) * xi j l = XX i j
  intro i _ j _; refine rsum fun p l => ?_; congr 1; rw [HX, ← sum_lt (show p + 1 ≤ nP from l)]
  --> i : ℕ;  a✝¹ : i < no;  j : ℕ;  a✝ : j < no;  p : ℕ;  l : p < nP
  --> ⊢ ∑ l ∈ range nP, (if l < p then 2 * G3 (nc + nB + p) (nc + nB + l) else if l = p then G3 (nc + nB + p) (nc + nB + l) else 0) * xi j l = ∑ i ∈ range nP, if i < p + 1 then GPP p i * xi j i else 0
  refine rsum fun q _ => ?_; unfold GPP; /-> q : ℕ;  x✝ : q < nP  ⊢ (if q < p then 2 * G3 (nc + nB + p) (nc + nB + q) else if q = p then G3 (nc + nB + p) (nc + nB + q) else 0) * xi j q = if q < p + 1 then (if q < p then 2 * G3 (nc + nB + p) (nc + nB + q) else if q = p then G3 (nc + nB + p) (nc + nB + q) else 0) * xi j q else 0 -/ split_ifs <;> first | omega | simp
lemma Jc_zero {i k} (h : i < k) : Jc i k = 0 := if_neg (by omega)
lemma JJ_eq {n i j} (a : i < n) : JJl (max i j) (min i j) = ∑ k ∈ range n, Jc i k * Jc j k := by
  rw [JJl, if_pos min_le_max, ← sum_lt (show min i j + 1 ≤ n by omega)]; refine rsum fun k _ => ?_
  --> k : ℕ;  x✝ : k < n
  --> ⊢ (if k < min i j + 1 then Jc (max i j) k * Jc (min i j) k else 0) = Jc i k * Jc j k
  rw [← symtab (f := fun i j => Jc i k * Jc j k) (fun _ _ => mul_comm _ _) i j]; split_ifs; /-> h✝ : k < min i j + 1  ⊢ Jc (max i j) k * Jc (min i j) k = Jc (max i j) k * Jc (min i j) k -/ rfl
  --> h✝ : ¬k < min i j + 1  ⊢ 0 = Jc (max i j) k * Jc (min i j) k
  rw [Jc_zero (i := min i j) (by omega), mul_zero]
lemma green_ok (h : Facts) {z} (hz : Nice z) (con : ∀ j < nZ, ∑ m ∈ range nT, C2 j m * ip (fB m) z = 0) :
    ∃ w, (∀ f < nB + no, tr (nB + no) (fun k f => Jc f k) w f = ip (fL f) z) ∧
      ∑ k ∈ range (nB + no), w k ^ 2 + ∑ c ∈ range nc, Dc c * ip (indc c) z ^ 2 ≤ (t0 - delta) * kin z + m2 * ip z z := by
  have dj : (Matrix.of fun i j : Fin (nB + no) => Jc i j).det ≠ 0 := by
    rw [Matrix.det_of_lowerTriangular (Matrix.of fun i j : Fin (nB + no) => Jc i j) fun i j (l : i < j) => Jc_zero l]; /-> ⊢ ∏ i, Matrix.of (fun i j => Jc ↑i ↑j) i i ≠ 0 -/ exact (prod_pos fun (i : Fin (nB + no)) _ => h.jdiag i i.2).ne'
  obtain ⟨w, hw⟩ := solve_det (n := nB + no) (M := fun k f => Jc f k) (by rwa [← Matrix.det_transpose] at dj) fun f => ip (fL f) z
  --> w : ℕ → ℝ;  hw : ∀ j < nB + no, tr (nB + no) (fun k f => Jc f k) w j = ip (fL j) z
  obtain ⟨u, hu⟩ := solve_det dj w
  --> u : ℕ → ℝ;  hu : ∀ j < nB + no, tr (nB + no) Jc u j = w j
  refine ⟨w, hw, ?_⟩
  --> ⊢ ∑ k ∈ range (nB + no), w k ^ 2 + ∑ c ∈ range nc, Dc c * ip (indc c) z ^ 2 ≤ (t0 - delta) * kin z + m2 * ip z z
  have sz := h.sizes
  --> sz : nL ≤ nK ∧ nK ≤ nT ∧ nT ≤ nB ∧ nJ ≤ nV1 + nH ∧ nV ≤ nV1 + nH ∧ nZ ≤ Mt ∧ nY ≤ Mt ∧ nc ≤ nall ∧ 0 < nsub
  generalize ev : cat nc (fun c => Dc c * ip (indc c) z) u = v
  --> v : ℕ → ℝ;  ev : cat nc (fun c => Dc c * ip (indc c) z) u = v
  let N := nc + nB + no
  let s := tr nZ C2 (tr N Zc v)
  let x := tr nT (fun m i => if i = nc + m then 1 else 0) s
  have hx : ∀ f : ℕ → ℝ, ∑ i ∈ range N, x i * f i = ∑ j ∈ range nZ, tr N Zc v j * ∑ m ∈ range nT, C2 j m * f (nc + m) := fun f => by
    --> f : ℕ → ℝ
    --> ⊢ ∑ i ∈ range N, x i * f i = ∑ j ∈ range nZ, tr N Zc v j * ∑ m ∈ range nT, C2 j m * f (nc + m)
    rw [sum_tr, ← sum_tr _ nZ]; /-> ⊢ ∑ j ∈ range nT, s j * ∑ i ∈ range N, (if i = nc + j then 1 else 0) * f i = ∑ i ∈ range nT, tr nZ C2 (tr N Zc v) i * f (nc + i) -/ exact rsum fun m l => by simp [s, show nc + m < N by omega]
  have hx2 : ∀ i, ∑ k ∈ range N, GEx i k * x k = ∑ j ∈ range nZ, tr N Zc v j * Zc i j := fun i => by
    --> i : ℕ  ⊢ ∑ k ∈ range N, GEx i k * x k = ∑ j ∈ range nZ, tr N Zc v j * Zc i j
    simp only [mul_comm (GEx _ _), hx, Zc, GEt]
  have g := green_E h hz fun i => v i - x i
  --> g : 2 * ∑ i ∈ range (nc + nB + no), (v i - x i) * ip (if i < nc then indc i else fL (i - nc)) z ≤ (t0 - delta) * kin z + m2 * ip z z + QF (nc + nB + no) GEx fun i => v i - x i
  have e1 : QF N GEx (fun i => v i - x i) = QF N GEx v - BF N N GEx v x - BF N N GEx x v + BF N N GEx x x := by
    simp only [QF, BF, ← sum_sub_distrib, ← sum_add_distrib]; /-> ⊢ ∑ x_1 ∈ range N, ∑ x_2 ∈ range N, (v x_1 - x x_1) * GEx x_1 x_2 * (v x_2 - x x_2) = ∑ x_1 ∈ range N, ∑ x_2 ∈ range N, (v x_1 * GEx x_1 x_2 * v x_2 - v x_1 * GEx x_1 x_2 * x x_2 - x x_1 * GEx x_1 x_2 * v x_2 + x x_1 * GEx x_1 x_2 * x x_2) -/ sring
  have e2 : BF N N GEx v x = ∑ j ∈ range nZ, tr N Zc v j * tr N Zc v j := by
    rw [BF_eq, sum_tr]; /-> ⊢ ∑ i ∈ range N, v i * ∑ j ∈ range N, GEx i j * x j = ∑ j ∈ range N, v j * ∑ i ∈ range nZ, Zc j i * tr N Zc v i -/ simp only [hx2, mul_comm (Zc _ _)]
  have e3 : BF N N GEx x x = QF nZ (fun i j => ∑ m ∈ range nT, C2 i m * Zc (nc + m) j) (tr N Zc v) := by
    rw [BF_eq, hx]; refine rsum fun i _ => ?_; simp only [hx2]; sx; rw [sum_comm]; /-> i : ℕ;  x✝ : i < nZ  ⊢ ∑ y ∈ range nZ, ∑ x ∈ range nT, tr N Zc v i * (C2 i x * (tr N Zc v y * Zc (nc + x) y)) = ∑ x ∈ range nZ, ∑ i_1 ∈ range nT, tr N Zc v i * (C2 i i_1 * Zc (nc + i_1) x) * tr N Zc v x -/ sring
  have p1 : 0 ≤ QF _ _ _ := h.cnorm (tr N Zc v)
  --> p1 : 0 ≤ QF nZ (fun i j => (if i = j then 1 else 0) - ∑ m ∈ range nT, C2 i m * Zc (nc + m) j) (tr N Zc v)
  have p2 : 0 ≤ QF _ _ _ := h.gpsd v
  --> p2 : 0 ≤ QF (nc + nB + no) (fun i j => if j < i then 2 * GM i j else if j = i then GM i j else 0) v
  rw [QF_sub, QF_diag] at p1
  --> p1 : 0 ≤ ∑ i ∈ range nZ, 1 * tr N Zc v i ^ 2 - QF nZ (fun i j => …) (tr N Zc v)
  rw [QF_tri fun i j => by
    --> i j : ℕ  ⊢ GM i j = GM j i
    simp only [GM, GE_comm j, mul_comm (Zc j _), max_comm (j - nc), min_comm (j - nc)]; congr 1; split_ifs <;> first | rfl | omega | rw [show i = j by omega]] at p2
  --> p2 : 0 ≤ QF (nc + nB + no) GM v
  unfold GM at p2
  --> p2 : 0 ≤ QF (nc + nB + no) (fun i j => (if i < nc then if j < nc then if i = j then 1 / Dc i else 0 else 0 else if j < nc then 0 else JJl (max (i - nc) (j - nc)) (min (i - nc) (j - nc))) - (GEx i j - ∑ k ∈ range nZ, Zc i k * Zc j k)) v
  rw [QF_sub, QF_sub, QF_dot] at p2
  --> p2 : 0 ≤ QF (nc + nB + no) (fun i j => if i < nc then … else …) v - (QF (nc + nB + no) GEx v - ∑ k ∈ range nZ, tr (nc + nB + no) Zc v k * tr (nc + nB + no) Zc v k)
  have e4 : QF (nc + nB + no) (fun i j => if i < nc then if j < nc then if i = j then 1 / Dc i else 0 else 0 else if j < nc then 0 else JJl (max (i - nc) (j - nc)) (min (i - nc) (j - nc))) v
      = ∑ k ∈ range (nB + no), w k ^ 2 + ∑ c ∈ range nc, Dc c * ip (indc c) z ^ 2 := by
    rw [← ev, add_assoc, QF_cat _ _ _ _ _ (fun i j => if i = j then 1 / Dc i else 0) (fun _ _ => 0) (fun _ _ => 0) (fun i j => ∑ k ∈ range (nB + no), Jc i k * Jc j k)
      (fun i a j b => by simp [a, b]) (fun i a j b => by simp [a]) (fun i a j b => by simp [b]) (fun i a j b => by simp [JJ_eq a]), QF_diag, QF_dot]
    --> ⊢ ∑ i ∈ range nc, 1 / Dc i * (Dc i * ip (indc i) z) ^ 2 + BF nc (nB + no) (fun x x_1 => 0) (fun c => Dc c * ip (indc c) z) u + ((BF (nB + no) nc (fun x x_1 => 0) u fun c => Dc c * ip (indc c) z) + ∑ k ∈ range (nB + no), tr (nB + no) Jc u k * tr (nB + no) Jc u k) = …
    simp only [BF, mul_zero, zero_mul, sum_const_zero, add_zero, zero_add]; rw [add_comm]; congr 1
    --> ⊢ ∑ k ∈ range (nB + no), tr (nB + no) Jc u k * tr (nB + no) Jc u k = ∑ k ∈ range (nB + no), w k ^ 2
    · exact rsum fun k l => by rw [hu k l, pow_two]
    --> ⊢ ∑ i ∈ range nc, 1 / Dc i * (Dc i * ip (indc i) z) ^ 2 = ∑ c ∈ range nc, Dc c * ip (indc c) z ^ 2
    · exact rsum fun c _ => by by_cases e : Dc c = 0; simp [e]; /-> c : ℕ;  x✝ : c < nc;  e : ¬Dc c = 0  ⊢ 1 / Dc c * (Dc c * ip (indc c) z) ^ 2 = Dc c * ip (indc c) z ^ 2 -/ field_simp
  have e5 : ∑ i ∈ range (nc + nB + no), v i * ip (if i < nc then indc i else fL (i - nc)) z = ∑ k ∈ range (nB + no), w k ^ 2 + ∑ c ∈ range nc, Dc c * ip (indc c) z ^ 2 := by
    rw [← ev, add_assoc, sum_cat, add_comm]; congr 1
    --> ⊢ ∑ i ∈ range (nB + no), u i * ip (if nc + i < nc then indc (nc + i) else fL (nc + i - nc)) z = ∑ k ∈ range (nB + no), w k ^ 2
    · rw [rsum (g := fun f => tr (nB + no) (fun k f => Jc f k) w f * u f) fun f l => by simp [hw f l, mul_comm], sum_tr]
      --> ⊢ ∑ j ∈ range (nB + no), w j * ∑ i ∈ range (nB + no), Jc i j * u i = ∑ k ∈ range (nB + no), w k ^ 2
      exact rsum fun k l => by rw [pow_two]; congr 1; rw [← hu k l]; /-> k : ℕ;  l : k < nB + no  ⊢ ∑ i ∈ range (nB + no), Jc i k * u i = tr (nB + no) Jc u k -/ exact rsum fun _ _ => mul_comm _ _
    --> ⊢ ∑ i ∈ range nc, Dc i * ip (indc i) z * … = …
    · exact rsum fun c l => by rw [if_pos l]; /-> c : ℕ;  l : c < nc  ⊢ Dc c * ip (indc c) z * ip (indc c) z = Dc c * ip (indc c) z ^ 2 -/ ring
  have e6 : ∑ i ∈ range N, x i * ip (if i < nc then indc i else fL (i - nc)) z = 0 := by
    rw [hx]; refine sum_eq_zero fun j l => mul_eq_zero_of_right _ (Eq.trans (rsum fun m l => ?_) (con j (mem_range.1 l)))
    --> j : ℕ;  l✝ : j ∈ range nZ;  m : ℕ;  l : m < nT
    --> ⊢ C2 j m * ip (if nc + m < nc then indc (nc + m) else fL (nc + m - nc)) z = C2 j m * ip (fB m) z
    simp [fL, show m < nB by omega]
  simp only [sub_mul, sum_sub_distrib] at g
  --> g : 2 * (∑ x ∈ range (nc + nB + no), v x * ip (if x < nc then indc x else fL (x - nc)) z - ∑ x_1 ∈ range (nc + nB + no), x x_1 * ip (if x_1 < nc then indc x_1 else fL (x_1 - nc)) z) ≤ t0 * kin z - delta * kin z + m2 * ip z z + …
  rw [e5, e6, e1, BF_comm GE_comm N x v, e2, e3] at g
  --> g : 2 * (∑ k ∈ range (nB + no), w k ^ 2 + ∑ c ∈ range nc, Dc c * ip (indc c) z ^ 2 - 0) ≤ … + (QF N GEx v - ∑ j ∈ range nZ, tr N Zc v j * tr N Zc v j - ∑ j ∈ range nZ, tr N Zc v j * tr N Zc v j + QF nZ (fun i j => ∑ m ∈ range nT, C2 i m * Zc (nc + m) j) (tr N Zc v))
  rw [e4] at p2; simp only [one_mul, pow_two (tr _ _ _ _)] at p1; /-> p2 : 0 ≤ ∑ k ∈ range (nB + no), w k ^ 2 + ∑ c ∈ range nc, Dc c * ip (indc c) z ^ 2 - …;  p1 : 0 ≤ ∑ x ∈ range nZ, tr N Zc v x * tr N Zc v x - … -/ linarith
end

/-! ## Trial functions and their residuals -/
open MeasureTheory Finset Real Filter Topology
noncomputable section
open Numerics hiding g1
def gP (p : ℕ) : Gs := gB (ri p) + gB (rj p)
def Vf : Space → ℝ := lin nV cV fV
lemma gP_tid (h : Facts) {i j} (a : i < nT) (b : j < nT) (v) : fB i v * fB j v = ga (gP (tid i j)) v := by
  obtain ⟨p, q⟩ := h.tids i a j b
  --> p : gA i + gA j = gA (ri (tid i j)) + gA (rj (tid i j))
  --> q : ∀ k < 3, gb i k + gb j k = pb (tid i j) k
  rw [fB, fB, ← ga_add]; congr 1; /-> ⊢ gB i + gB j = gP (tid i j) -/ exact Gs.ext p (q 0 (by simp)) (q 1 (by simp)) (q 2 (by simp))
lemma lV_hi {G : Gs} (hG : 0 < G.a) (n c) : HI (fun v => ga G v * lin n c fV v) (∑ q ∈ range n, c q * (G + gV q).I) :=
  (HI.sum _ fun q => (ga_hi (g := G + gV q) (add_pos hG (va_pos q))).cmul (c q)).congr (fun v => by simp only [lin, mul_sum, ga_add, fV]; sring) rfl
lemma I_eq (g : Gs) : g.I = pre g.a * exp (sq3 g.x g.y g.z * (1 / g.a)) := by rw [mul_one_div]; /-> ⊢ g.I = pre g.a * rexp (sq3 g.x g.y g.z / g.a) -/ rfl
lemma VH_hi (p) : HI (fun v => ga (gP p) v * lin (nV1 + nH) cH fV v) (VH p) :=
  (lV_hi (G := gP p) (add_pos (gB_pos _) (gB_pos _)) _ _).congr (fun _ => rfl) (by simp only [I_eq]; /-> ⊢ ∑ x ∈ range (nV1 + nH), cH x * (pre (gP p + gV x).a * rexp (sq3 (gP p + gV x).x (gP p + gV x).y (gP p + gV x).z * (1 / (gP p + gV x).a))) = VH p -/ rfl)
lemma Iq_eq (p q) : Iq p q = cV q * ((gP p).w + gV q).I * (1 / ((gP p).w + gV q).a) := by rw [I_eq]; /-> ⊢ Iq p q = cV q * (pre ((gP p).w + gV q).a * rexp (sq3 ((gP p).w + gV q).x ((gP p).w + gV q).y ((gP p).w + gV q).z * (1 / ((gP p).w + gV q).a))) * (1 / ((gP p).w + gV q).a) -/ rfl
lemma gPV_pos (p q) : 0 < ((gP p).w + gV q).a := add_pos (gw_pos _ _) (va_pos q)
lemma mom0_eq (p) : mom0 p = ∑ q ∈ range nV, cV q * ((gP p).w + gV q).I := rsum fun q _ => by
  --> ⊢ Iq p q * (gA (ri p) + gA (rj p) - 1 / 32 + va q) = cV q * ((gP p).w + gV q).I
  change Iq p q * ((gP p).w + gV q).a = _; have := gPV_pos p q; rw [Iq_eq]; /-> this : 0 < ((gP p).w + gV q).a  ⊢ cV q * ((gP p).w + gV q).I * (1 / ((gP p).w + gV q).a) * ((gP p).w + gV q).a = cV q * ((gP p).w + gV q).I -/ field_simp
lemma tv0_hi (p m) : HI (fun v => tau (gB m) v * (ga (gP p) v * iw v * Vf v)) (tv0 p m) := by
  refine (HI.sum (range nV) fun q => (tau_hi (gPV_pos p q) (gB m)).cmul (cV q)).congr (fun v => by simp only [Vf, lin, mul_sum, ga_add, ga_w, fV]; sring) ?_
  --> ⊢ ∑ i ∈ range nV, cV i * (((gP p).w + gV i).I * ((gP p).w + gV i).tm (gB m)) = tv0 p m
  simp only [tv0, mom0_eq, mom1, mom2, mul_sum, ← sum_add_distrib, ← sum_sub_distrib]; refine rsum fun q _ => ?_
  --> q : ℕ;  x✝ : q < nV
  --> ⊢ cV q * (((gP p).w + gV q).I * ((gP p).w + gV q).tm (gB m)) = (3 * gA m - 2 * sq3 (gb m 0) (gb m 1) (gb m 2)) * (cV q * ((gP p).w + gV q).I) + 4 * gA m * (gb m 0 * (Iq p q * (pb p 0 + vb q 0)) + gb m 1 * (Iq p q * (pb p 1 + vb q 1)) + gb m 2 * (Iq p q * (pb p 2 + vb q 2))) - 2 * gA m * gA m * (Iq p q * (sq3 (pb p 0 + vb q 0) (pb p 1 + vb q 1) (pb p 2 + vb q 2) * inv1 (bcl (ri p)) (bcl (rj p)) (vcl q) + 1.5))
  rw [Iq_eq, show inv1 (bcl (ri p)) (bcl (rj p)) (vcl q) = 1 / ((gP p).w + gV q).a from rfl, show pb p 0 + vb q 0 = ((gP p).w + gV q).x from rfl,
    show pb p 1 + vb q 1 = ((gP p).w + gV q).y from rfl, show pb p 2 + vb q 2 = ((gP p).w + gV q).z from rfl]
  generalize (gP p).w + gV q = G; simp only [Gs.tm, Gs.e, sq3, gB]; /-> G : Gs  ⊢ (long) -/ ring
lemma tv_hi (p m) : HI (fun v => tau (gB m) v * (ga (gP p) v * iw v * Vf v)) (tv p m) := by
  unfold tv; split_ifs; swap; /-> h✝ : ¬30.5 < gA m  ⊢ HI (fun v => tau (gB m) v * (ga (gP p) v * iw v * Vf v)) (tv0 p m) -/ exact tv0_hi p m
  --> h✝ : 30.5 < gA m
  --> ⊢ HI (fun v => tau (gB m) v * (ga (gP p) v * iw v * Vf v)) (tvd p m (gA (ri p) + gA (rj p) - 1 / 32))
  refine (HI.sum (range nV) fun q => (tau_hi (gPV_pos p q) (gB m)).cmul (cV q)).congr (fun v => by simp only [Vf, lin, mul_sum, ga_add, ga_w, fV]; sring) (rsum fun q _ => ?_)
  --> q : ℕ;  x✝ : q < nV
  --> ⊢ cV q * (((gP p).w + gV q).I * ((gP p).w + gV q).tm (gB m)) = Iq p q * (gA (ri p) + gA (rj p) - 1 / 32 + va q) * tm (gA (ri p) + gA (rj p) - 1 / 32 + va q) (pb p 0 + vb q 0) (pb p 1 + vb q 1) (pb p 2 + vb q 2) m
  change _ = Iq p q * ((gP p).w + gV q).a * ((gP p).w + gV q).tm (gB m); have := gPV_pos p q; rw [Iq_eq]; /-> this : 0 < ((gP p).w + gV q).a  ⊢ … = cV q * ((gP p).w + gV q).I * (1 / ((gP p).w + gV q).a) * ((gP p).w + gV q).a * ((gP p).w + gV q).tm (gB m) -/ field_simp
lemma Vsq (v) : Vf v ^ 2 = ∑ q ∈ range nV, ∑ r ∈ range (q + 1), cc q r * (fV q v * fV r v) := by
  rw [pow_two, Vf, lin, sms, sum_tri fun _ _ => mul_comm _ _]; unfold cc; /-> ⊢ ∑ i ∈ range nV, ∑ j ∈ range (i + 1), (if j < i then 2 else 1) * (cV i * fV i v * (cV j * fV j v)) = ∑ q ∈ range nV, ∑ r ∈ range (q + 1), (if r < q then 2 else 1) * cV q * cV r * (fV q v * fV r v) -/ sring
lemma VV_hi (h : Facts) (p) : ∃ t, HI (fun v => ga (gP p) v * iw v * Vf v ^ 2) t ∧ |t - VV p| ≤ VE p := by
  have hG : 0 < (gP p).w.a := gw_pos _ _
  have one := fun q r => ga_hi (g := (gP p).w + gV q + gV r) (add_pos (gPV_pos p q) (va_pos r))
  --> one : ∀ (q r : ℕ), HI (ga ((gP p).w + gV q + gV r)) ((gP p).w + gV q + gV r).I
  have H := (HI.sum (range nV) fun q => HI.sum (range (q + 1)) fun r => (one q r).cmul (cc q r)).congr (g := fun v => ga (gP p).w v * Vf v ^ 2)
    (fun v => by simp only [Vsq, mul_sum, ga_add, fV]; sring) rfl
  --> H : HI (fun v => ga (gP p).w v * Vf v ^ 2) (∑ i ∈ range nV, ∑ i_1 ∈ range (i + 1), cc i i_1 * ((gP p).w + gV i + gV i_1).I)
  refine ⟨_, H.congr (fun v => by rw [ga_w]) rfl, ?_⟩
  --> ⊢ |∑ i ∈ range nV, ∑ i_1 ∈ range (i + 1), cc i i_1 * ((gP p).w + gV i + gV i_1).I - VV p| ≤ VE p
  unfold VV VE; split_ifs with e
  --> e : pskip p = 1
  --> ⊢ |∑ i ∈ range nV, ∑ i_1 ∈ range (i + 1), cc i i_1 * ((gP p).w + gV i + gV i_1).I - 0| ≤ psup p
  · rw [sub_zero, abs_of_nonneg (H.nonneg fun v => mul_nonneg (ga_pos _ _).le (sq_nonneg _))]
    --> ⊢ ∑ i ∈ range nV, ∑ i_1 ∈ range (i + 1), cc i i_1 * ((gP p).w + gV i + gV i_1).I ≤ psup p
    refine H.le ((HI.sum (range nV) fun q => HI.sum (range (q + 1)) fun r => (ga_hi (g := gV q + gV r) (add_pos (va_pos q) (va_pos r))).cmul (cc q r)).cmul (exp (gP p).w.e)) fun v => ?_
    --> v : Space
    --> ⊢ ga (gP p).w v * Vf v ^ 2 ≤ rexp (gP p).w.e * ∑ i ∈ range nV, ∑ i_1 ∈ range (i + 1), cc i i_1 * ga (gV i + gV i_1) v
    refine (mul_le_mul_of_nonneg_right (ga_le hG v) (sq_nonneg _)).trans_eq ?_; /-> ⊢ rexp (gP p).w.e * Vf v ^ 2 = … -/ simp only [Vsq, ga_add, fV]
  --> e : ¬pskip p = 1
  --> ⊢ |… - ∑ q ∈ range nV, vrow (bcl (ri p)) (bcl (rj p)) q (pb p 0 + vb q 0) (pb p 1 + vb q 1) (pb p 2 + vb q 2) (keep p q)| ≤ ∑ q ∈ range nV, beta p (bcl (ri p)) (bcl (rj p)) q * wtail q (keep p q)
  rw [← sum_sub_distrib]; refine (abs_sum_le_sum_abs _ _).trans (rle fun q l => ?_)
  --> q : ℕ;  l : q < nV  ⊢ |∑ i ∈ range (q + 1), cc q i * ((gP p).w + gV q + gV i).I - …| ≤ …
  have k := fun k (m : k ∈ range (q + 1)) => h.kperm q l k (mem_range.1 m)
  --> k : ∀ k ∈ range (q + 1), kord q k < q + 1 ∧ kpos q k < q + 1 ∧ kpos q (kord q k) = k ∧ kord q (kpos q k) = k
  have e1 : vrow (bcl (ri p)) (bcl (rj p)) q (pb p 0 + vb q 0) (pb p 1 + vb q 1) (pb p 2 + vb q 2) (keep p q) =
    ∑ k ∈ range (keep p q), cc q (kord q k) * ((gP p).w + gV q + gV (kord q k)).I := by simp only [I_eq]; /-> ⊢ … = ∑ x ∈ range (keep p q), cc q (kord q x) * (pre ((gP p).w + gV q + gV (kord q x)).a * rexp (sq3 ((gP p).w + gV q + gV (kord q x)).x ((gP p).w + gV q + gV (kord q x)).y ((gP p).w + gV q + gV (kord q x)).z * (1 / ((gP p).w + gV q + gV (kord q x)).a))) -/ rfl
  have e2 : beta p (bcl (ri p)) (bcl (rj p)) q = ((gP p).w + (gV q).sc (3/4)).I := by rw [I_eq]; /-> ⊢ beta p (bcl (ri p)) (bcl (rj p)) q = pre ((gP p).w + (gV q).sc (3 / 4)).a * rexp (sq3 ((gP p).w + (gV q).sc (3 / 4)).x ((gP p).w + (gV q).sc (3 / 4)).y ((gP p).w + (gV q).sc (3 / 4)).z * (1 / ((gP p).w + (gV q).sc (3 / 4)).a)) -/ rfl
  rw [e1, e2, ← sum_lt (show keep p q ≤ q + 1 from min_le_left _ _), ← sum_nbij' (s := range (q + 1)) (t := range (q + 1)) (g := fun r => cc q r * ((gP p).w + gV q + gV r).I) (kord q) (kpos q)
    (fun a m => mem_range.2 (k a m).1) (fun a m => mem_range.2 (k a m).2.1) (fun a m => (k a m).2.2.1) (fun a m => (k a m).2.2.2) fun _ _ => rfl, ← sum_sub_distrib, wtail, mul_sum]
  --> ⊢ |∑ x ∈ range (q + 1), (cc q (kord q x) * ((gP p).w + gV q + gV (kord q x)).I - if x < keep p q then cc q (kord q x) * ((gP p).w + gV q + gV (kord q x)).I else 0)| ≤ ∑ i ∈ range (q + 1), ((gP p).w + (gV q).sc (3 / 4)).I * if i < keep p q then 0 else w2 q (kord q i)
  refine (abs_sum_le_sum_abs _ _).trans (rle fun j _ => ?_)
  --> j : ℕ;  x✝ : j < q + 1
  --> ⊢ |cc q (kord q j) * ((gP p).w + gV q + gV (kord q j)).I - if j < keep p q then cc q (kord q j) * ((gP p).w + gV q + gV (kord q j)).I else 0| ≤ ((gP p).w + (gV q).sc (3 / 4)).I * if j < keep p q then 0 else w2 q (kord q j)
  split_ifs; /-> h✝ : j < keep p q  ⊢ |… - …| ≤ ((gP p).w + (gV q).sc (3 / 4)).I * 0 -/ simp
  --> h✝ : ¬j < keep p q  ⊢ |… - 0| ≤ ((gP p).w + (gV q).sc (3 / 4)).I * w2 q (kord q j)
  generalize kord q j = r
  --> r : ℕ  ⊢ |cc q r * ((gP p).w + gV q + gV r).I - 0| ≤ ((gP p).w + (gV q).sc (3 / 4)).I * w2 q r
  rw [sub_zero, abs_mul, abs_of_nonneg ((one q r).nonneg fun v => (ga_pos _ _).le), mul_comm _ (w2 _ _), w2, mul_assoc]
  --> ⊢ |cc q r| * ((gP p).w + gV q + gV r).I ≤ |cc q r| * (rexp (sq3 (1 / 4 * vb q 0 + vb r 0) (1 / 4 * vb q 1 + vb r 1) (1 / 4 * vb q 2 + vb r 2) / (1 / 4 * va q + va r)) * ((gP p).w + (gV q).sc (3 / 4)).I)
  refine mul_le_mul_of_nonneg_left ((one q r).le ((ga_hi (g := (gP p).w + (gV q).sc (3/4)) (add_pos hG (mul_pos (by simp) (va_pos q)))).cmul (exp ((gV q).sc (1/4) + gV r).e)) fun v => ?_) (abs_nonneg _)
  --> v : Space
  --> ⊢ ga ((gP p).w + gV q + gV r) v ≤ rexp ((gV q).sc (1 / 4) + gV r).e * ga ((gP p).w + (gV q).sc (3 / 4)) v
  refine le_of_eq_of_le ?_ (mul_le_mul_of_nonneg_right (ga_le (g := (gV q).sc (1/4) + gV r) (add_pos (mul_pos (by simp) (va_pos q)) (va_pos r)) v) (ga_pos _ _).le)
  --> ⊢ ga ((gP p).w + gV q + gV r) v = ga ((gV q).sc (1 / 4) + gV r) v * ga ((gP p).w + (gV q).sc (3 / 4)) v
  simp only [ga_add]; rw [ga_split (gV q) (show (3/4:ℝ) + 1/4 = 1 by norm_num)]; /-> ⊢ ga (gP p).w v * (ga ((gV q).sc (3 / 4)) v * ga ((gV q).sc (1 / 4)) v) * ga (gV r) v = ga ((gV q).sc (1 / 4)) v * ga (gV r) v * (ga (gP p).w v * ga ((gV q).sc (3 / 4)) v) -/ ring
lemma amgm {p q l : ℝ} (hp : 0 < p) (e : p * q = 1) (hl : 0 < l) (r z : ℝ) : 0 ≤ 1 / l * (r * r * q) + l * (p * z ^ 2) + 2 * (r * z) := by
  obtain rfl := eq_inv_of_mul_eq_one_right e
  --> e : p * p⁻¹ = 1  ⊢ 0 ≤ 1 / l * (r * r * p⁻¹) + l * (p * z ^ 2) + 2 * (r * z)
  exact (show 0 ≤ (r + l * p * z) ^ 2 / (l * p) by positivity).trans_eq (by field_simp; /-> ⊢ (r + l * p * z) ^ 2 = r ^ 2 + l ^ 2 * p ^ 2 * z ^ 2 + r * l * p * z * 2 -/ ring)
lemma trial_ok (h : Facts) {ψ z} (hψ : Nice ψ) (y) (ez : z = fun v => ψ v - lin nT (tr Mt Ct y) fB v) :
    QF Mt Hy y + ∑ m ∈ range nB, tr Mt Fm y m * ip (fB m) z + (t0 * kin z + (m1 + m2) * ip z z - pot (lin (nV1 + nH) cH fV) z - lam1 * pot om z) ≤
      t0 * kin ψ + (m1 + m2) * ip ψ ψ - pot (lin (nV1 + nH) cV fV) ψ := by
  have e1 : QF Mt Hy y = QF nT HR (tr Mt Ct y) + 1 / lam1 * (2 * BF nB nT RFm (tr Mt Ft y) (tr Mt Ct y) - QF nB FFm (tr Mt Ft y)) := by
    rw [QF_tr, QF_tr, BF_tr, show ∀ M, BF Mt Mt M y y = QF Mt M y from fun _ => rfl, ← QF_mul, ← QF_sub, ← QF_mul, ← QF_add]
    --> ⊢ QF Mt Hy y = QF Mt (fun i j => ∑ i_1 ∈ range nT, Ct i i_1 * ∑ l ∈ range nT, HR i_1 l * Ct j l + 1 / lam1 * (2 * ∑ i_1 ∈ range nB, Ft i i_1 * ∑ l ∈ range nT, RFm i_1 l * Ct j l - ∑ i_1 ∈ range nB, Ft i i_1 * ∑ l ∈ range nB, FFm i_1 l * Ft j l)) y
    refine QF_congr (fun j _ k _ => ?_) _; /-> j : ℕ;  x✝¹ : j < Mt;  k : ℕ;  x✝ : k < Mt  ⊢ Hy j k = ∑ i ∈ range nT, Ct j i * ∑ l ∈ range nT, HR i l * Ct k l + 1 / lam1 * (2 * ∑ i ∈ range nB, Ft j i * ∑ l ∈ range nT, RFm i l * Ct k l - ∑ i ∈ range nB, Ft j i * ∑ l ∈ range nB, FFm i l * Ft k l) -/ simp only [Hy, A1, A2, mul_sub (Ft _ _), sum_sub_distrib, mul_left_comm (Ft _ _) 2, ← mul_sum]
  have nφ : Nice (lin nT (tr Mt Ct y) fB) := Nice.lin (fun i => ga_nice (gB_pos i)) _ _
  have hz : Nice z := ez ▸ hψ.sub nφ
  have e2 : ∑ m ∈ range nB, tr Mt Fm y m * ip (fB m) z = 2 * ip (lin nB (tr Mt Ft y) fB) z + 2 * (m1 + m2) * ip (lin nT (tr Mt Ct y) fB) z := by
    rw [ip_lin fB_bi hz.b, ip_lin fB_bi hz.b, ← sum_lt h.sizes.2.2.1, mul_sum, mul_sum, ← sum_add_distrib]; refine rsum fun m _ => ?_
    --> m : ℕ;  x✝ : m < nB
    --> ⊢ tr Mt Fm y m * ip (fB m) z = 2 * (tr Mt Ft y m * ip (fB m) z) + 2 * (m1 + m2) * if m < nT then tr Mt Ct y m * ip (fB m) z else 0
    by_cases l : m < nT <;> simp only [l, tr, Fm, if_true, if_false, mul_zero, add_zero, sum_mul, mul_sum, ← sum_add_distrib] <;> sring
  rw [e1, e2]; clear e1 e2; generalize tr Mt Ct y = c at *; generalize tr Mt Ft y = d
  --> c : ℕ → ℝ;  ez : z = fun v => ψ v - lin nT c fB v;  nφ : Nice (lin nT c fB);  d : ℕ → ℝ
  --> ⊢ QF nT HR c + 1 / lam1 * (2 * BF nB nT RFm d c - QF nB FFm d) + (2 * ip (lin nB d fB) z + 2 * (m1 + m2) * ip (lin nT c fB) z) + … ≤ …
  choose t t1 t2 using VV_hi h
  --> t : ℕ → ℝ;  t1 : ∀ (p : ℕ), HI (fun v => ga (gP p) v * iw v * Vf v ^ 2) (t p)
  --> t2 : ∀ (p : ℕ), |t p - VV p| ≤ VE p
  let res : ℕ → Space → ℝ := fun i v => (t0 * tau (gB i) v - Vf v) * fB i v
  have bT := BI.lin (fun i => Tg_bi (gB_pos i)) nT c
  --> bT : BI (lin nT c fun i => Tg (gB i))
  have er : ∀ v, lin nT c res v = t0 * lin nT c (fun i => Tg (gB i)) v - Vf v * lin nT c fB v := fun v => by simp only [lin, res, Tg, fB, mul_sum, ← sum_sub_distrib]; /-> v : Space  ⊢ ∑ i ∈ range nT, c i * ((t0 * tau (gB i) v - Vf v) * ga (gB i) v) = ∑ x ∈ range nT, (t0 * (c x * (tau (gB x) v * ga (gB x) v)) - Vf v * (c x * ga (gB x) v)) -/ sring
  have RR := hi_lin2 (n := nT) (m := nT) (f := res) (g := res) (w := iw) (M := fun i j => RRm i j + t (tid i j)) (fun i a j b =>
    ((((tau2_hi (gw_pos i j) (gB i) (gB j)).cmul (t0 * t0)).sub (((tv_hi (tid i j) i).add (tv_hi (tid i j) j)).cmul t0)).add (t1 (tid i j))).congr
      (fun v => by simp only [← gP_tid h a b, res, ga_w, ga_add, fB]; ring) rfl) c c
  --> RR : HI (fun v => lin nT c res v * lin nT c res v * iw v) (BF nT nT (fun i j => RRm i j + t (tid i j)) c c)
  have RF := hi_lin2 (n := nB) (m := nT) (f := fB) (g := res) (w := iw) (M := RFm) (fun i a j b => by
    --> i : ℕ;  a : i < nB;  j : ℕ;  b : j < nT  ⊢ HI (fun v => fB i v * res j v * iw v) (RFm i j)
    refine (((tau_hi (gw_pos i j) (gB j)).cmul t0).sub (g := fun v => fB i v * fB j v * iw v * Vf v) ?_).congr (fun v => by simp only [res, ga_w, ga_add, fB]; ring) (show _ - _ = _ - _ from rfl)
    --> ⊢ HI (fun v => fB i v * fB j v * iw v * Vf v) (if i < nT then mom0 (tid i j) else vsum (bcl i) (bcl j) (gb i 0 + gb j 0) (gb i 1 + gb j 1) (gb i 2 + gb j 2))
    split_ifs with l
    --> l : i < nT  ⊢ HI (fun v => fB i v * fB j v * iw v * Vf v) (mom0 (tid i j))
    · exact (lV_hi (G := (gP (tid i j)).w) (gw_pos _ _) nV cV).congr (fun v => by rw [gP_tid h l b, ga_w, Vf]) (mom0_eq _).symm
    --> l : ¬i < nT  ⊢ HI … (vsum (bcl i) (bcl j) (gb i 0 + gb j 0) (gb i 1 + gb j 1) (gb i 2 + gb j 2))
    · exact (lV_hi (gw_pos i j) nV cV).congr (fun v => by rw [ga_w, ga_add]; rfl) (by simp only [I_eq]; rfl)) d c
  --> RF : HI (fun v => lin nB d fB v * lin nT c res v * iw v) (BF nB nT RFm d c)
  have FF := hi_lin2 (n := nB) (m := nB) (fun i _ j _ => FF_hi i j) d d
  --> FF : HI (fun v => lin nB d fB v * lin nB d fB v * iw v) (BF nB nB FFm d d)
  have TT := hi_lin (n := nT) (m := nT) (fun i _ j _ => Tg_hi (gB_pos i) (gB_pos j)) c c
  --> TT : HI (fun v => lin nT c (fun i => Tg (gB i)) v * lin nT c (fun j => ga (gB j)) v) (BF nT nT (fun i j => (gB i + gB j).I * (gB i + gB j).tm (gB i)) c c)
  have SS := hi_lin (n := nT) (m := nT) (fun i _ j _ => Sm_hi i j) c c
  --> SS : HI (fun v => lin nT c fB v * lin nT c fB v) (BF nT nT Sm c c)
  have HH := hi_lin2 (n := nT) (m := nT) (f := fB) (g := fB) (w := lin (nV1 + nH) cH fV) (fun i a j b => (VH_hi (tid i j)).congr (fun v => by rw [gP_tid h a b]) rfl) c c
  --> HH : HI (fun v => lin nT c fB v * lin nT c fB v * lin (nV1 + nH) cH fV v) (BF nT nT (fun i j => VH (tid i j)) c c)
  have er2 := QF_err (n := nT) (fun i _ j _ => t2 (tid i j)) (fun i j => by rw [tid, max_comm, min_comm, ← tid]) h.swpos c
  --> er2 : QF nT (fun i j => t (tid i j)) c ≤ QF nT (fun i j => VV (tid i j) + if i = j then (∑ k ∈ range nT, VE (tid i k) * sw k) / sw i else 0) c
  have ek : kin ψ = kin z + 2 * ip (lin nT c fun i => Tg (gB i)) z + ip (lin nT c fun i => Tg (gB i)) (lin nT c fB) :=
    hψ.kin.eq ((hz.kin.add ((Tg_lin gB_pos nT c hz).cmul 2)).add (Tg_lin gB_pos nT c nφ)) fun v => by
      --> v : Space
      --> ⊢ kd ψ v = kd z v + 2 * (1 / 2 * ∑ k, pd k (lin nT c fun i => ga (gB i)) v * pd k z v) + 1 / 2 * ∑ k, pd k (lin nT c fun i => ga (gB i)) v * pd k (lin nT c fB) v
      simp only [ez, kd, pd_sub hψ nφ, Fin.sum_univ_three, show (fun i => ga (gB i)) = fB from rfl]; ring
  have l1 := h.pars.2.2.2.1
  --> l1 : 0 < lam1
  have key := ((((((((lB_bi nB d).ip hz.b).cmul 2).add ((nφ.b.ip hz.b).cmul (2 * (m1 + m2)))).add ((SS.add (hz.b.ip hz.b)).cmul (m1 + m2))).sub
    (HH.add ((BI.lin fV_bi (nV1 + nH) cH).bm.pot hz.b))).sub ((om_bi.bm.pot hz.b).cmul lam1)).sub (((RR.sub (RF.cmul 2)).add FF).cmul (1 / lam1))).le
    ((((bT.ip hz.b).cmul (2 * t0)).add ((hψ.b.ip hψ.b).cmul (m1 + m2))).sub ((BI.lin fV_bi (nV1 + nH) cV).bm.pot hψ.b)) fun v => by
    --> v : Space  ⊢ (long)
    have a := amgm (ga_pos _ v) (om_iw v) l1 (lin nT c res v - lin nB d fB v) (z v)
    --> a : 0 ≤ 1 / lam1 * ((lin nT c res v - lin nB d fB v) * (lin nT c res v - lin nB d fB v) * iw v) + lam1 * (ga { a := 1 / 32, x := 0, y := 0, z := 0 } v * z v ^ 2) + 2 * ((lin nT c res v - lin nB d fB v) * z v)
    --> ⊢ (long)
    have e : ψ v = lin nT c fB v + z v := by simp [ez]
    have b : lin (nV1 + nH) cV fV v * ψ v ^ 2 ≤ lin (nV1 + nH) cH fV v * (lin nT c fB v ^ 2 + z v ^ 2) + Vf v * (2 * lin nT c fB v * z v) := by
      rw [e]; generalize lin nT c fB v = p
      --> p : ℝ
      --> ⊢ lin (nV1 + nH) cV fV v * (p + z v) ^ 2 ≤ lin (nV1 + nH) cH fV v * (p ^ 2 + z v ^ 2) + Vf v * (2 * p * z v)
      simp only [Vf, lin]; rw [← sum_lt h.sizes.2.2.2.2.1]; simp only [sum_mul, ← sum_add_distrib]; refine rle fun q l => ?_
      --> q : ℕ;  l : q < nV1 + nH
      --> ⊢ cV q * fV q v * (p + z v) ^ 2 ≤ cH q * fV q v * (p ^ 2 + z v ^ 2) + (if q < nV then cV q * fV q v else 0) * (2 * p * z v)
      unfold cH; split_ifs with m; /-> m : q < nV  ⊢ cV q * fV q v * (p + z v) ^ 2 ≤ cV q * fV q v * (p ^ 2 + z v ^ 2) + cV q * fV q v * (2 * p * z v) -/ linarith
      --> m : ¬q < nV
      --> ⊢ cV q * fV q v * (p + z v) ^ 2 ≤ 2 * cV q * fV q v * (p ^ 2 + z v ^ 2) + 0 * (2 * p * z v)
      nlinarith [mul_nonneg (mul_nonneg ((h.vtight q l).resolve_left m) (show 0 < fV q v from ga_pos _ _).le) (sq_nonneg (p - z v))]
    rw [er, show ga _ v = om v from rfl] at a; rw [er]; rw [e] at b ⊢; /-> a : 0 ≤ 1 / lam1 * ((t0 * lin nT c (fun i => Tg (gB i)) v - Vf v * lin nT c fB v - lin nB d fB v) * (t0 * lin nT c (fun i => Tg (gB i)) v - Vf v * lin nT c fB v - lin nB d fB v) * iw v) + lam1 * (om v * z v ^ 2) + 2 * ((t0 * lin nT c (fun i => Tg (gB i)) v - Vf v * lin nT c fB v - lin nB d fB v) * z v);  b : lin (nV1 + nH) cV fV v * (lin nT c fB v + z v) ^ 2 ≤ …  ⊢ (long) -/ linarith
  --> key : 2 * ip (lin nB d fB) z + 2 * (m1 + m2) * ip (lin nT c fB) z + (m1 + m2) * (BF nT nT Sm c c + ip z z) - (BF nT nT (fun i j => VH (tid i j)) c c + pot (lin (nV1 + nH) cH fV) z) - lam1 * pot om z - 1 / lam1 * (BF nT nT (fun i j => RRm i j + t (tid i j)) c c - 2 * BF nB nT RFm d c + BF nB nB FFm d d) ≤ 2 * t0 * ip (lin nT c fun i => Tg (gB i)) z + (m1 + m2) * ip ψ ψ - pot (lin (nV1 + nH) cV fV) ψ
  have eH : QF nT HR c = t0 * ip (lin nT c fun i => Tg (gB i)) (lin nT c fB) + (m1 + m2) * QF nT Sm c - QF nT (fun i j => VH (tid i j)) c - 1 / lam1 * (QF nT RRm c + QF nT VVm c) := by
    unfold HR Hm; simp only [QF_sub, QF_add, QF_mul]; congr 4; /-> ⊢ QF nT (fun i j => Sm i j * tm (gA i + gA j) (gb i 0 + gb j 0) (gb i 1 + gb j 1) (gb i 2 + gb j 2) i) c = … -/ exact TT.e.symm
  have := mul_le_mul_of_nonneg_left (show _ ≤ QF nT VVm c from er2) (one_div_pos.2 l1).le
  --> this : 1 / lam1 * QF nT (fun i j => t (tid i j)) c ≤ 1 / lam1 * QF nT VVm c
  simp only [show ∀ n M x, BF n n M x x = QF n M x from fun _ _ _ => rfl, QF_add] at key
  --> key : … + (m1 + m2) * (QF nT Sm c + ip z z) - (QF nT (fun i j => VH (tid i j)) c + pot (lin (nV1 + nH) cH fV) z) - lam1 * pot om z - 1 / lam1 * (QF nT RRm c + QF nT (fun i j => t (tid i j)) c - 2 * BF nB nT RFm d c + QF nB FFm d) ≤ …
  rw [eH, ek]; /-> ⊢ t0 * ip (lin nT c fun i => Tg (gB i)) (lin nT c fB) + (m1 + m2) * QF nT Sm c - QF nT (fun i j => VH (tid i j)) c - 1 / lam1 * (QF nT RRm c + QF nT VVm c) + … + … + … ≤ t0 * (kin z + 2 * ip (lin nT c fun i => Tg (gB i)) z + ip (lin nT c fun i => Tg (gB i)) (lin nT c fB)) + (m1 + m2) * ip ψ ψ - pot (lin (nV1 + nH) cV fV) ψ -/ linarith
end

/-! ## The long-range repulsion -/
open MeasureTheory Finset Real Filter Topology
noncomputable section
open Numerics hiding g1
def tB (n : ℕ) (c : ℕ → ℝ) : TF := ⟨lin n c fB, lB_bi n c⟩
lemma prod_ok (h : Facts) (al) (E : ℕ → ℝ) (hE : ∀ a < nL, ∀ m < nK, ¬ pid a m < nP → E m = 0 ∨ Gk al a = 0) (v) :
    lin nL (Gk al) fB v * lin nK E fB v = lin nP (fun p => ∑ k ∈ range (pcnt p), Gk al (pa p k) * E (pm p k)) (fun p => fB (nB + p)) v := by
  rw [lin, lin, lin, sms, ← sum_product']; simp only [sum_mul]; rw [sum_sigma']; symm
  --> ⊢ ∑ x ∈ (range nP).sigma fun x => range (pcnt x), Gk al (pa x.fst x.snd) * E (pm x.fst x.snd) * fB (nB + x.fst) v = ∑ x ∈ range nL ×ˢ range nK, Gk al x.1 * fB x.1 v * (E x.2 * fB x.2 v)
  have k := fun (x : (_ : ℕ) × ℕ) (m : x ∈ (range nP).sigma fun p => range (pcnt p)) => h.prod1 x.1 (mem_range.1 (mem_sigma.1 m).1) x.2 (mem_range.1 (mem_sigma.1 m).2)
  --> k : ∀ x ∈ (range nP).sigma fun p => range (pcnt p), pa x.fst x.snd < nL ∧ pm x.fst x.snd < nK ∧ pid (pa x.fst x.snd) (pm x.fst x.snd) = x.fst ∧ ppos (pa x.fst x.snd) (pm x.fst x.snd) = x.snd ∧ gA (pa x.fst x.snd) + gA (pm x.fst x.snd) = gA (nB + x.fst) ∧ ∀ j < 3, gb (pa x.fst x.snd) j + gb (pm x.fst x.snd) j = gb (nB + x.fst) j
  refine sum_of_injOn (fun x => (pa x.1 x.2, pm x.1 x.2)) (fun x a y b e => ?_) (fun x a => by simp [(k x a).1, (k x a).2.1]) (fun ⟨a, m⟩ l e => ?_) fun x a => ?_
  --> x : (_ : ℕ) × ℕ;  a : x ∈ ↑((range nP).sigma fun x => range (pcnt x));  y : (_ : ℕ) × ℕ
  --> b : y ∈ ↑((range nP).sigma fun x => range (pcnt x))
  --> e : (fun x => (pa x.fst x.snd, pm x.fst x.snd)) x = (fun x => (pa x.fst x.snd, pm x.fst x.snd)) y
  --> ⊢ x = y
  · obtain ⟨-, -, p, q, -⟩ := k x a; obtain ⟨-, -, r, s, -⟩ := k y b
    --> p : pid (pa x.fst x.snd) (pm x.fst x.snd) = x.fst;  q : ppos (pa x.fst x.snd) (pm x.fst x.snd) = x.snd
    --> r : pid (pa y.fst y.snd) (pm y.fst y.snd) = y.fst;  s : ppos (pa y.fst y.snd) (pm y.fst y.snd) = y.snd
    obtain ⟨e, f⟩ := Prod.mk.inj e; rw [e, f] at p q
    --> p : pid (pa y.fst y.snd) (pm y.fst y.snd) = x.fst;  q : ppos (pa y.fst y.snd) (pm y.fst y.snd) = x.snd
    --> e : pa x.fst x.snd = pa y.fst y.snd;  f : pm x.fst x.snd = pm y.fst y.snd
    exact Sigma.ext (p.symm.trans r) (heq_of_eq (q.symm.trans s))
  --> x✝ : ℕ × ℕ;  a m : ℕ;  l : (a, m) ∈ range nL ×ˢ range nK
  --> e : (a, m) ∉ (fun x => (pa x.fst x.snd, pm x.fst x.snd)) '' ↑((range nP).sigma fun x => range (pcnt x))
  --> ⊢ Gk al (a, m).1 * fB (a, m).1 v * (E (a, m).2 * fB (a, m).2 v) = 0
  · simp only [mem_product, mem_range] at l
    --> l : a < nL ∧ m < nK
    rcases hE a l.1 m l.2 fun c => e (by have := h.prod2 a l.1 m l.2; rw [if_pos c] at this; exact ⟨⟨pid a m, ppos a m⟩, by simp [c, this.1], by simp [this.2]⟩) with z | z <;> simp [z]
  --> x : (_ : ℕ) × ℕ;  a : x ∈ (range nP).sigma fun x => range (pcnt x)
  --> ⊢ … = Gk al (pa x.fst x.snd, pm x.fst x.snd).1 * fB (pa x.fst x.snd, pm x.fst x.snd).1 v * (E (pa x.fst x.snd, pm x.fst x.snd).2 * fB (pa x.fst x.snd, pm x.fst x.snd).2 v)
  · obtain ⟨-, -, -, -, p, q⟩ := k x a
    --> p : gA (pa x.fst x.snd) + gA (pm x.fst x.snd) = gA (nB + x.fst)
    --> q : ∀ j < 3, gb (pa x.fst x.snd) j + gb (pm x.fst x.snd) j = gb (nB + x.fst) j
    have : gB (pa x.1 x.2) + gB (pm x.1 x.2) = gB (nB + x.1) := Gs.ext p (q 0 (by simp)) (q 1 (by simp)) (q 2 (by simp))
    simp only [fB, ← this, ga_add]; /-> ⊢ … * (ga (gB (pa x.fst x.snd)) v * ga (gB (pm x.fst x.snd)) v) = Gk al (pa x.fst x.snd) * ga (gB (pa x.fst x.snd)) v * (E (pm x.fst x.snd) * ga (gB (pm x.fst x.snd)) v) -/ ring
lemma prodE (h : Facts) {al} (l : al < na) (v) : lin nL (Gk al) fB v * lin nK (Ek al) fB v = lin nP (cvE al) (fun p => fB (nB + p)) v :=
  prod_ok h al _ (fun a x m y c => by have := h.prod2 a x m y; rw [if_neg c] at this; exact (this al l).imp_left And.left) v
lemma prodU (h : Facts) {al} (l : al < na) (v) : lin nL (Gk al) fB v * lin nK (UK al) fB v = lin nP (cvU al) (fun p => fB (nB + p)) v :=
  prod_ok h al _ (fun a x m y c => by have := h.prod2 a x m y; rw [if_neg c] at this; exact (this al l).imp_left And.right) v
lemma Psi_comm (a b) : Psi a b = Psi b a := by rw [Psi, max_comm, min_comm, ← Psi]
lemma Zk_comm (a b) : Zk a b = Zk b a := by rw [Zk, max_comm, min_comm, ← Zk]
lemma Zk_eq (a b) : Zk a b = ∑ m ∈ range nL, Gk a m * PG b m :=
  lowtab (f := fun a b => ∑ m ∈ range nL, Gk a m * PG b m) (fun a b => by simp only [PG, ← BF_eq]; exact BF_comm Psi_comm _ _ _) a b
lemma SF_le (h : Facts) (k) : QF nL SF (tr na Gk k) ≤ QF na Zk k - ∑ a ∈ range na, (∑ b ∈ range na, Zk a b * k b) ^ 2 := by
  have p : 0 ≤ QF _ _ _ := h.kpsd (cat na (fun a => ∑ b ∈ range na, Zk a b * k b) (tr na Gk k))
  --> p : 0 ≤ QF (na + nL) (fun i j => if i < na then if j < na then if i = j then 1 else 0 else -2 * PG i (j - na) else if j < na then 0 else Psi (i - na) (j - na) - SF (i - na) (j - na)) (cat na (fun a => ∑ b ∈ range na, Zk a b * k b) (tr na Gk k))
  rw [QF_cat _ _ _ _ _ (fun i j => if i = j then 1 else 0) (fun i j => -2 * PG i j) (fun _ _ => 0) (fun i j => Psi i j - SF i j)
    (fun i a j b => by simp [a, b]) (fun i a j b => by simp [a]) (fun i a j b => by simp [b]) (fun i a j b => by simp), QF_diag, QF_sub, QF_tr _ _ Psi,
    QF_congr (n := na) (B := Zk) fun i _ j _ => by rw [Zk_eq]; rfl, BF_eq] at p
  --> p : 0 ≤ ∑ i ∈ range na, 1 * (∑ b ∈ range na, Zk i b * k b) ^ 2 + ∑ i ∈ range na, (∑ b ∈ range na, Zk i b * k b) * ∑ j ∈ range nL, -2 * PG i j * tr na Gk k j + ((BF nL na (fun x x_1 => 0) (tr na Gk k) fun a => ∑ b ∈ range na, Zk a b * k b) + (QF na Zk k - QF nL SF (tr na Gk k)))
  have e : ∀ a, ∑ j ∈ range nL, -2 * PG a j * tr na Gk k j = -2 * ∑ b ∈ range na, Zk a b * k b := fun a => by
    --> a : ℕ  ⊢ ∑ j ∈ range nL, -2 * PG a j * tr na Gk k j = -2 * ∑ b ∈ range na, Zk a b * k b
    simp only [mul_assoc, ← mul_sum, mul_comm (PG _ _), sum_tr, ← Zk_eq, Zk_comm _ a, mul_comm (k _)]
  simp only [e, BF, mul_zero, zero_mul, sum_const_zero, one_mul, mul_left_comm _ (-2 : ℝ), ← pow_two, ← mul_sum] at p; /-> p : 0 ≤ ∑ x ∈ range na, (∑ b ∈ range na, Zk x b * k b) ^ 2 + -2 * ∑ x ∈ range na, (∑ b ∈ range na, Zk x b * k b) ^ 2 + (0 + …) -/ linarith
def qK (φ : Space → ℝ) : ℝ := kform na (fun a => tB nK (UK a)) (fun a => tB nK (Ek a)) (fun a => tB nL (Gk a)) Zk fun f g => ip f.f φ * ip g.f φ
def Jf (v : Space) : ℝ := ∑ A ∈ range 16, NZ A * wl (‖v - Rn A‖ ^ 2) + lin nJ cJ fV v
lemma nd_eq (A B) : nd A B = ‖Rn A - Rn B‖ ^ 2 := by rw [dsq]; /-> ⊢ nd A B = ((Rn A).ofLp 0 - (Rn B).ofLp 0) ^ 2 + ((Rn A).ofLp 1 - (Rn B).ofLp 1) ^ 2 + ((Rn A).ofLp 2 - (Rn B).ofLp 2) ^ 2 -/ simp [nd, sq3, Rn, pow_two]
lemma boys0 (x) : boys 0 x = F0 x := by simp [boys, F0]
lemma rk_eq (g k : Gs) : g.rk k = rk g.a g.x g.y g.z k.a k.x k.y k.z := by simp only [Gs.rk, dsq]; /-> ⊢ √π * (rexp g.e / (g.a * √g.a)) * (rexp k.e / (k.a * √k.a)) * (kP ((g.c.ofLp 0 - k.c.ofLp 0) ^ 2 + (g.c.ofLp 1 - k.c.ofLp 1) ^ 2 + (g.c.ofLp 2 - k.c.ofLp 2) ^ 2) (1 / g.a + 1 / k.a - 1) * (3 / 2 - ((g.c.ofLp 0 - k.c.ofLp 0) ^ 2 + (g.c.ofLp 1 - k.c.ofLp 1) ^ 2 + (g.c.ofLp 2 - k.c.ofLp 2) ^ 2) / (1 / g.a + 1 / k.a - 1)) / (1 / g.a + 1 / k.a - 1)) = rk g.a g.x g.y g.z k.a k.x k.y k.z -/ simp [rk, Gs.c, sq3, kP, Gs.e, pow_two]
lemma LB_long (h : Facts) : LB (n := 44) (fun x => 1/2 * ∑ i, ∑ j, wl (‖x i - x j‖ ^ 2) - ∑ i, Jf (x i) + Ehar) qK 0 := by
  obtain ⟨l, hl⟩ := kernel_main 46 16 nJ nL NZ cJ Rn gV gB (fun i a => ⟨va_pos i, h.feat.1 i a⟩) fun i a => ⟨gB_pos i, h.feat.2 i a⟩
  --> l : ℕ → ℝ
  simp only [rk_eq] at hl
  have bJ : BM Jf := (BM.sum _ fun A => (BM.const _).mul (wl_bm (by fun_prop))).add (BI.lin fV_bi _ _).bm
  refine LB.thc _ _ _ _ _ Zk_comm (fun a l => ?_) ((((BM.const _).mul (BM.sum _ fun i => BM.sum _ fun j => wl_bm (by fun_prop))).sub (BM.sum _ fun i => bJ.comp (measurable_pi_apply i))).add (BM.const _))
    (fun σ x => ?_) (fun a => ∑ m ∈ range nL, Gk a m * l m) fun x p k => ?_
  --> a : ℕ;  l : a < na  ⊢ ip (tB nK (UK a)).f (tB nK (UK a)).f ≤ 1
  · exact ((lB_ip _ _ _ _).trans ((BF_tr nK nK no no Sm ups ups (Uk a) (Uk a)).trans (BF_eq _ _ _ _ _))).trans_le (h.unorm a l)
  --> σ : Equiv.Perm (Fin (44 + 2));  x : Fin (44 + 2) → Space
  --> ⊢ 1 / 2 * ∑ i, ∑ j, wl (‖(x ∘ ⇑σ) i - (x ∘ ⇑σ) j‖ ^ 2) - ∑ i, Jf ((x ∘ ⇑σ) i) + Ehar = …
  · congr 2
    --> ⊢ 1 / 2 * ∑ i, ∑ j, wl (‖(x ∘ ⇑σ) i - (x ∘ ⇑σ) j‖ ^ 2) = 1 / 2 * ∑ i, ∑ j, wl (‖x i - x j‖ ^ 2)
    · congr 1; /-> ⊢ ∑ i, ∑ j, wl (‖(x ∘ ⇑σ) i - (x ∘ ⇑σ) j‖ ^ 2) = ∑ i, ∑ j, wl (‖x i - x j‖ ^ 2) -/ exact Fintype.sum_equiv σ _ _ fun i => Fintype.sum_equiv σ _ _ fun _ => rfl
    --> ⊢ ∑ i, Jf ((x ∘ ⇑σ) i) = ∑ i, Jf (x i)
    · exact Fintype.sum_equiv σ _ _ fun _ => rfl
  --> x : Fin (44 + 2) → Space;  p : ℝ;  k : ℕ → ℝ
  --> ⊢ 0 ≤ (… + Ehar) * p ^ 2 + ∑ a ∈ range na, (∑ i, (tB nL (Gk a)).f (x i) - ∑ m ∈ range nL, Gk a m * l m) * p * k a + 1 / 2 * (QF na Zk k - ∑ a ∈ range na, (∑ b ∈ range na, Zk a b * k b) ^ 2)
  refine (hl x p (tr na Gk k)).trans (add_le_add (le_of_eq (congrArg₂ _ ?_ ?_)) (mul_le_mul_of_nonneg_left (SF_le h k) (by simp)))
  --> ⊢ (… - ∑ i, (∑ A ∈ range 16, NZ A * wl (‖x i - Rn A‖ ^ 2) + lin nJ cJ (fun q => ga (gV q)) (x i)) + (1 / 2 * QF 16 (fun A B => wl (‖Rn A - Rn B‖ ^ 2)) NZ + ∑ A ∈ range 16, NZ A * lin nJ cJ (fun q => ga (gV q)) (Rn A) + 1 / 2 * QF nJ (fun i j => rk (gV i).a (gV i).x (gV i).y (gV i).z (gV j).a (gV j).x (gV j).y (gV j).z) cJ)) * p ^ 2 = (1 / 2 * ∑ i, ∑ j, wl (‖x i - x j‖ ^ 2) - ∑ i, Jf (x i) + Ehar) * p ^ 2
  · refine congrArg (· * p ^ 2) (congrArg₂ _ rfl ?_)
    --> ⊢ … + … = Ehar
    simp only [Ehar, boys0, nd_eq]; refine congrArg₂ _ (congrArg₂ _ rfl (rsum fun A _ => ?_)) rfl
    --> A : ℕ;  x✝ : A < 16
    --> ⊢ … = NZ A * ∑ q ∈ range nJ, cJ q * rexp (-va q * sq3 (NP A 0) (NP A 1) (NP A 2) + 2 * (vb q 0 * NP A 0 + vb q 1 * NP A 1 + vb q 2 * NP A 2))
    congr 1; /-> ⊢ lin nJ cJ (fun q => ga (gV q)) (Rn A) = ∑ q ∈ range nJ, cJ q * rexp (-va q * sq3 (NP A 0) (NP A 1) (NP A 2) + 2 * (vb q 0 * NP A 0 + vb q 1 * NP A 1 + vb q 2 * NP A 2)) -/ exact rsum fun q _ => by simp [ga, gV, Rn, sq3, pow_two]
  --> ⊢ p * ∑ a ∈ range nL, (∑ i, ga (gB a) (x i) - l a) * tr na Gk k a = …
  · simp only [mul_comm _ (tr _ _ _ _), sum_tr]; rw [mul_sum]; refine rsum fun a _ => ?_
    --> a : ℕ;  x✝ : a < na  ⊢ p * (k a * ∑ i ∈ range nL, Gk a i * (∑ i_1, ga (gB i) (x i_1) - l i)) = …
    simp only [tB, lin, fB]; rw [sum_comm]; simp only [mul_sub, sum_sub_distrib, ← mul_sum]; /-> ⊢ p * (k a * ∑ x_1 ∈ range nL, Gk a x_1 * ∑ i, ga (gB x_1) (x i)) - p * (k a * ∑ x ∈ range nL, Gk a x * l x) = (∑ x_1 ∈ range nL, Gk a x_1 * ∑ i, ga (gB x_1) (x i) - ∑ m ∈ range nL, Gk a m * l m) * p * k a -/ ring
lemma pp_ok (h : Facts) {p q χ : Space → ℝ} {W} (bp : BM p) (pp : ∀ v, 0 < p v) (pq : ∀ v, p v * q v = 1) (bχ : BI χ)
    (hW : ∀ i j, HI (fun v => fB i v * fB j v * q v) (W i j)) {l} (hl : 0 < l) (e : ℕ → ℝ) :
    ∑ a ∈ range na, e a * ip (fun v => lin nL (Gk a) fB v * lin nK (UK a) fB v) χ ≤
      l * pot p χ + w0 / (4 * l) * QF na (fun a b => Zk a b * BF nK nK W (UK a) (UK b)) e := by
  have wp : 0 < w0 := by unfold w0; /-> ⊢ 0 < 2 / √π -/ positivity
  refine (HI.sum _ fun a => (((lB_bi nL (Gk a)).mul (lB_bi nK (UK a))).ip bχ).cmul (e a)).le (((bp.pot bχ).cmul l).add (HI.cmul (f := fun v => q v * QF na Zk fun a => e a * lin nK (UK a) fB v)
    ((HI.sum (range na) fun a => HI.sum (range na) fun b => (hi_lin2 (n := nK) (m := nK) (fun i _ j _ => hW i j) (UK a) (UK b)).cmul (e a * Zk a b * e b)).congr
      (fun v => by simp only [QF, mul_sum]; sring) (by unfold QF; sring)) _)) fun v => ?_
  --> v : Space
  --> ⊢ ∑ i ∈ range na, e i * (lin nL (Gk i) fB v * lin nK (UK i) fB v * χ v) ≤ l * (p v * χ v ^ 2) + w0 / (4 * l) * (q v * QF na Zk fun a => e a * lin nK (UK a) fB v)
  simp only [mul_comm (lin nL _ _ _), ← mul_assoc (e _), ← sum_mul]
  --> ⊢ (∑ i ∈ range na, e i * lin nK (UK i) fB v * lin nL (Gk i) fB v) * χ v ≤ …
  have a := (SF_le h fun a => e a * lin nK (UK a) fB v).trans (sub_le_self _ (sum_nonneg fun _ _ => sq_nonneg _))
  --> a : QF nL SF (tr na Gk fun a => e a * lin nK (UK a) fB v) ≤ QF na Zk fun a => e a * lin nK (UK a) fB v
  have b := wl_psd (ι := Unit) (κ := Fin nL) (fun _ => -(2 * l * p v * χ v / w0)) (fun _ => v) (fun m => tr na Gk (fun a => e a * lin nK (UK a) fB v) m) (fun m => gB m) fun m => ⟨gB_pos m, h.feat.2 m m.2⟩
  --> b : 0 ≤ ∑ i, ∑ j, -(2 * l * p v * χ v / w0) * -(2 * l * p v * χ v / w0) * wl (‖v - v‖ ^ 2) + 2 * ∑ i, ∑ j, -(2 * l * p v * χ v / w0) * tr na Gk (fun a => e a * lin nK (UK a) fB v) ↑j * ga (gB ↑j) v + ∑ i, ∑ j, tr na Gk (fun a => e a * lin nK (UK a) fB v) ↑i * tr na Gk (fun a => e a * lin nK (UK a) fB v) ↑j * (gB ↑i).rk (gB ↑j)
  rw [show ∑ a ∈ range na, e a * lin nK (UK a) fB v * lin nL (Gk a) fB v = lin nL (tr na Gk fun a => e a * lin nK (UK a) fB v) fB v from (sum_tr _ _ _ _ _).symm]
  --> ⊢ lin nL (tr na Gk fun a => e a * lin nK (UK a) fB v) fB v * χ v ≤ …
  generalize (fun a => e a * lin nK (UK a) fB v) = k at *
  --> k : ℕ → ℝ;  a : QF nL SF (tr na Gk k) ≤ QF na Zk k
  --> b : 0 ≤ … + 2 * ∑ i, ∑ j, -(2 * l * p v * χ v / w0) * tr na Gk k ↑j * ga (gB ↑j) v + ∑ i, ∑ j, tr na Gk k ↑i * tr na Gk k ↑j * (gB ↑i).rk (gB ↑j)
  --> ⊢ lin nL (tr na Gk k) fB v * χ v ≤ l * (p v * χ v ^ 2) + w0 / (4 * l) * (q v * QF na Zk k)
  generalize tr na Gk k = c at *
  --> c : ℕ → ℝ;  a : QF nL SF c ≤ QF na Zk k
  --> b : 0 ≤ … + 2 * ∑ i, ∑ j, -(2 * l * p v * χ v / w0) * c ↑j * ga (gB ↑j) v + ∑ i, ∑ j, c ↑i * c ↑j * (gB ↑i).rk (gB ↑j)
  --> ⊢ lin nL c fB v * χ v ≤ l * (p v * χ v ^ 2) + w0 / (4 * l) * (q v * QF na Zk k)
  have c1 : ∑ i : Fin nL, ∑ j : Fin nL, c i * c j * (gB i).rk (gB j) = QF nL SF c := by
    simp only [QF, Finset.sum_range, show ∀ i j, (gB i).rk (gB j) = SF i j from fun i j => rk_eq _ _]; /-> ⊢ ∑ x, ∑ x_1, c ↑x * c ↑x_1 * SF ↑x ↑x_1 = ∑ i, ∑ i_1, c ↑i * SF ↑i ↑i_1 * c ↑i_1 -/ sring
  have c2 : ∀ t, ∑ j : Fin nL, t * c j * ga (gB j) v = t * lin nL c fB v := fun t => by simp only [lin, Finset.sum_range, mul_sum, fB, mul_assoc]
  simp only [Fintype.sum_unique, c1, c2, sub_self, norm_zero, show wl (0 ^ 2) = w0 by simp [wl, F0_zero, w0]] at b
  --> b : 0 ≤ … * w0 + 2 * (-(2 * l * p v * χ v / w0) * lin nL c fB v) + QF nL SF c
  have s := sum_nonneg (s := range na) fun a _ => sq_nonneg (∑ b ∈ range na, Zk a b * k b)
  --> s : 0 ≤ ∑ i ∈ range na, (∑ b ∈ range na, Zk i b * k b) ^ 2
  have d : 0 ≤ -(2 * l * p v * χ v / w0) * -(2 * l * p v * χ v / w0) * w0 + 2 * (-(2 * l * p v * χ v / w0) * lin nL c fB v) + QF na Zk k := by linarith
  have := pp v
  --> this : 0 < p v
  rw [eq_inv_of_mul_eq_one_right (pq v), ← sub_nonneg]
  --> ⊢ 0 ≤ l * (p v * χ v ^ 2) + w0 / (4 * l) * ((p v)⁻¹ * QF na Zk k) - lin nL c fB v * χ v
  exact (mul_nonneg (a := w0 / (4 * l * p v)) (by positivity) d).trans_eq (by field_simp; /-> ⊢ l * p v * 2 ^ 2 * χ v * (l * p v * χ v + -lin nL c fB v) + w0 * QF na Zk k = 4 * l ^ 2 * p v ^ 2 * χ v ^ 2 + w0 * QF na Zk k - 4 * l * p v * χ v * lin nL c fB v -/ ring)
lemma qK_ge (h : Facts) {ψ a b z} (ba : BI a) (bb : BI b) (bz : BI z) (eψ : ψ = fun v => a v + b v + z v) {e u e' : ℕ → ℝ} (he' : ∀ i, e' i = e i - tr no (fun j i => Bk i j) u i)
    (he : ∀ i, ip (lin nK (Ek i) fB) ψ = e i) (hu : ∀ i, ip (lin nK (ups i) fB) ψ = u i) :
    ∑ i ∈ range no, u i * (ip (xiF i) ψ - 1/2 * ∑ j ∈ range no, u j * Hh i j + (∑ a ∈ range na, e a * MB a i + ∑ a ∈ range na, e' a * MB a i)) - ∑ i ∈ range na, e' i ^ 2 + QF na XP e'
      - ∑ i ∈ range na, e' i * ip (lin nP (cvU i) fun p => fB (nB + p)) a - lam2 * pot om z - lam3 * ip b b ≤ qK ψ := by
  have bψ : BI ψ := eψ ▸ (ba.add bb).add bz
  have p1 := pp_ok h om_bi.bm (ga_pos _) om_iw bz FF_hi h.pars.2.2.2.2.1 e'
  --> p1 : ∑ a ∈ range na, e' a * ip (fun v => lin nL (Gk a) fB v * lin nK (UK a) fB v) z ≤ lam2 * pot om z + w0 / (4 * lam2) * QF na (fun a b => Zk a b * BF nK nK FFm (UK a) (UK b)) e'
  have p2 := pp_ok h (q := fun _ => 1) (BM.const 1) (by simp) (by simp) bb (W := Sm) (by simpa using Sm_hi) h.pars.2.2.2.2.2 e'
  --> p2 : ∑ a ∈ range na, e' a * ip (fun v => lin nL (Gk a) fB v * lin nK (UK a) fB v) b ≤ lam3 * pot (fun x => 1) b + w0 / (4 * lam3) * QF na (fun a b => Zk a b * BF nK nK Sm (UK a) (UK b)) e'
  have hU : ∀ i, ip (lin nK (UK i) fB) ψ = tr no (fun j i => Uk i j) u i := fun i => by
    --> i : ℕ  ⊢ ip (lin nK (UK i) fB) ψ = tr no (fun j i => Uk i j) u i
    rw [show UK i = tr no ups (Uk i) from rfl, lin_tr, ip_lin (fun _ => lB_bi _ _) bψ]; /-> ⊢ ∑ i_1 ∈ range no, Uk i i_1 * ip (lin nK (ups i_1) fB) ψ = tr no (fun j i => Uk i j) u i -/ exact rsum fun j _ => by rw [hu, mul_comm]
  have e1 : ∑ i ∈ range na, tr no (fun j i => Uk i j) u i * ip (fun v => lin nL (Gk i) fB v * lin nK (Ek i) fB v) ψ
      - ∑ i ∈ range na, tr no (fun j i => Bk i j) u i * ip (fun v => lin nL (Gk i) fB v * lin nK (UK i) fB v) ψ = ∑ i ∈ range no, u i * ip (xiF i) ψ := by
    rw [sum_tr, sum_tr, ← sum_sub_distrib]; refine rsum fun i _ => ?_; rw [← mul_sub]; congr 1
    --> i : ℕ;  x✝ : i < no
    --> ⊢ ∑ i_1 ∈ range na, Uk i_1 i * ip (fun v => lin nL (Gk i_1) fB v * lin nK (Ek i_1) fB v) ψ - ∑ i_1 ∈ range na, Bk i_1 i * ip (fun v => lin nL (Gk i_1) fB v * lin nK (UK i_1) fB v) ψ = ip (xiF i) ψ
    have k := ip_lin (fun p => fB_bi (nB + p)) bψ nP
    --> k : ∀ (c : ℕ → ℝ), ip (lin nP c fun p => fB (nB + p)) ψ = ∑ i ∈ range nP, c i * ip (fB (nB + i)) ψ
    rw [xiF, k]; simp only [show ∀ p, xi i p = tr na cvE (fun a => Uk a i) p - tr na cvU (fun a => Bk a i) p from fun _ => rfl, sub_mul, sum_sub_distrib, sum_tr]
    --> ⊢ … = ∑ j ∈ range na, Uk j i * ∑ i ∈ range nP, cvE j i * ip (fB (nB + i)) ψ - ∑ j ∈ range na, Bk j i * ∑ i ∈ range nP, cvU j i * ip (fB (nB + i)) ψ
    exact congrArg₂ _ (rsum fun j l => by rw [funext (prodE h l), k]) (rsum fun j l => by rw [funext (prodU h l), k])
  have x0 : ∀ i j, X0 i j = 1/2 * (Zk i j * BF nK nK Sm (UK i) (UK j)) - if i = j then 1 else 0 := fun i j => by
    --> i j : ℕ  ⊢ X0 i j = 1 / 2 * (Zk i j * BF nK nK Sm (UK i) (UK j)) - if i = j then 1 else 0
    rw [show BF nK nK Sm (UK i) (UK j) = BF no no SS (Uk i) (Uk j) from BF_tr _ _ _ _ _ _ _ _ _, BF_eq]; /-> ⊢ X0 i j = 1 / 2 * (Zk i j * ∑ i_1 ∈ range no, Uk i i_1 * ∑ j_1 ∈ range no, SS i_1 j_1 * Uk j j_1) - if i = j then 1 else 0 -/ rfl
  have x1 : ∀ x : ℕ → ℝ, ∑ i ∈ range no, u i * ∑ a ∈ range na, x a * MB a i = BF na na X0 x e - BF na na X0 x e' := fun x => by
    --> x : ℕ → ℝ  ⊢ ∑ i ∈ range no, u i * ∑ a ∈ range na, x a * MB a i = BF na na X0 x e - BF na na X0 x e'
    rw [show BF na na X0 x e - BF na na X0 x e' = BF na na X0 x (tr no (fun j i => Bk i j) u) by simp only [BF, ← sum_sub_distrib, he']; sring, BF_eq]
    --> ⊢ … = ∑ i ∈ range na, x i * ∑ j ∈ range na, X0 i j * tr no (fun j i => Bk i j) u j
    simp only [MB, mul_comm (X0 _ _), sum_tr]; sx; rw [sum_comm]; /-> ⊢ ∑ y ∈ range na, ∑ x_1 ∈ range no, ∑ i ∈ range na, u x_1 * (x y * (Bk i x_1 * X0 y i)) = ∑ x_1 ∈ range na, ∑ x_2 ∈ range no, ∑ i ∈ range na, x x_1 * (u x_2 * (Bk i x_2 * X0 x_1 i)) -/ sring
  have x2 : ∀ x, BF na na X0 x x = 1/2 * QF na (fun a b => Zk a b * BF nK nK Sm (UK a) (UK b)) x - ∑ i ∈ range na, x i ^ 2 := fun x =>
    (QF_congr (fun i _ j _ => x0 i j) x).trans (by rw [QF_sub, QF_mul, QF_diag]; /-> x : ℕ → ℝ  ⊢ 1 / 2 * QF na (fun i j => Zk i j * BF nK nK Sm (UK i) (UK j)) x - ∑ i ∈ range na, 1 * x i ^ 2 = 1 / 2 * QF na (fun a b => Zk a b * BF nK nK Sm (UK a) (UK b)) x - ∑ i ∈ range na, x i ^ 2 -/ simp only [one_mul])
  have x3 := BF_comm (M := X0) (fun i j => by rw [x0, x0, Zk_comm, BF_comm Sm_comm]; simp only [eq_comm]) na e e'
  --> x3 : BF na na X0 e e' = BF na na X0 e' e
  have x4 : ∀ f : ℕ → ℝ, ∑ i ∈ range na, e' i * f i = ∑ i ∈ range na, e i * f i - ∑ i ∈ range na, tr no (fun j i => Bk i j) u i * f i := fun f => by simp only [he', sub_mul, sum_sub_distrib]
  have e2 : ∑ i ∈ range na, e' i * ip (fun v => lin nL (Gk i) fB v * lin nK (UK i) fB v) ψ = ∑ i ∈ range na, e' i * ip (lin nP (cvU i) fun p => fB (nB + p)) a
      + ∑ i ∈ range na, e' i * ip (fun v => lin nL (Gk i) fB v * lin nK (UK i) fB v) b + ∑ i ∈ range na, e' i * ip (fun v => lin nL (Gk i) fB v * lin nK (UK i) fB v) z := by
    simp only [← sum_add_distrib, ← mul_add]; refine rsum fun i l => ?_; congr 1; rw [← funext (prodU h l)]
    --> i : ℕ;  l : i < na  ⊢ … = ip (fun x => lin nL (Gk i) fB x * lin nK (UK i) fB x) a + … + …
    have k := (lB_bi nL (Gk i)).mul (lB_bi nK (UK i))
    --> k : BI fun x => lin nL (Gk i) fB x * lin nK (UK i) fB x
    exact (k.ip bψ).eq (((k.ip ba).add (k.ip bb)).add (k.ip bz)) fun v => by rw [eψ]; /-> v : Space  ⊢ … * (fun v => a v + b v + z v) v = … * a v + … * b v + lin nL (Gk i) fB v * lin nK (UK i) fB v * z v -/ ring
  have e3 : QF na ZE (tr no (fun j i => Uk i j) u) = ∑ i ∈ range no, u i * ∑ j ∈ range no, u j * Hh i j := by
    rw [QF_tr]; change QF no Hh u = _; simp only [QF, mul_sum]; /-> ⊢ ∑ i ∈ range no, ∑ j ∈ range no, u i * Hh i j * u j = ∑ x ∈ range no, ∑ i ∈ range no, u x * (u i * Hh x i) -/ sring
  have e4 : ∀ i j, ZE i j = Zk i j * BF nK nK Sm (Ek i) (Ek j) := fun i j => by
    --> i j : ℕ  ⊢ ZE i j = Zk i j * BF nK nK Sm (Ek i) (Ek j)
    rw [← lowtab (f := fun i j => BF nK nK Sm (Ek i) (Ek j)) fun _ _ => BF_comm Sm_comm _ _ _, BF_eq]; /-> ⊢ ZE i j = Zk i j * if min i j ≤ max i j then ∑ i_1 ∈ range nK, Ek (max i j) i_1 * ∑ j_1 ∈ range nK, Sm i_1 j_1 * Ek (min i j) j_1 else 0 -/ rfl
  have e5 : QF na XP e' = (1/2 - w0 / (4 * lam3)) * QF na (fun a b => Zk a b * BF nK nK Sm (UK a) (UK b)) e' - w0 / (4 * lam2) * QF na (fun a b => Zk a b * BF nK nK FFm (UK a) (UK b)) e' := by
    rw [← QF_mul, ← QF_mul, ← QF_sub]; refine QF_congr (fun i _ j _ => ?_) _
    --> i : ℕ;  x✝¹ : i < na;  j : ℕ;  x✝ : j < na
    --> ⊢ XP i j = (1 / 2 - w0 / (4 * lam3)) * (Zk i j * BF nK nK Sm (UK i) (UK j)) - w0 / (4 * lam2) * (Zk i j * BF nK nK FFm (UK i) (UK j))
    rw [show BF nK nK Sm (UK i) (UK j) = BF no no SS (Uk i) (Uk j) from BF_tr _ _ _ _ _ _ _ _ _, show BF nK nK FFm (UK i) (UK j) = BF no no SW (Uk i) (Uk j) from BF_tr _ _ _ _ _ _ _ _ _]
    --> ⊢ XP i j = (1 / 2 - w0 / (4 * lam3)) * (Zk i j * BF no no SS (Uk i) (Uk j)) - w0 / (4 * lam2) * (Zk i j * BF no no SW (Uk i) (Uk j))
    simp only [XP, U1, BF, mul_sum, ← sum_sub_distrib]; /-> ⊢ ∑ x ∈ range no, ∑ i_1 ∈ range no, Zk i j * (Uk i x * (((1 / 2 - w0 / (4 * lam3)) * SS x i_1 - w0 / (4 * lam2) * SW x i_1) * Uk j i_1)) = ∑ x ∈ range no, ∑ x_1 ∈ range no, ((1 / 2 - w0 / (4 * lam3)) * (Zk i j * (Uk i x * SS x x_1 * Uk j x_1)) - w0 / (4 * lam2) * (Zk i j * (Uk i x * SW x x_1 * Uk j x_1))) -/ sring
  have e6 : qK ψ = ∑ i ∈ range na, tr no (fun j i => Uk i j) u i * ip (fun v => lin nL (Gk i) fB v * lin nK (Ek i) fB v) ψ - ∑ i ∈ range na, e i * ip (fun v => lin nL (Gk i) fB v * lin nK (UK i) fB v) ψ
      - ∑ i ∈ range na, e i ^ 2 + 1/2 * (QF na (fun a b => Zk a b * BF nK nK Sm (UK a) (UK b)) e - QF na ZE (tr no (fun j i => Uk i j) u)) := by
    simp only [qK, kform, tB, TF.mul, he, hU, lB_ip, QF, e4, ← sum_sub_distrib]; congr 1; sring; congr 1; /-> ⊢ ∑ x ∈ range na, ∑ x_1 ∈ range na, Zk x x_1 * (BF nK nK Sm (UK x) (UK x_1) * (e x * e x_1) - BF nK nK Sm (Ek x) (Ek x_1) * (tr no (fun j i => Uk i j) u x * tr no (fun j i => Uk i j) u x_1)) = ∑ x ∈ range na, ∑ x_1 ∈ range na, (e x * (Zk x x_1 * BF nK nK Sm (UK x) (UK x_1)) * e x_1 - tr no (fun j i => Uk i j) u x * (Zk x x_1 * BF nK nK Sm (Ek x) (Ek x_1)) * tr no (fun j i => Uk i j) u x_1) -/ sring
  rw [show pot (fun _ => 1) b = ip b b by simp [pot, ip, pow_two]] at p2
  --> p2 : … ≤ lam3 * ip b b + …
  rw [x4] at e2; rw [e6, e3, e5]; simp only [mul_add (u _), sum_add_distrib, x1, x2, mul_sub (u _), sum_sub_distrib, mul_left_comm (u _) (1/2), ← mul_sum]; /-> e2 : ∑ i ∈ range na, e i * … - ∑ i ∈ range na, tr no (fun j i => Bk i j) u i * ip … ψ = ∑ i ∈ range na, e' i * ip (lin nP (cvU i) fun p => fB (nB + p)) a + ∑ i ∈ range na, e' i * ip … b + ∑ i ∈ range na, e' i * ip (fun v => lin nL (Gk i) fB v * lin nK (UK i) fB v) z  ⊢ (long) -/ linarith
end

/-! ## The short-range repulsion -/
open MeasureTheory Finset Real Filter Topology
noncomputable section
open Numerics hiding g1
def shG (A B : ℕ) : Gs := ⟨0, sh A B 0, sh A B 1, sh A B 2⟩
def rat (A : ℕ) (p : Space × Space) : ℝ := ∑ B ∈ range 6, shc A B * (ga (shG A B) p.1 * ga (shG A B) p.2)
def Wt (A : ℕ) (p : Space × Space) : ℝ := exp (wb * ‖p.1 - p.2‖ ^ 2) * (wd * rat A p - es nw wc wa (‖p.1 - p.2‖ ^ 2))
def R4 (A : ℕ) (f g k l : Space → ℝ) (v : ℝ) : Prop := HI (fun p : Space × Space => f p.1 * g p.1 * (k p.2 * l p.2) * Wt A p) v
lemma R4.s34 {A f g k l v} (h : R4 A f g k l v) : R4 A f g l k v := HI.congr h (fun p => by ring) rfl
lemma R4.s12 {A f g k l v} (h : R4 A f g k l v) : R4 A g f k l v := HI.congr h (fun p => by ring) rfl
lemma R4.sw {A f g k l v} (h : R4 A f g k l v) : R4 A k l f g v := (HI.swap h).congr (fun p => by simp only [Wt, rat, norm_sub_rev p.2, mul_comm (ga _ p.2)]; ring) rfl
lemma R4.lin {A f g k n} {l : ℕ → Space → ℝ} {v : ℕ → ℝ} (h : ∀ i < n, R4 A f g k (l i) (v i)) (c) : R4 A f g k (lin n c l) (∑ i ∈ range n, c i * v i) :=
  (HI.rsum n fun i a => HI.cmul (h i a) (c i)).congr (fun p => by simp only [_root_.lin]; sx; sring) rfl
lemma e4_ok (h : Facts) (A) {i j k l} (a : wb < gA i) (b : wb < gA j) (c : wb < gA k) (d : wb < gA l) : R4 A (fB i) (fB j) (fB k) (fB l) (e4 A i j k l) := by
  have w := h.w1.2.1
  --> w : 1.0404 ≤ wb
  have key : ∀ (g g' : Gs) s, 2 * wb < g.a → 2 * wb < g'.a → -wb ≤ s → _ := fun g g' s x y z => ee_hi (g := g) (h := g') (s := s) (by norm_num at w; linarith) (by norm_num at w; /-> g g' : Gs;  s : ℝ;  x : 2 * wb < g.a;  y : 2 * wb < g'.a;  z : -wb ≤ s;  w : 2601 / 2500 ≤ wb  ⊢ 0 < g.a * g'.a + s * (g.a + g'.a) -/ nlinarith)
  --> key : ∀ (g g' : Gs) (s : ℝ), 2 * wb < g.a → 2 * wb < g'.a → -wb ≤ s → HI (fun p => ga g p.1 * ga g' p.2 * rexp (-s * ‖p.1 - p.2‖ ^ 2)) (g.ee g' s)
  refine (((HI.sum (range 6) fun B => (key (gB i + gB j + shG A B) (gB k + gB l + shG A B) (-wb) (by change _ < gA i + gA j + 0; linarith) (by change _ < gA k + gA l + 0; linarith) le_rfl).cmul (shc A B)).cmul wd).sub
    (HI.rsum nw fun t m => (key (gB i + gB j) (gB k + gB l) (wa t - wb) (by change _ < gA i + gA j; linarith) (by change _ < gA k + gA l; linarith) (by linarith [(h.w1.1 t m).2])).cmul (wc t))).congr (fun p => ?_) ?_
  --> p : Space × Space
  --> ⊢ wd * ∑ i_1 ∈ range 6, shc A i_1 * (ga (gB i + gB j + shG A i_1) p.1 * ga (gB k + gB l + shG A i_1) p.2 * rexp (- -wb * ‖p.1 - p.2‖ ^ 2)) - ∑ i_1 ∈ range nw, wc i_1 * (ga (gB i + gB j) p.1 * ga (gB k + gB l) p.2 * rexp (-(wa i_1 - wb) * ‖p.1 - p.2‖ ^ 2)) = fB i p.1 * fB j p.1 * (fB k p.2 * fB l p.2) * Wt A p
  · simp only [Wt, rat, es, mul_sub, mul_sum, ga_add, fB, neg_neg, neg_sub', sub_neg_eq_add, add_mul, exp_add]; congr 1 <;> sring
  --> ⊢ wd * ∑ i_1 ∈ range 6, shc A i_1 * (gB i + gB j + shG A i_1).ee (gB k + gB l + shG A i_1) (-wb) - ∑ i_1 ∈ range nw, wc i_1 * (gB i + gB j).ee (gB k + gB l) (wa i_1 - wb) = e4 A i j k l
  · simp only [Gs.add_def, shG, add_zero]; rfl
def chF (A a : ℕ) : TF := ⟨lin npr (Cc A a) fun i => fB (cidx A i), BI.lin (fun _ => fB_bi _) _ _⟩
lemma maxmin {P : ℕ → ℕ → ℝ → Prop} {T : ℕ → ℕ → ℝ} {i j : ℕ} (a : j ≤ i → P i j (T i j)) (b : i ≤ j → P i j (T j i)) : P i j (T (max i j) (min i j)) := by
  rcases le_total i j with l | l; simpa [l] using b l; /-> l : j ≤ i -/ simpa [l] using a l
lemma Mf_ok (h : Facts) {A} (hA : A < 6) (I J) : R4 A (chF A (I / nf)).f (chF A (J / nf)).f (chF A (I % nf)).f (chF A (J % nf)).f (Mf A I J) := by
  let b := fun i => fB (cidx A i)
  have g := fun i l => ((h.cprim A hA).2 i l).2
  --> g : ∀ i < npr, wb < gA (cidx A i)
  have h1 : ∀ i < npr, ∀ k < npr, ∀ j ≤ i, ∀ l ≤ k, R4 A (b i) (b j) (b k) (b l) (E1 A i j k l) := fun i x k y j z l w => by
    --> i : ℕ;  x : i < npr;  k : ℕ;  y : k < npr;  j : ℕ;  z : j ≤ i;  l : ℕ;  w : l ≤ k
    --> ⊢ R4 A (b i) (b j) (b k) (b l) (E1 A i j k l)
    have j' := g j (by omega); have l' := g l (by omega)
    --> j' : wb < gA (cidx A j);  l' : wb < gA (cidx A l)
    unfold E1; split_ifs <;> rw [E0, if_pos (by omega)]
    --> h✝ : k ≤ i  ⊢ R4 A (b i) (b j) (b k) (b l) (e4 A (cidx A i) (cidx A j) (cidx A k) (cidx A l))
    exacts [e4_ok h A (g i x) j' (g k y) l', (e4_ok h A (g k y) l' (g i x) j').sw]
  have h2 : ∀ i < npr, ∀ j ≤ i, ∀ s, ∀ k < npr, R4 A (b i) (b j) (b k) (chF A s).f (E2 A i j k s) := fun i x j z s k y => by
    --> i : ℕ;  x : i < npr;  j : ℕ;  z : j ≤ i;  s k : ℕ;  y : k < npr
    --> ⊢ R4 A (b i) (b j) (b k) (chF A s).f (E2 A i j k s)
    rw [E2, if_pos z]; refine R4.lin (fun l w => ?_) _
    --> l : ℕ;  w : l < npr  ⊢ R4 A (b i) (b j) (b k) (fB (cidx A l)) (E1 A i j (max k l) (min k l))
    exact maxmin (P := fun k l => R4 A (b i) (b j) (b k) (b l)) (h1 i x k y j z l) fun m => (h1 i x l w j z k m).s34
  have h3 : ∀ q, ∀ s ≤ q, ∀ i < npr, ∀ j ≤ i, R4 A (chF A s).f (chF A q).f (b i) (b j) (E3 A q s i j) := fun q s w i x j z => by
    --> q s : ℕ;  w : s ≤ q;  i : ℕ;  x : i < npr;  j : ℕ;  z : j ≤ i
    --> ⊢ R4 A (chF A s).f (chF A q).f (b i) (b j) (E3 A q s i j)
    rw [E3, if_pos ⟨z, w⟩]; /-> ⊢ R4 A (chF A s).f (chF A q).f (b i) (b j) (∑ k ∈ range npr, Cc A q k * E2 A i j k s) -/ exact (R4.lin (fun k y => (h2 i x j z s k y).s34) _).sw
  have h5 : ∀ r p q, ∀ s ≤ q, R4 A (chF A s).f (chF A q).f (chF A r).f (chF A p).f (E5 A q s r p) := fun r p q s w => by
    --> r p q s : ℕ;  w : s ≤ q  ⊢ R4 A (chF A s).f (chF A q).f (chF A r).f (chF A p).f (E5 A q s r p)
    rw [E5, if_pos w]; refine R4.lin (fun i x => ?_) _; rw [E4, if_pos w]; refine (R4.lin (fun j y => ?_) _).s34
    --> i : ℕ;  x : i < npr;  j : ℕ;  y : j < npr
    --> ⊢ R4 A (chF A s).f (chF A q).f (fB (cidx A i)) (fB (cidx A j)) (E3 A q s (max i j) (min i j))
    exact maxmin (P := fun i j => R4 A _ _ (b i) (b j)) (h3 q s w i x j) fun m => (h3 q s w j y i m).s34
  exact maxmin (P := fun q s => R4 A (chF A (I / nf)).f (chF A (J / nf)).f (chF A q).f (chF A s).f) (T := fun q s => E5 A q s (J / nf) (I / nf))
    (fun m => (h5 _ _ _ _ m).sw.s12.s34) fun m => (h5 _ _ _ _ m).sw.s12
def gm (B : ℕ) (p : Space × Space) : ℝ := exp (-par 12 * (‖p.1 - Rn B‖ ^ 2 + ‖p.2 - Rn B‖ ^ 2))
lemma gm_pos (B p) : 0 < gm B p := exp_pos _
lemma rat_eq (A p) : rat A p = (∑ B ∈ range 6, gm B p) / gm A p := by
  rw [sum_div]; refine rsum fun B _ => ?_; simp only [gm, shc, ga, ← exp_add, ← exp_sub, dsq]; congr 1; simp [shG, sh, Rn, sq3]; /-> B : ℕ;  x✝ : B < 6  ⊢ (long) -/ ring
lemma rat_ge {A} (hA : A < 6) (p) : 1 ≤ rat A p := by
  rw [rat_eq, one_le_div (gm_pos _ _)]; /-> ⊢ gm A p ≤ ∑ B ∈ range 6, gm B p -/ exact single_le_sum (f := fun B => gm B p) (fun B _ => (gm_pos B p).le) (mem_range.2 hA)
def Wf (u : ℝ) : ℝ := exp (wb * u) * (wd - es nw wc wa u)
lemma Wf_ge (h : Facts) {u} (l : 0 ≤ u) : wom 0 ≤ Wf u := by
  have : wom 0 ≤ wd - es nw wc wa u := sub_le_sub_left (es_anti h.w1.1 l) _
  exact this.trans (le_mul_of_one_le_left (h.w1.2.2.1.le.trans this) (one_le_exp (mul_nonneg (le_trans (by norm_num) h.w1.2.1) l)))
def wA (A : ℕ) (p : Space × Space) : ℝ := (rat A p * Wf (‖p.1 - p.2‖ ^ 2))⁻¹
lemma wA_sum (h : Facts) {x y : Space} (e : x ≠ y) : wl (‖x - y‖ ^ 2) + ∑ A ∈ range 6, wA A (x, y) ≤ 1 / ‖x - y‖ := by
  have p := h.w1.2.2.1.trans_le (Wf_ge h (sq_nonneg ‖x - y‖))
  --> p : 0 < Wf (‖x - y‖ ^ 2)
  have a : 1 ≤ wS _ * Wf _ := W_rad h.w1.1 h.w1.2.1 wu nwu (by simp [wu]) h.w1.2.2.1 h.w1.2.2.2 (fun i l => by rw [← wsr_eq (show 0 < wu (i + 1) from div_pos (sub_pos.2 (one_lt_exp_iff.2 (by positivity))) (by norm_num))]; /-> i : ℕ;  l : i < nwu  ⊢ 1 ≤ wsr (wu (i + 1)) * (rexp (wb * wu i) * (wd - es nw wc wa (wu i))) -/ exact h.w2 i l)
    (pow_pos (norm_pos_iff.2 (sub_ne_zero.2 e)) 2)
  --> a : 1 ≤ wS (‖x - y‖ ^ 2) * Wf (‖x - y‖ ^ 2)
  have b : 0 < ∑ B ∈ range 6, gm B (x, y) := sum_pos (fun _ _ => gm_pos _ _) (by simp)
  rw [← div_le_iff₀ p, wS, sqrt_sq (norm_nonneg _), one_div] at a
  --> a : (Wf (‖x - y‖ ^ 2))⁻¹ ≤ 1 / ‖x - y‖ - wl (‖x - y‖ ^ 2)
  simp only [wA, mul_inv, rat_eq, inv_div, ← sum_mul, ← sum_div, div_self b.ne']; /-> ⊢ wl (‖x - y‖ ^ 2) + 1 * (Wf (‖x - y‖ ^ 2))⁻¹ ≤ 1 / ‖x - y‖ -/ linarith
lemma flat (n : ℕ) (f : ℕ → ℝ) (m) : ∑ i ∈ range (m * n), f i = ∑ p ∈ range m, ∑ q ∈ range n, f (p * n + q) := by
  induction m with
  | zero => simp
  | succ m ih => rw [Nat.succ_mul, sum_range_add, ih, sum_range_succ]
lemma divq {n q : ℕ} (h : q < n) (p) : (p * n + q) / n = p := by rw [mul_comm, Nat.mul_add_div (by omega), Nat.div_eq_of_lt h, add_zero]
lemma modq {n q : ℕ} (h : q < n) (p) : (p * n + q) % n = q := by rw [mul_comm, Nat.mul_add_mod, Nat.mod_eq_of_lt h]
lemma psd4 {n M Y} (h : psd (n * n) M) (e : ∀ p r, ∀ q < n, ∀ s < n, M (p * n + q) (r * n + s) = Y p q r s) : PSD4 n Y := fun v =>
  (h fun i => v (i / n) (i % n)).trans_eq (by simp only [flat]; /-> ⊢ ∑ p ∈ range n, ∑ q ∈ range n, ∑ p_1 ∈ range n, ∑ q_1 ∈ range n, v ((p * n + q) / n) ((p * n + q) % n) * M (p * n + q) (p_1 * n + q_1) * v ((p_1 * n + q_1) / n) ((p_1 * n + q_1) % n) = S4 n fun p q r s => v p q * Y p q r s * v r s -/ exact S4_congr' fun p _ q a r _ s b => by simp only [divq a, divq b, modq a, modq b, e p r q a s b])
def qC (A : ℕ) (φ : Space → ℝ) : ℝ := S2 nf fun a b => Yc A a b * (ip (chF A a).f φ * ip (chF A b).f φ)
lemma LB_core (h : Facts) (A) (hA : A < 6) : LB (n := 44) (fun x => 1/2 * pairSum (wA A) x) (qC A) (Ecore A) := by
  have w0 := h.w1.2.2.1
  --> w0 : 0 < wom 0
  have lo : ∀ p : Space × Space, wom 0 ≤ rat A p * Wf (‖p.1 - p.2‖ ^ 2) := fun p => by have := Wf_ge h (sq_nonneg ‖p.1 - p.2‖); /-> p : Space × Space;  this : wom 0 ≤ Wf (‖p.1 - p.2‖ ^ 2)  ⊢ wom 0 ≤ rat A p * Wf (‖p.1 - p.2‖ ^ 2) -/ nlinarith [rat_ge hA p]
  have wp : ∀ p, 0 < wA A p := fun p => inv_pos.2 (w0.trans_le (lo p))
  have bw : BM (wA A) := ⟨by unfold wA rat Wf es; fun_prop, _, fun p => (abs_of_pos (wp p)).trans_le (inv_anti₀ w0 (lo p))⟩
  obtain ⟨q, g, t⟩ := h.cqgt _ (h.cprim A hA).1
  --> q : psd (nf * nf) fun i j => YQ (cel A) i j;  g : psd (nf * nf) fun i j => YG (cel A) i j
  --> t : psd (nf * nf) fun i j => YT (cel A) i j
  refine LB.pqg bw nf (chF A) (Q := Q4 A) (G := G4 A) (T := T4 A) (W := fun a b c d => Wh A (a * nf + b) (c * nf + d)) (Sc A) (Yh (cel A))
    (fun p q => (hi_lin (fun i _ j _ => Sm_hi _ _) _ _).e) (psd4 q fun _ _ _ _ _ _ => rfl) (psd4 g fun _ _ _ _ _ _ => rfl) (psd4 t fun _ _ _ _ _ _ => rfl)
    (psd4 (h.cp A hA) fun p r q a s b => by simp only [divq a, divq b, modq a, modq b]; rfl) fun φ bφ => ?_
  --> φ : Space × Space → ℝ;  bφ : BI φ
  --> ⊢ (S4 nf fun p q r s => Wh A (p * nf + q) (r * nf + s) * (ip2 (chF A p).f (chF A q).f φ * ip2 (chF A r).f (chF A s).f φ)) ≤ ∫ (p : Space × Space), wA A p * φ p ^ 2
  let f : ℕ → Space × Space → ℝ := fun I p => (chF A (I / nf)).f p.1 * (chF A (I % nf)).f p.2
  let d : ℕ → ℝ := fun I => ip2 (chF A (I / nf)).f (chF A (I % nf)).f φ
  have hd : ∀ I, HI (fun p => f I p * φ p) (d I) := fun I => ((((chF A _).h.bm.comp measurable_fst).mul ((chF A _).h.bm.comp measurable_snd)).mulI bφ).hi
  let F : ℕ → Space × Space → ℝ := fun I p => ∑ t ∈ range (xn I), xv (cel A) I t * f (xidx I t) p
  have a : ∀ I < nf * nf, HI (fun p => F I p * φ p) (∑ J ∈ range (nf * nf), (∑ t ∈ range (xn I), if xidx I t = J then xv (cel A) I t else 0) * d J) := fun I l =>
    (HI.sum (range (xn I)) fun t => (hd (xidx I t)).cmul (xv (cel A) I t)).congr (fun p => by simp only [F, sum_mul, mul_assoc]) (by
      --> I : ℕ;  l : I < nf * nf
      --> ⊢ ∑ i ∈ range (xn I), xv (cel A) I i * d (xidx I i) = ∑ J ∈ range (nf * nf), (∑ t ∈ range (xn I), if xidx I t = J then xv (cel A) I t else 0) * d J
      sx; rw [sum_comm]; /-> ⊢ … = ∑ y ∈ range (xn I), ∑ x ∈ range (nf * nf), (if xidx I y = x then xv (cel A) I y else 0) * d x -/ exact rsum fun t m => by simp [h.xrange I l t m])
  have b : ∀ I J, HI (fun p => F J p * F I p * Wt A p) (∑ t ∈ range (xn J), xv (cel A) J t * XM A I (xidx J t)) := fun I J =>
    (HI.sum (range (xn J)) fun t => (HI.sum (range (xn I)) fun s => HI.cmul (Mf_ok h hA (xidx I s) (xidx J t)) (xv (cel A) I s)).cmul (xv (cel A) J t)).congr
      (fun p => by simp only [F, sms]; sx; simp only [f]; sring) rfl
  refine le_of_eq_of_le ?_ ((((HI.rsum _ fun I l => (a I l).cmul (d I)).cmul 2).sub (HI.sum (range (nf * nf)) fun I => HI.sum (range (nf * nf)) fun J => (b I J).cmul (d I * d J))).le (bw.mulI bφ.sq).hi fun p => ?_)
  --> ⊢ … = 2 * ∑ i ∈ range (nf * nf), d i * ∑ J ∈ range (nf * nf), (∑ t ∈ range (xn i), if xidx i t = J then xv (cel A) i t else 0) * d J - ∑ i ∈ range (nf * nf), ∑ i_1 ∈ range (nf * nf), d i * d i_1 * ∑ t ∈ range (xn i_1), xv (cel A) i_1 t * XM A i (xidx i_1 t)
  · refine Eq.trans (b := QF (nf * nf) (Wh A) d) ?_ ?_
    --> ⊢ … = QF (nf * nf) (Wh A) d
    · simp only [QF, flat]; /-> ⊢ … = ∑ p ∈ range nf, ∑ q ∈ range nf, ∑ p_1 ∈ range nf, ∑ q_1 ∈ range nf, d (p * nf + q) * Wh A (p * nf + q) (p_1 * nf + q_1) * d (p_1 * nf + q_1) -/ exact S4_congr' fun p _ q a r _ s b => by simp only [d, divq a, divq b, modq a, modq b]; /-> p : ℕ;  x✝¹ : p < nf;  q : ℕ;  a : q < nf;  r : ℕ;  x✝ : r < nf;  s : ℕ;  b : s < nf  ⊢ … = ip2 (chF A p).f (chF A q).f φ * Wh A (p * nf + q) (r * nf + s) * ip2 (chF A r).f (chF A s).f φ -/ ring
    --> ⊢ QF (nf * nf) (Wh A) d = …
    · rw [mul_sum, ← sum_sub_distrib]; refine rsum fun I _ => ?_; rw [mul_sum, mul_sum, ← sum_sub_distrib]; /-> I : ℕ;  x✝ : I < nf * nf  ⊢ ∑ j ∈ range (nf * nf), d I * Wh A I j * d j = ∑ x ∈ range (nf * nf), (2 * (d I * ((∑ t ∈ range (xn I), if xidx I t = x then xv (cel A) I t else 0) * d x)) - d I * d x * ∑ t ∈ range (xn x), xv (cel A) x t * XM A I (xidx x t)) -/ exact rsum fun J _ => by rw [Wh]; /-> J : ℕ;  x✝ : J < nf * nf  ⊢ d I * ((2 * ∑ t ∈ range (xn I), if xidx I t = J then xv (cel A) I t else 0) - ∑ t ∈ range (xn J), xv (cel A) J t * XM A I (xidx J t)) * d J = 2 * (d I * ((∑ t ∈ range (xn I), if xidx I t = J then xv (cel A) I t else 0) * d J)) - d I * d J * ∑ t ∈ range (xn J), xv (cel A) J t * XM A I (xidx J t) -/ ring
  --> p : Space × Space
  --> ⊢ 2 * ∑ i ∈ range (nf * nf), d i * (F i p * φ p) - ∑ i ∈ range (nf * nf), ∑ i_1 ∈ range (nf * nf), d i * d i_1 * (F i_1 p * F i p * Wt A p) ≤ wA A p * φ p ^ 2
  clear_value F
  refine le_of_eq_of_le (b := 2 * ((∑ I ∈ range (nf * nf), d I * F I p) * φ p) - (∑ I ∈ range (nf * nf), d I * F I p) * (∑ I ∈ range (nf * nf), d I * F I p) * Wt A p) ?_ ?_
  --> ⊢ … = 2 * ((∑ I ∈ range (nf * nf), d I * F I p) * φ p) - ((∑ I ∈ range (nf * nf), d I * F I p) * ∑ I ∈ range (nf * nf), d I * F I p) * Wt A p
  · rw [sms]; sx; /-> ⊢ ∑ i ∈ range (nf * nf), 2 * (d i * (F i p * φ p)) - … = ∑ i ∈ range (nf * nf), 2 * (d i * F i p * φ p) - ∑ x ∈ range (nf * nf), ∑ i ∈ range (nf * nf), d x * F x p * (d i * F i p) * Wt A p -/ congr 1 <;> sring
  --> ⊢ 2 * ((∑ I ∈ range (nf * nf), d I * F I p) * φ p) - ((∑ I ∈ range (nf * nf), d I * F I p) * ∑ I ∈ range (nf * nf), d I * F I p) * Wt A p ≤ wA A p * φ p ^ 2
  generalize ∑ I ∈ range (nf * nf), d I * F I p = T
  --> T : ℝ  ⊢ 2 * (T * φ p) - T * T * Wt A p ≤ wA A p * φ p ^ 2
  have k : (wA A p)⁻¹ ≤ Wt A p := by
    rw [wA, inv_inv, Wt, Wf]
    --> ⊢ rat A p * (rexp (wb * ‖p.1 - p.2‖ ^ 2) * (wd - es nw wc wa (‖p.1 - p.2‖ ^ 2))) ≤ rexp (wb * ‖p.1 - p.2‖ ^ 2) * (wd * rat A p - es nw wc wa (‖p.1 - p.2‖ ^ 2))
    nlinarith [mul_nonneg (mul_nonneg (exp_pos (wb * ‖p.1 - p.2‖ ^ 2)).le (es_nn h.w1.1 (‖p.1 - p.2‖ ^ 2))) (sub_nonneg.2 (rat_ge hA p))]
  have u := wp p
  --> u : 0 < wA A p
  have : 0 ≤ wA A p * φ p ^ 2 - 2 * (T * φ p) + T * T * (wA A p)⁻¹ := (show 0 ≤ (wA A p * φ p - T) ^ 2 / wA A p by positivity).trans_eq (by field_simp; /-> ⊢ (wA A p * φ p - T) ^ 2 = wA A p * φ p * (wA A p * φ p - T * 2) + T ^ 2 -/ ring)
  linarith [mul_le_mul_of_nonneg_left k (mul_self_nonneg T)]
end

/-! ## The lower bound -/
open MeasureTheory Finset Real Filter Topology
noncomputable section
open Numerics hiding g1
lemma tr_mul (n m) (P : ℕ → ℕ → ℝ) (c v : ℕ → ℝ) : ∑ k ∈ range n, v k * ∑ i ∈ range m, P k i * c i = ∑ i ∈ range m, tr n P v i * c i := (sum_tr _ _ _ _ _).symm
lemma SP_ip (x c) : ip (lin nP x fun p => fB (nB + p)) (lin nT c fB) = BF nP nT SP x c := (hi_lin (fun i _ j _ => Sm_hi (nB + i) j) x c).e
lemma one_body (h : Facts) {ψ} (hψ : Nice ψ) : 0 ≤ t0 * kin ψ + (m1 + m2) * ip ψ ψ - pot (lin (nV1 + nH) cV fV) ψ + qK ψ + ∑ A ∈ range 6, qC A ψ
    + ∑ r ∈ range nrho, ip (lin nB (Rho r) fB) ψ * ip (lin nB (Rho r) fB) ψ := by
  have sz := h.sizes
  --> sz : nL ≤ nK ∧ nK ≤ nT ∧ nT ≤ nB ∧ nJ ≤ nV1 + nH ∧ nV ≤ nV1 + nH ∧ nZ ≤ Mt ∧ nY ≤ Mt ∧ nc ≤ nall ∧ 0 < nsub
  obtain ⟨y, hy⟩ := solve_inj (n := Mt) (M := fun k j => Bm j k) (fun x hx i l => by
    --> x : ℕ → ℝ;  hx : ∀ j < Mt, tr Mt (fun k j => Bm j k) x j = 0;  i : ℕ;  l : i < Mt  ⊢ x i = 0
    have p : 0 ≤ QF _ _ _ := h.binv x
    --> p : 0 ≤ QF Mt (fun i j => ∑ k ∈ range Mt, Bm k i * Bm k j - if i = j then 1e-9 else 0) x
    rw [QF_sub, QF_diag, QF_dot, sum_eq_zero fun j m => by rw [hx j (mem_range.1 m), mul_zero], ← mul_sum] at p
    --> p : 0 ≤ 0 - 1e-9 * ∑ i ∈ range Mt, x i ^ 2
    have := single_le_sum (f := fun i => x i ^ 2) (fun i _ => sq_nonneg _) (mem_range.2 l)
    --> this : x i ^ 2 ≤ ∑ x_1 ∈ range Mt, x x_1 ^ 2
    norm_num at p; exact (pow_eq_zero_iff two_ne_zero).1 (le_antisymm (by linarith) (sq_nonneg _))) fun j => ∑ m ∈ range nT, C2 j m * ip (fB m) ψ
  --> y : ℕ → ℝ;  hy : ∀ j < Mt, tr Mt (fun k j => Bm j k) y j = ∑ m ∈ range nT, C2 j m * ip (fB m) ψ
  have nφ : Nice (lin nT (tr Mt Ct y) fB) := Nice.lin (fun i => ga_nice (gB_pos i)) _ _
  have hz := hψ.sub nφ
  --> hz : Nice fun v => ψ v - lin nT (tr Mt Ct y) fB v
  have tri := trial_ok h hψ y rfl
  generalize ez : (fun v => ψ v - lin nT (tr Mt Ct y) fB v) = z at hz tri
  --> z : Space → ℝ;  ez : (fun v => ψ v - lin nT (tr Mt Ct y) fB v) = z;  hz : Nice z
  --> tri : QF Mt Hy y + ∑ m ∈ range nB, tr Mt Fm y m * ip (fB m) z + (t0 * kin z + (m1 + m2) * ip z z - pot (lin (nV1 + nH) cH fV) z - lam1 * pot om z) ≤ t0 * kin ψ + (m1 + m2) * ip ψ ψ - pot (lin (nV1 + nH) cV fV) ψ
  have sp : ∀ {f}, BI f → ip f ψ = ∑ k ∈ range Mt, y k * ip f (lin nT (Ct k) fB) + ip f z := fun {f} b => by
    --> f : Space → ℝ;  b : BI f  ⊢ ip f ψ = ∑ k ∈ range Mt, y k * ip f (lin nT (Ct k) fB) + ip f z
    rw [← ez, ip_sub b hψ.b nφ.b, ip_comm f (lin _ _ _), lin_tr, ip_lin (fun _ => lB_bi _ _) b]; simp only [ip_comm _ f]; /-> ⊢ ip f ψ = … + (ip f ψ - ∑ k ∈ range Mt, y k * ip f (lin nT (Ct k) fB)) -/ ring
  have con : ∀ j < Mt, ∑ m ∈ range nT, C2 j m * ip (fB m) z = 0 := fun j l => by
    --> j : ℕ;  l : j < Mt  ⊢ ∑ m ∈ range nT, C2 j m * ip (fB m) z = 0
    have := hy j l
    --> this : tr Mt (fun k j => Bm j k) y j = ∑ m ∈ range nT, C2 j m * ip (fB m) ψ
    simp only [sp (fB_bi _), mul_add, sum_add_distrib, fB_ip, ← LTr.eq_1] at this
    --> this : tr Mt (fun k j => Bm j k) y j = ∑ x ∈ range nT, C2 j x * ∑ x_1 ∈ range Mt, y x_1 * LTr x x_1 + ∑ x ∈ range nT, C2 j x * ip (fB x) z
    rwa [show ∑ m ∈ range nT, C2 j m * ∑ k ∈ range Mt, y k * LTr m k = tr Mt (fun k j => Bm j k) y j by simp only [tr, Bm]; sx; rw [sum_comm]; sring, left_eq_add] at this
  obtain ⟨w, hw, gr⟩ := green_ok h hz fun j l => con j (by omega)
  --> w : ℕ → ℝ;  hw : ∀ f < nB + no, tr (nB + no) (fun k f => Jc f k) w f = ip (fL f) z
  --> gr : ∑ k ∈ range (nB + no), w k ^ 2 + ∑ c ∈ range nc, Dc c * ip (indc c) z ^ 2 ≤ (t0 - delta) * kin z + m2 * ip z z
  have ce := cells_ok h hz
  --> ce : pot (lin (nV1 + nH) cH fV) z + (lam1 + lam2) * pot om z ≤ m1 * ip z z + delta * kin z + ∑ c ∈ range nc, Dc c * ip (indc c) z ^ 2
  obtain ⟨v, ev⟩ : ∃ v, v = cat Mt y w := ⟨_, rfl⟩
  have hw' : ∀ f < nB + no, tr (nB + no) (fun k => Lam (Mt + k)) w f = ip (fL f) z := fun f l => by rw [← hw f l]; /-> f : ℕ;  l : f < nB + no  ⊢ tr (nB + no) (fun k => Lam (Mt + k)) w f = tr (nB + no) (fun k f => Jc f k) w f -/ simp [tr, Lam]
  have hL : ∀ f < nB + no, tr (Mt + (nB + no)) Lam v f = ip (fL f) ψ := fun f l => by
    --> f : ℕ;  l : f < nB + no  ⊢ tr (Mt + (nB + no)) Lam v f = ip (fL f) ψ
    rw [tr, ev, sum_cat, sp (fL_bi f)]; refine congrArg₂ _ (rsum fun k m => ?_) (hw' f l)
    --> k : ℕ;  m : k < Mt  ⊢ y k * Lam k f = y k * ip (fL f) (lin nT (Ct k) fB)
    rw [Lam, if_pos m, fL]; congr 1; split_ifs
    --> h✝ : f < nB  ⊢ LTr f k = ip (fB f) (lin nT (Ct k) fB)
    · exact (fB_ip _ _ _).symm
    --> h✝ : ¬f < nB  ⊢ ∑ n ∈ range nT, XS n (f - nB) * Ct k n = ip (xiF (f - nB)) (lin nT (Ct k) fB)
    · rw [xiF, SP_ip, BF, sum_comm]; /-> ⊢ ∑ n ∈ range nT, XS n (f - nB) * Ct k n = ∑ y ∈ range nT, ∑ x ∈ range nP, xi (f - nB) x * SP x y * Ct k y -/ simp only [XS, sum_mul]
  have hB : ∀ m < nB, tr (Mt + (nB + no)) Lam v m = ip (fB m) ψ := fun m l => by rw [hL m (by omega), fL, if_pos l]
  have hC : ∀ n ≤ nB, ∀ c, ∑ k ∈ range (Mt + (nB + no)), v k * ∑ i ∈ range n, Lam k i * c i = ip (lin n c fB) ψ := fun n l c => by
    --> n : ℕ;  l : n ≤ nB;  c : ℕ → ℝ
    --> ⊢ ∑ k ∈ range (Mt + (nB + no)), v k * ∑ i ∈ range n, Lam k i * c i = ip (lin n c fB) ψ
    rw [tr_mul, ip_lin fB_bi hψ.b]; /-> ⊢ ∑ i ∈ range n, tr (Mt + (nB + no)) Lam v i * c i = ∑ i ∈ range n, c i * ip (fB i) ψ -/ exact rsum fun m a => by rw [hB m (by omega), mul_comm]
  have hZ : ∀ n ≤ nB, ∀ c : ℕ → ℝ, ∑ k ∈ range (nB + no), w k * ∑ i ∈ range n, Lam (Mt + k) i * c i = ∑ m ∈ range n, c m * ip (fB m) z := fun n l c => by
    --> n : ℕ;  l : n ≤ nB;  c : ℕ → ℝ
    --> ⊢ ∑ k ∈ range (nB + no), w k * ∑ i ∈ range n, Lam (Mt + k) i * c i = ∑ m ∈ range n, c m * ip (fB m) z
    rw [tr_mul]; /-> ⊢ ∑ i ∈ range n, tr (nB + no) (fun k => Lam (Mt + k)) w i * c i = ∑ m ∈ range n, c m * ip (fB m) z -/ exact rsum fun m a => by rw [hw' m (by omega), mul_comm, fL, if_pos (by omega)]
  let y2 : ℕ → ℝ := fun j => if j < nY then 0 else y j
  have kk := qK_ge h (ψ := ψ) (BI.lin (fun j => lB_bi nT (Ct j)) nY y) (lB_bi nT (tr Mt Ct y2)) hz.b (by
      --> ⊢ ψ = fun v => lin nY y (fun j => lin nT (Ct j) fB) v + lin nT (tr Mt Ct y2) fB v + z v
      funext x; rw [← ez]; dsimp only; rw [lin_tr, lin_tr, lin, ← sum_lt sz.2.2.2.2.2.2.1, lin, ← sum_add_distrib, lin, rsum (g := fun i => y i * lin nT (Ct i) fB x)]; /-> x : Space  ⊢ ψ x = ∑ i ∈ range Mt, y i * lin nT (Ct i) fB x + (ψ x - ∑ i ∈ range Mt, y i * lin nT (Ct i) fB x) -/ ring
      --> x : Space
      --> ⊢ ∀ i < Mt, (if i < nY then y i * lin nT (Ct i) fB x else 0) + y2 i * lin nT (Ct i) fB x = y i * lin nT (Ct i) fB x
      intro i _; simp only [y2]; /-> i : ℕ;  a✝ : i < Mt  ⊢ … + (if i < nY then 0 else y i) * lin nT (Ct i) fB x = y i * lin nT (Ct i) fB x -/ split_ifs <;> simp)
    (e := tr (Mt + (nB + no)) Pe v) (e' := tr (Mt + (nB + no)) Pet v) (u := tr (Mt + (nB + no)) Pu v)
    (fun i => by rw [tr.eq_1 no, ← tr_mul]; simp only [tr, Pet, mul_sub, sum_sub_distrib]) (fun i => by
      --> i : ℕ  ⊢ ip (lin nK (Ek i) fB) ψ = tr (Mt + (nB + no)) Pe v i
      rw [← hC nK (by omega)]; refine rsum fun k _ => ?_; congr 1; rw [Pe]; split_ifs; /-> k : ℕ;  x✝ : k < Mt + (nB + no);  h✝ : k < Mt + nK  ⊢ ∑ i_1 ∈ range nK, Lam k i_1 * Ek i i_1 = ∑ i_1 ∈ range nK, Lam k i_1 * Ek i i_1 -/ rfl
      --> k : ℕ;  x✝ : k < Mt + (nB + no);  h✝ : ¬k < Mt + nK  ⊢ ∑ i_1 ∈ range nK, Lam k i_1 * Ek i i_1 = 0
      exact sum_eq_zero fun m l => by have := mem_range.1 l; rw [Lam, if_neg (by omega), Jc_zero (by omega), zero_mul]) fun i => (hC nK (by omega) _).symm
  have p : 0 ≤ QF _ _ _ := h.final (cat na (tr (Mt + (nB + no)) Pet v) v)
  --> p : 0 ≤ QF (na + (Mt + (nB + no))) (fun i j => if i < na then if j < na then (if i = j then 1 else 0) + XP i j else 0 else if j < na then -2 * Pet (i - na) j else Q2 (i - na) (j - na)) (cat na (tr (Mt + (nB + no)) Pet v) v)
  rw [QF_cat _ _ _ _ _ (fun i j => (if i = j then 1 else 0) + XP i j) (fun _ _ => 0) (fun i j => -2 * Pet i j) Q2
    (fun i a j b => by simp [a, b]) (fun i a j b => by simp [a]) (fun i a j b => by simp [b]) (fun i a j b => by simp)] at p
  --> p : 0 ≤ QF na (fun i j => (if i = j then 1 else 0) + XP i j) (tr (Mt + (nB + no)) Pet v) + BF na (Mt + (nB + no)) (fun x x_1 => 0) (tr (Mt + (nB + no)) Pet v) v + (BF (Mt + (nB + no)) na (fun i j => -2 * Pet i j) v (tr (Mt + (nB + no)) Pet v) + QF (Mt + (nB + no)) Q2 v)
  unfold Q2 at p; rw [QF_add, QF_diag, QF_sub, QF_add, QF_add, QF_add, QF_dot, QF_dot, QF_sum] at p
  have e1 : ∀ e, BF (Mt + (nB + no)) na (fun i j => -2 * Pet i j) v e = -2 * ∑ a ∈ range na, tr (Mt + (nB + no)) Pet v a * e a := fun e => by
    --> e : ℕ → ℝ
    --> ⊢ BF (Mt + (nB + no)) na (fun i j => -2 * Pet i j) v e = -2 * ∑ a ∈ range na, tr (Mt + (nB + no)) Pet v a * e a
    rw [sum_tr, BF]; sx; /-> ⊢ ∑ i ∈ range (Mt + (nB + no)), ∑ j ∈ range na, v i * (-2 * Pet i j) * e j = ∑ x ∈ range (Mt + (nB + no)), ∑ i ∈ range na, -2 * (v x * (Pet x i * e i)) -/ sring
  have e2 : ∑ k ∈ range no, tr (Mt + (nB + no)) Pu v k * tr (Mt + (nB + no)) Px v k =
      ∑ i ∈ range no, tr (Mt + (nB + no)) Pu v i * (ip (xiF i) ψ - 1/2 * ∑ j ∈ range no, tr (Mt + (nB + no)) Pu v j * Hh i j
        + (∑ a ∈ range na, tr (Mt + (nB + no)) Pe v a * MB a i + ∑ a ∈ range na, tr (Mt + (nB + no)) Pet v a * MB a i)) := rsum fun i l => by
    --> i : ℕ;  l : i < no
    --> ⊢ tr (Mt + (nB + no)) Pu v i * tr (Mt + (nB + no)) Px v i = tr (Mt + (nB + no)) Pu v i * (ip (xiF i) ψ - 1 / 2 * ∑ j ∈ range no, tr (Mt + (nB + no)) Pu v j * Hh i j + (∑ a ∈ range na, tr (Mt + (nB + no)) Pe v a * MB a i + ∑ a ∈ range na, tr (Mt + (nB + no)) Pet v a * MB a i))
    congr 1; rw [← tr_mul, ← tr_mul, ← tr_mul, ← show _ = ip (xiF i) ψ by simpa [fL] using hL (nB + i) (by omega), tr, tr, mul_sum, ← sum_sub_distrib, ← sum_add_distrib, ← sum_add_distrib]
    --> ⊢ ∑ j ∈ range (Mt + (nB + no)), v j * Px j i = ∑ x ∈ range (Mt + (nB + no)), (v x * Lam x (nB + i) - 1 / 2 * (v x * ∑ i_1 ∈ range no, Pu x i_1 * Hh i i_1) + (v x * ∑ i_1 ∈ range na, Pe x i_1 * MB i_1 i + v x * ∑ i_1 ∈ range na, Pet x i_1 * MB i_1 i))
    exact rsum fun k _ => by rw [Px]; /-> k : ℕ;  x✝ : k < Mt + (nB + no)  ⊢ v k * (Lam k (nB + i) - 1 / 2 * ∑ j ∈ range no, Pu k j * Hh i j + (∑ al ∈ range na, Pe k al * MB al i + ∑ al ∈ range na, Pet k al * MB al i)) = v k * Lam k (nB + i) - 1 / 2 * (v k * ∑ i_1 ∈ range no, Pu k i_1 * Hh i i_1) + (v k * ∑ i_1 ∈ range na, Pe k i_1 * MB i_1 i + v k * ∑ i_1 ∈ range na, Pet k i_1 * MB i_1 i) -/ ring
  have e3 : ∀ r, tr (Mt + (nB + no)) Pr v r = ip (lin nB (Rho r) fB) ψ := fun r => hC nB le_rfl _
  have e4 : ∑ A ∈ range 6, QF (Mt + (nB + no)) (fun i j => ∑ a ∈ range nf, Pc i A a * Py j A a) v = ∑ A ∈ range 6, qC A ψ := rsum fun A l => by
    --> A : ℕ;  l : A < 6  ⊢ QF (Mt + (nB + no)) (fun i j => ∑ a ∈ range nf, Pc i A a * Py j A a) v = qC A ψ
    have c : ∀ a, tr (Mt + (nB + no)) (fun i => Pc i A) v a = ip (chF A a).f ψ := fun a => by
      --> a : ℕ  ⊢ tr (Mt + (nB + no)) (fun i => Pc i A) v a = ip (chF A a).f ψ
      refine (tr_mul _ _ (fun k i => Lam k (cidx A i)) _ _).trans (Eq.trans (rsum fun i m => ?_) (ip_lin (fun _ => fB_bi _) hψ.b _ _).symm)
      --> i : ℕ;  m : i < npr
      --> ⊢ tr (Mt + (nB + no)) (fun k i => Lam k (cidx A i)) v i * Cc A a i = Cc A a i * ip (fB (cidx A i)) ψ
      rw [← hB _ ((h.cprim A l).2 i m).1, mul_comm]; /-> ⊢ Cc A a i * … = Cc A a i * tr (Mt + (nB + no)) Lam v (cidx A i) -/ rfl
    rw [QF_dot]; refine rsum fun a _ => ?_
    --> a : ℕ;  x✝ : a < nf
    --> ⊢ tr (Mt + (nB + no)) (fun i => Pc i A) v a * tr (Mt + (nB + no)) (fun j => Py j A) v a = ∑ q ∈ range nf, (fun a b => Yc A a b * (ip (chF A a).f ψ * ip (chF A b).f ψ)) a q
    rw [show tr _ (fun j => Py j A) v a = _ from tr_mul _ _ (fun k => Pc k A) _ _]; simp only [c, mul_sum]; /-> ⊢ ∑ i ∈ range nf, ip (chF A a).f ψ * (ip (chF A i).f ψ * Yc A a i) = ∑ x ∈ range nf, Yc A a x * (ip (chF A a).f ψ * ip (chF A x).f ψ) -/ sring
  have e5 : QF (Mt + (nB + no)) (fun i j => if j < nY then ∑ al ∈ range na, Pet i al * Gu al j else 0) v =
      ∑ i ∈ range na, tr (Mt + (nB + no)) Pet v i * ip (lin nP (cvU i) fun p => fB (nB + p)) (lin nY y fun j => lin nT (Ct j) fB) := by
    rw [QF_congr (B := fun i j => ∑ al ∈ range na, Pet i al * if j < nY then Gu al j else 0) fun i _ j _ => by split_ifs <;> simp, QF_dot]
    --> ⊢ ∑ k ∈ range na, tr (Mt + (nB + no)) Pet v k * tr (Mt + (nB + no)) (fun j al => if j < nY then Gu al j else 0) v k = …
    refine rsum fun a _ => ?_; congr 1
    --> a : ℕ;  x✝ : a < na  ⊢ tr (Mt + (nB + no)) … v a = ip (lin nP (cvU a) fun p => fB (nB + p)) …
    rw [ip_comm, ip_lin (fun _ => lB_bi _ _) (BI.lin (fun _ => fB_bi _) _ _), ← sum_lt (show nY ≤ Mt + (nB + no) by omega)]
    --> ⊢ … = ∑ i ∈ range (Mt + (nB + no)), if i < nY then y i * ip (lin nT (Ct i) fB) (lin nP (cvU a) fun x => fB (nB + x)) else 0
    refine rsum fun j _ => ?_; dsimp only; split_ifs; swap; /-> j : ℕ;  x✝ : j < Mt + (nB + no);  h✝ : ¬j < nY  ⊢ v j * 0 = 0 -/ simp
    --> j : ℕ;  x✝ : j < Mt + (nB + no);  h✝ : j < nY
    --> ⊢ v j * Gu a j = y j * ip (lin nT (Ct j) fB) (lin nP (cvU a) fun x => fB (nB + x))
    rw [ip_comm, SP_ip, BF_eq, ev, cat, if_pos (by omega)]; /-> ⊢ y j * Gu a j = y j * ∑ i ∈ range nP, cvU a i * ∑ j_1 ∈ range nT, SP i j_1 * Ct j j_1 -/ rfl
  have e6 : QF (Mt + (nB + no)) Q1 v = QF Mt Hy y - lam3 * ip (lin nT (tr Mt Ct y2) fB) (lin nT (tr Mt Ct y2) fB) + ∑ m ∈ range nB, tr Mt Fm y m * ip (fB m) z + (0 + (∑ k ∈ range (nB + no), w k ^ 2 + 0)) := by
    rw [ev, QF_cat _ _ _ _ _ (fun i j => Hy i j - lam3 * if i < nY ∨ j < nY then 0 else ∑ m ∈ range nT, Ct i m * LTr m j) (fun i j => ∑ m ∈ range nB, Lam (Mt + j) m * Fm i m) (fun _ _ => 0)
      (fun i j => (if i = j then 1 else 0) + ∑ k ∈ range (Mt - nZ), Pz i k * Pz j k) (fun i a j b => by rw [Q1, if_pos a, if_pos b]) (fun i a j b => by simp [Q1, a]) (fun i a j b => by simp [Q1, b])
      (fun i a j b => by by_cases x : i < nT <;> by_cases y : j < nT <;> simp [Q1, Pz, x, y]), QF_sub, QF_mul, QF_add, QF_diag, QF_dot]
    --> ⊢ QF Mt Hy y - lam3 * QF Mt (fun i j => if i < nY ∨ j < nY then 0 else ∑ m ∈ range nT, Ct i m * LTr m j) y + BF Mt (nB + no) (fun i j => ∑ m ∈ range nB, Lam (Mt + j) m * Fm i m) y w + (BF (nB + no) Mt (fun x x_1 => 0) w y + (∑ i ∈ range (nB + no), 1 * w i ^ 2 + ∑ k ∈ range (Mt - nZ), tr (nB + no) Pz w k * tr (nB + no) Pz w k)) = …
    refine congrArg₂ _ (congrArg₂ _ ?_ ?_) (congrArg₂ _ (by simp [BF]) (congrArg₂ _ (by simp) (sum_eq_zero fun j l => mul_eq_zero_of_left ?_ _)))
    --> ⊢ QF Mt Hy y - lam3 * QF Mt (fun i j => if i < nY ∨ j < nY then 0 else ∑ m ∈ range nT, Ct i m * LTr m j) y = QF Mt Hy y - lam3 * ip (lin nT (tr Mt Ct y2) fB) (lin nT (tr Mt Ct y2) fB)
    · congr 2; rw [lB_ip, BF_tr]; refine rsum fun i _ => rsum fun j _ => ?_
      --> i : ℕ;  x✝¹ : i < Mt;  j : ℕ;  x✝ : j < Mt
      --> ⊢ y i * … i j * y j = y2 i * (fun j k => ∑ i ∈ range nT, Ct j i * ∑ l ∈ range nT, Sm i l * Ct k l) i j * y2 j
      by_cases x : i < nY <;> by_cases y : j < nY <;> simp [y2, x, y, LTr]
    --> ⊢ BF Mt (nB + no) (fun i j => ∑ m ∈ range nB, Lam (Mt + j) m * Fm i m) y w = ∑ m ∈ range nB, tr Mt Fm y m * ip (fB m) z
    · rw [sum_tr, BF_eq]; /-> ⊢ ∑ i ∈ range Mt, y i * ∑ j ∈ range (nB + no), (∑ m ∈ range nB, Lam (Mt + j) m * Fm i m) * w j = ∑ j ∈ range Mt, y j * ∑ i ∈ range nB, Fm j i * ip (fB i) z -/ simp only [mul_comm _ (w _), hZ nB le_rfl]
    --> j : ℕ;  l : j ∈ range (Mt - nZ)  ⊢ tr (nB + no) Pz w j = 0
    · have := mem_range.1 l
      --> this : j < Mt - nZ
      rw [← con (nZ + j) (by omega), ← hZ nT sz.2.2.1]; refine rsum fun k _ => ?_; congr 1; rw [Pz]; split_ifs; /-> k : ℕ;  x✝ : k < nB + no;  h✝ : k < nT  ⊢ ∑ m ∈ range nT, Lam (Mt + k) m * C2 (nZ + j) m = ∑ m ∈ range nT, Lam (Mt + k) m * C2 (nZ + j) m -/ rfl
      --> k : ℕ;  x✝ : k < nB + no;  h✝ : ¬k < nT  ⊢ 0 = ∑ m ∈ range nT, Lam (Mt + k) m * C2 (nZ + j) m
      exact (sum_eq_zero fun m l => by have := mem_range.1 l; rw [Lam, if_neg (by omega), Jc_zero (by omega), zero_mul]).symm
  rw [e1, e2, e4, e5, e6] at p
  simp only [e3, BF, mul_zero, zero_mul, sum_const_zero, one_mul, ← pow_two (tr _ Pet _ _)] at p
  linarith
lemma nuclei_eq : nuclei = (List.range 16).map fun A => (NZ A, Rn A) := rfl
lemma lsum (n) (f : ℕ → ℝ) : ((List.range n).map f).sum = ∑ i ∈ range n, f i := …  -- left out, as it's much like another proof
lemma rep_eq (n) (f : ℕ → ℝ × Space) : nuclearRepulsion ((List.range n).map f) =
    ∑ A ∈ range n, ∑ B ∈ range (n - 1 - A), (f A).1 * (f (A + 1 + B)).1 / ‖(f A).2 - (f (A + 1 + B)).2‖ := by
  induction n generalizing f with
  | zero => rfl
  | succ n ih =>
    rw [List.range_succ_eq_map, List.map_cons, nuclearRepulsion, List.map_map, List.map_map, List.map_map, lsum, ih, sum_range_succ' _ n, add_comm]; congr 1
    · refine rsum fun A _ => ?_; rw [show n + 1 - 1 - (A + 1) = n - 1 - A by omega]; exact rsum fun B _ => by simp [add_right_comm _ 1 B]
    · simp [add_comm]
lemma pot_eq {N} (x : Fin N → Space) : coulomb nuclei x + nuclearRepulsion nuclei =
    1/2 * ∑ i, ∑ j ∈ univ.erase i, 1 / ‖x i - x j‖ - ∑ i, ∑ A ∈ range 16, NZ A / ‖x i - Rn A‖ + Enuc := by
  rw [nuclei_eq, rep_eq]; refine congrArg₂ _ ?_ (by simp only [Enuc, nd_eq, sqrt_sq (norm_nonneg _)])
  --> ⊢ coulomb (List.map (fun A => (NZ A, Rn A)) (List.range 16)) x = …
  simp only [coulomb, List.map_map, lsum, sum_sub_distrib]; refine congrArg₂ _ ?_ rfl
  --> ⊢ ∑ x_1, ∑ j < x_1, 1 / ‖x x_1 - x j‖ = 1 / 2 * ∑ i, ∑ j ∈ univ.erase i, 1 / ‖x i - x j‖
  have a : ∀ i, ∑ j ∈ univ.erase i, 1 / ‖x i - x j‖ = ∑ j ∈ Iio i, 1 / ‖x i - x j‖ + ∑ j ∈ Ioi i, 1 / ‖x j - x i‖ := fun i => by
    --> i : Fin N
    --> ⊢ ∑ j ∈ univ.erase i, 1 / ‖x i - x j‖ = ∑ j < i, 1 / ‖x i - x j‖ + ∑ j > i, 1 / ‖x j - x i‖
    simp only [norm_sub_rev _ (x i)]; rw [← sum_union (disjoint_Ioi_Iio i).symm]; congr 1; ext; /-> ⊢ a✝ ∈ univ.erase i ↔ a✝ ∈ Iio i ∪ Ioi i -/ simp
  simp only [a, sum_add_distrib]; rw [sum_comm' (t := Ioi) (t' := univ) (s' := Iio) (by simp)]; /-> ⊢ ∑ x_1, ∑ j < x_1, 1 / ‖x x_1 - x j‖ = 1 / 2 * (∑ x_1, ∑ j < x_1, 1 / ‖x x_1 - x j‖ + ∑ y, ∑ x_1 < y, 1 / ‖x y - x x_1‖) -/ ring
lemma NZ_nn (A) : 0 ≤ NZ A := by unfold NZ; /-> ⊢ 0 ≤ if A = 0 then 5 else if A = 1 then 6 else if A = 2 then 6 else if A = 3 then 6 else if A = 4 then 7 else if A = 5 then 6 else 1 -/ split_ifs <;> simp
def Ef (v : Space) : ℝ := ∑ A ∈ range 16, NZ A * reps (rty A) * (1 / ‖v - Rn A‖ ^ 2)
lemma nuc_ok (h : Facts) (v) : ∑ A ∈ range 16, NZ A / ‖v - Rn A‖ ≤ Jf v + lin (nV1 + nH) cV fV v + Ef v := by
  have e : lin (nV1 + nH) cV fV v = ∑ A ∈ range 16, NZ A * es (nr (rty A)) (rc (rty A)) (ra (rty A)) (‖v - Rn A‖ ^ 2) - lin nJ cJ fV v := by
    simp only [lin, cV, sub_mul, sum_sub_distrib, ite_zero_mul, sum_lt h.sizes.2.2.2.1]; congr 1
    --> ⊢ ∑ x ∈ range (nV1 + nH), cN x * fV x v = …
    simp only [cN, es, sum_mul, mul_sum]; rw [sum_comm]; refine rsum fun A a => ?_; rw [sum_comm]; refine rsum fun k b => ?_
    --> A : ℕ;  a : A < 16;  k : ℕ;  b : k < nr (rty A)
    --> ⊢ ∑ x ∈ range (nV1 + nH), (if vidx A k = x then NZ A * rc (rty A) k * vn (va x) x else 0) * fV x v = NZ A * (rc (rty A) k * rexp (-ra (rty A) k * ‖v - Rn A‖ ^ 2))
    obtain ⟨p, q, r⟩ := (h.vlist A a).2 k b
    --> p : vidx A k < nV1 + nH;  q : vcen (vidx A k) = A;  r : va (vidx A k) = ra (rty A) k
    simp only [ite_zero_mul, sum_ite_eq, mem_range, if_pos p, mul_assoc, vn_fV]; rw [r]; /-> ⊢ NZ A * (rc (rty A) k * rexp (-ra (rty A) k * ‖v - Rv (vidx A k)‖ ^ 2)) = … -/ simp only [Rv, vR, q, if_pos a, Rn]
  refine le_trans (rle fun A a => (div_eq_mul_one_div _ _).trans_le (mul_le_mul_of_nonneg_left (
    have t := (h.vlist A a).1
    nuc_rad (h.rad1 _ t).1 (ug (rty A)) _ (fun _ => exp_pos _) (h.rad1 _ t).2.1 (h.rad1 _ t).2.2 (fun i l => (wsr_eq (exp_pos _)).symm.trans_le (h.rad2 _ t i l)) (norm_nonneg (v - Rn A))) (NZ_nn A))) ?_
  --> ⊢ ∑ i ∈ range 16, NZ i * (wl (‖v - Rn i‖ ^ 2) + es (nr (rty i)) (rc (rty i)) (ra (rty i)) (‖v - Rn i‖ ^ 2) + reps (rty i) * (1 / ‖v - Rn i‖ ^ 2)) ≤ …
  simp only [e, Jf, Ef, mul_add, sum_add_distrib, mul_assoc]; /-> ⊢ ∑ x ∈ range 16, NZ x * wl (‖v - Rn x‖ ^ 2) + ∑ x ∈ range 16, NZ x * es (nr (rty x)) (rc (rty x)) (ra (rty x)) (‖v - Rn x‖ ^ 2) + ∑ x ∈ range 16, NZ x * (reps (rty x) * (1 / ‖v - Rn x‖ ^ 2)) ≤ ∑ A ∈ range 16, NZ A * wl (‖v - Rn A‖ ^ 2) + lin nJ cJ fV v + (∑ A ∈ range 16, NZ A * es (nr (rty A)) (rc (rty A)) (ra (rty A)) (‖v - Rn A‖ ^ 2) - lin nJ cJ fV v) + ∑ x ∈ range 16, NZ x * (reps (rty x) * (1 / ‖v - Rn x‖ ^ 2)) -/ linarith
theorem lower_bound (h : Facts) {b : ℝ} (b0 : b ≤ 0) (bl : b ≤ Elow) (ψ) (hψ : (molecule 46 23 nuclei).IsState ψ) : b ≤ (molecule 46 23 nuclei).energy ψ := by
  have sc : ∀ {U : Space → ℝ} (c : ℝ), LocallyIntegrable U → LB (n := 44) (fun x => ∑ i, c * U (x i)) (fun φ => c * pot U φ) 0 := fun {U} c l ψ s => by
    --> hψ : (molecule 46 23 nuclei).IsState ψ✝;  U : Space → ℝ;  c : ℝ;  l : LocallyIntegrable U volume
    --> ψ : (Fin (44 + 2) → Space) → ℝ;  s : St ψ
    --> ⊢ ∃ v t, Has ψ (fun φ => c * pot U φ) v ∧ HI (fun x => (fun x => ∑ i, c * U (x i)) x * ψ x ^ 2) t ∧ v + 0 ≤ t
    obtain ⟨v, a, b⟩ := s.pot l; /-> b0 : b✝ ≤ 0;  bl : b✝ ≤ Elow;  v : ℝ;  a : Has ψ (pot U) v;  b : HI (fun x => (∑ i, U (x i)) * ψ x ^ 2) v -/ exact ⟨_, _, a.cmul c, (b.cmul c).congr (fun x => by dsimp only; rw [← mul_sum, mul_assoc]) rfl, by simp⟩
  refine LB.energy (((((((LB_long h).add (LB.sum 6 (LB_core h))).add (LB.sum nrho fun r _ => LB.pauli (lB_bi nB (Rho r)))).add (sc (-1) (BI.lin fV_bi (nV1 + nH) cV).i.locallyIntegrable)).add
    (sc (m1 + m2) (locallyIntegrable_const 1))).add (LB.sum 16 fun A _ => sc (-(NZ A * reps (rty A))) (inv_sq_loc (Rn A)))).add (LB.const (Enuc - Ehar - 23 * w0 - 46 * (m1 + m2)))) (fun φ n _ => ?_) (fun x hx => ?_) b0
    (bl.trans_eq (by simp only [Elow, lB_ip, BF_eq, sum_const_zero]; ring)) ψ hψ
  --> φ : Space → ℝ;  n : Nice φ;  x✝ : HasCompactSupport φ
  --> ⊢ 0 ≤ kin φ + (qK φ + ∑ i ∈ range 6, qC i φ + ∑ i ∈ range nrho, ip (lin nB (Rho i) fB) φ * ip (lin nB (Rho i) fB) φ + -1 * pot (lin (nV1 + nH) cV fV) φ + (m1 + m2) * pot (fun x => 1) φ + ∑ i ∈ range 16, -(NZ i * reps (rty i)) * pot (fun v => 1 / ‖v - Rn i‖ ^ 2) φ + 0)
  · have a := one_body h n
    --> a : 0 ≤ t0 * kin φ + (m1 + m2) * ip φ φ - pot (lin (nV1 + nH) cV fV) φ + qK φ + ∑ A ∈ range 6, qC A φ + ∑ r ∈ range nrho, ip (lin nB (Rho r) fB) φ * ip (lin nB (Rho r) fB) φ
    have b := rle fun A (l : A < 16) => mul_le_mul_of_nonneg_left (hardy0 n (Rn A)) (mul_nonneg (NZ_nn A) ((sqrt_nonneg _).trans (h.rad1 _ (h.vlist A l).1).2.1))
    --> b0 : b✝ ≤ 0;  bl : b✝ ≤ Elow
    --> b : ∑ i ∈ range 16, NZ i * reps (rty i) * pot (fun v => 1 / ‖v - Rn i‖ ^ 2) φ ≤ ∑ i ∈ range 16, NZ i * reps (rty i) * (8 * kin φ)
    have c := mul_le_mul_of_nonneg_right h.tzero (n.kin.nonneg (kd_nonneg φ))
    --> c : (t0 + 8 * ∑ A ∈ range 16, NZ A * reps (rty A)) * kin φ ≤ 1 * kin φ
    rw [← sum_mul] at b
    --> b : … ≤ (∑ i ∈ range 16, NZ i * reps (rty i)) * (8 * kin φ)
    simp only [neg_mul, sum_neg_distrib, show pot (fun _ => 1) φ = ip φ φ by simp [pot, ip, pow_two]]; /-> ⊢ 0 ≤ kin φ + (… + -(1 * pot (lin (nV1 + nH) cV fV) φ) + (m1 + m2) * ip φ φ + -∑ x ∈ range 16, NZ x * reps (rty x) * pot (fun v => 1 / ‖v - Rn x‖ ^ 2) φ + 0) -/ linarith
  --> x : Fin 46 → Space;  hx : ∀ (i j : Fin 46), i ≠ j → x i ≠ x j
  --> ⊢ 1 / 2 * ∑ i, ∑ j, wl (‖x i - x j‖ ^ 2) - ∑ i, Jf (x i) + Ehar + ∑ i ∈ range 6, 1 / 2 * pairSum (wA i) x + ∑ i ∈ range nrho, 0 + ∑ i, -1 * lin (nV1 + nH) cV fV (x i) + ∑ i, (m1 + m2) * 1 + ∑ i ∈ range 16, ∑ i_1, -(NZ i * reps (rty i)) * (1 / ‖x i_1 - Rn i‖ ^ 2) + (Enuc - Ehar - 23 * w0 - 46 * (m1 + m2)) ≤ coulomb nuclei x + nuclearRepulsion nuclei
  have a := sum_le_sum (s := univ) fun i _ => nuc_ok h (x i)
  --> a : ∑ i, ∑ A ∈ range 16, NZ A / ‖x i - Rn A‖ ≤ ∑ i, (Jf (x i) + lin (nV1 + nH) cV fV (x i) + Ef (x i))
  have b := sum_le_sum (s := univ) fun i _ => sum_le_sum (s := univ.erase i) fun j l => wA_sum h (hx i j (ne_of_mem_erase l).symm)
  --> b0 : b✝ ≤ 0;  bl : b✝ ≤ Elow
  --> b : ∑ i, ∑ i_1 ∈ univ.erase i, (wl (‖x i - x i_1‖ ^ 2) + ∑ A ∈ range 6, wA A (x i, x i_1)) ≤ ∑ i, ∑ i_1 ∈ univ.erase i, 1 / ‖x i - x i_1‖
  have c : ∑ i, ∑ j ∈ univ.erase i, wl (‖x i - x j‖ ^ 2) = ∑ i, ∑ j, wl (‖x i - x j‖ ^ 2) - 46 * w0 := by simp [wl, w0, F0_zero]
  have d : ∑ i, ∑ j ∈ univ.erase i, ∑ A ∈ range 6, wA A (x i, x j) = ∑ A ∈ range 6, pairSum (wA A) x := (sum_congr rfl fun _ _ => sum_comm).trans sum_comm
  have e : ∑ i, Ef (x i) = ∑ A ∈ range 16, ∑ i, NZ A * reps (rty A) * (1 / ‖x i - Rn A‖ ^ 2) := sum_comm
  simp only [sum_add_distrib] at a b; rw [c, d] at b; rw [e] at a
  --> a : … ≤ ∑ x_1, Jf (x x_1) + ∑ x_1, lin (nV1 + nH) cV fV (x x_1) + ∑ A ∈ range 16, ∑ i, NZ A * reps (rty A) * (1 / ‖x i - Rn A‖ ^ 2)
  --> b : ∑ i, ∑ j, wl (‖x i - x j‖ ^ 2) - 46 * w0 + ∑ A ∈ range 6, pairSum (wA A) x ≤ …
  rw [pot_eq]; simp only [neg_mul, sum_neg_distrib, sum_const_zero, one_mul, mul_one, ← mul_sum _ _ (1/2 : ℝ), sum_const, card_univ, Fintype.card_fin, nsmul_eq_mul]; push_cast; /-> ⊢ 1 / 2 * ∑ x_1, ∑ j, wl (‖x x_1 - x j‖ ^ 2) - ∑ i, Jf (x i) + Ehar + 1 / 2 * ∑ x_1 ∈ range 6, pairSum (wA x_1) x + 0 + -∑ x_1, lin (nV1 + nH) cV fV (x x_1) + 46 * (m1 + m2) + -∑ x_1 ∈ range 16, ∑ x_2, NZ x_1 * reps (rty x_1) * (1 / ‖x x_2 - Rn x_1‖ ^ 2) + … ≤ 1 / 2 * ∑ i, ∑ j ∈ univ.erase i, 1 / ‖x i - x j‖ - ∑ i, ∑ A ∈ range 16, NZ A / ‖x i - Rn A‖ + Enuc -/ linarith
end

/-! ## Geminal wave functions and Coulomb integrals -/
open MeasureTheory Finset Real Filter Topology
noncomputable section
section comb
def spn (i : Fin 46) : Bool := decide (i.val < 23)
def gem (i : Fin 46) : Fin 23 := ⟨i.val % 23, by omega⟩
def ptc (s : Bool) (k : Fin 23) : Fin 46 := if s then ⟨k.val, by omega⟩ else ⟨k.val + 23, by omega⟩
@[simp] lemma spn_ptc : ∀ s k, spn (ptc s k) = s := by decide
@[simp] lemma gem_ptc : ∀ s k, gem (ptc s k) = k := by decide
lemma ptc_eq : ∀ i, ptc (spn i) (gem i) = i := by decide
lemma pext {i j} (a : spn i = spn j) (b : gem i = gem j) : i = j := by rw [← ptc_eq i, a, b, ptc_eq]
lemma sum_ptc (f : Fin 46 → ℝ) : ∑ i, f i = ∑ k, ∑ s, f (ptc s k) := by
  rw [← Fintype.sum_prod_type']; /-> ⊢ ∑ i, f i = ∑ x, f (ptc x.2 x.1) -/ exact Fintype.sum_equiv ⟨fun i => (gem i, spn i), fun p => ptc p.2 p.1, ptc_eq, fun p => by simp⟩ _ _ fun i => by simp [ptc_eq]
lemma spn_iff (i j) : spn i = spn j ↔ (i.val < 23 ↔ j.val < 23) := by simp [spn]
attribute [irreducible] spn gem ptc
variable {K : Type} [Fintype K] [DecidableEq K] (c : Fin 23 → K → ℝ)
def cfg (a : Fin 23 → K) (i : Fin 46) : Fin 23 × K := (gem i, a (gem i))
def CC (a : Fin 23 → K) : ℝ := ∏ k, c k (a k)
lemma exG : ∃ G : Finset (Equiv.Perm (Fin 46)), ∀ σ, σ ∈ G ↔ ∀ i, spn (σ i) = spn i :=
  (Set.toFinite {σ : Equiv.Perm (Fin 46) | ∀ i, spn (σ i) = spn i}).exists_finset
def SG : Finset (Equiv.Perm (Fin 46)) := exG.choose
lemma mem_SG {σ} : σ ∈ SG ↔ ∀ i, spn (σ i) = spn i := exG.choose_spec σ
lemma SG_inv {σ} (h : σ ∈ SG) : σ⁻¹ ∈ SG := mem_SG.2 fun i => by simpa using (mem_SG.1 h (σ⁻¹ i)).symm
lemma SG_swap {i j} (h : spn i = spn j) : Equiv.swap i j ∈ SG := mem_SG.2 fun k => by rw [Equiv.swap_apply_def]; /-> ⊢ spn (if k = i then j else if k = j then i else k) = spn k -/ split_ifs <;> simp_all
def cf (I : Fin 46 → Fin 23 × K) : ℝ := ∑ σ ∈ SG, ∑ a, if I ∘ σ = cfg a then sg σ * CC c a else 0
lemma cf_anti {σ} (h : σ ∈ SG) (I) : cf c (I ∘ σ) = sg σ * cf c I := by
  rw [cf, cf, mul_sum]; refine sum_equiv (Equiv.mulLeft σ) (fun τ => by simp [mem_SG, mem_SG.1 h]) fun τ _ => ?_
  --> τ : Equiv.Perm (Fin 46);  x✝ : τ ∈ SG
  --> ⊢ (∑ a, if (I ∘ ⇑σ) ∘ ⇑τ = cfg a then sg τ * CC c a else 0) = sg σ * ∑ a, if I ∘ ⇑((Equiv.mulLeft σ) τ) = cfg a then sg ((Equiv.mulLeft σ) τ) * CC c a else 0
  rw [mul_sum]; refine sum_congr rfl fun a _ => ?_
  --> a : Fin 23 → K;  x✝ : a ∈ univ  ⊢ (if (I ∘ ⇑σ) ∘ ⇑τ = cfg a then sg τ * CC c a else 0) = sg σ * …
  simp only [Equiv.coe_mulLeft, sg_mul, mul_ite, ← mul_assoc, sg_sq, one_mul, mul_zero, Equiv.Perm.coe_mul, Function.comp_assoc]
lemma cf_cfg (b) : cf c (cfg b) = CC c b := by
  have : ∀ σ ∈ SG, ∀ a, cfg b ∘ σ = cfg a ↔ σ = 1 ∧ a = b := fun σ h a => ⟨fun e => by
    --> σ : Equiv.Perm (Fin 46);  h : σ ∈ SG;  a : Fin 23 → K;  e : cfg b ∘ ⇑σ = cfg a  ⊢ σ = 1 ∧ a = b
    have : σ = 1 := Equiv.ext fun i => pext (mem_SG.1 h i) (congrArg Prod.fst (congrFun e i))
    exact ⟨this, funext fun k => by simpa [this, cfg] using (congrArg Prod.snd (congrFun e (ptc true k))).symm⟩, by rintro ⟨rfl, rfl⟩; /-> a : Fin 23 → K;  h : 1 ∈ SG  ⊢ cfg a ∘ ⇑1 = cfg a -/ rfl⟩
  have o : 1 ∈ SG := mem_SG.2 fun _ => rfl
  rw [cf, sum_eq_single_of_mem 1 o fun σ h n => sum_eq_zero fun a _ => if_neg fun e => n ((this σ h a).1 e).1, Fintype.sum_eq_single b fun a n => if_neg fun e => n ((this 1 o a).1 e).2]; /-> ⊢ (if cfg b ∘ ⇑1 = cfg b then sg 1 * CC c b else 0) = CC c b -/ simp
lemma cf_ne {I} (h : cf c I ≠ 0) {i j} (e : (I i).1 = (I j).1) : I i = I j ∧ (spn i = spn j → i = j) := by
  obtain ⟨σ, m, h⟩ := exists_ne_zero_of_sum_ne_zero h; obtain ⟨a, -, h⟩ := exists_ne_zero_of_sum_ne_zero h
  --> σ : Equiv.Perm (Fin 46);  m : σ ∈ SG;  h✝ : (∑ a, if I ∘ ⇑σ = cfg a then sg σ * CC c a else 0) ≠ 0
  --> a : Fin 23 → K;  h : (if I ∘ ⇑σ = cfg a then sg σ * CC c a else 0) ≠ 0
  have k : ∀ i, I (σ i) = cfg a i := congrFun (of_not_not fun n => h (if_neg n))
  obtain ⟨i, rfl⟩ := σ.surjective i; obtain ⟨j, rfl⟩ := σ.surjective j
  --> e : (I (σ i)).1 = (I (σ j)).1  ⊢ I (σ i) = I (σ j) ∧ (spn (σ i) = spn (σ j) → σ i = σ j)
  simp only [k, cfg, mem_SG.1 m] at e ⊢; /-> e : gem i = gem j  ⊢ (gem i, a (gem i)) = (gem j, a (gem j)) ∧ (spn i = spn j → σ i = σ j) -/ exact ⟨by rw [e], fun s => by rw [pext s e]⟩
lemma cf_sum (F : (Fin 46 → Fin 23 × K) → ℝ) (h : ∀ σ ∈ SG, ∀ I, F (I ∘ σ) = sg σ * F I) : ∑ I, cf c I * F I = SG.card * ∑ a, CC c a * F (cfg a) := by
  simp only [cf, sum_mul]; rw [sum_comm, ← nsmul_eq_mul, ← sum_const]; refine sum_congr rfl fun σ m => ?_; rw [sum_comm]; refine sum_congr rfl fun a _ => ?_
  --> σ : Equiv.Perm (Fin 46);  m : σ ∈ SG;  a : Fin 23 → K;  x✝ : a ∈ univ
  --> ⊢ ∑ x, (if x ∘ ⇑σ = cfg a then sg σ * CC c a else 0) * F x = CC c a * F (cfg a)
  have e : (cfg a ∘ ⇑σ⁻¹) ∘ σ = cfg a := by ext1; /-> x✝ : Fin 46  ⊢ ((cfg a ∘ ⇑σ⁻¹) ∘ ⇑σ) x✝ = cfg a x✝ -/ simp
  rw [Fintype.sum_eq_single (cfg a ∘ ⇑σ⁻¹) fun I n => by rw [if_neg fun e => n (by rw [← e]; ext1; simp), zero_mul], if_pos e, mul_right_comm, ← h σ m, e, mul_comm]
lemma cf_two {a i j q s} (n : i ≠ j) (h : cf c (Function.update (Function.update (cfg a) i q) j s) ≠ 0) :
    if gem i = gem j then q = s ∧ q.1 = gem i else (q = cfg a i ∧ s = cfg a j) ∨ (spn i = spn j ∧ q = cfg a j ∧ s = cfg a i) := by
  generalize eI : Function.update (Function.update (cfg a) i q) j s = I at h
  --> I : Fin 46 → Fin 23 × K;  eI : Function.update (Function.update (cfg a) i q) j s = I;  h : cf c I ≠ 0
  have hm : ∀ m, m ≠ i → m ≠ j → I m = cfg a m := fun m x y => by simp [← eI, x, y]
  rw [show q = I i by simp [← eI, n], show s = I j by simp [← eI]]
  --> ⊢ if gem i = gem j then I i = I j ∧ (I i).1 = gem i else I i = cfg a i ∧ I j = cfg a j ∨ spn i = spn j ∧ I i = cfg a j ∧ I j = cfg a i
  have A : ∀ p, p = i ∨ p = j → (spn p = spn i ∧ (I p).1 = gem i) ∨ (spn p = spn j ∧ (I p).1 = gem j) := fun p o => by
    --> p : Fin 46;  o : p = i ∨ p = j  ⊢ spn p = spn i ∧ (I p).1 = gem i ∨ spn p = spn j ∧ (I p).1 = gem j
    by_contra x
    --> x : ¬(spn p = spn i ∧ (I p).1 = gem i ∨ spn p = spn j ∧ (I p).1 = gem j)  ⊢ False
    have u : ptc (spn p) (I p).1 ≠ i := fun e => x (.inl (by simp [← e]))
    have v : ptc (spn p) (I p).1 ≠ j := fun e => x (.inr (by simp [← e]))
    have := (cf_ne c h (i := ptc (spn p) (I p).1) (j := p) (by simp [hm _ u v, cfg])).2 (by simp)
    --> this : ptc (spn p) (I p).1 = p
    rw [this] at u v; /-> u : p ≠ i;  v : p ≠ j -/ tauto
  have x := A i (.inl rfl); have y := A j (.inr rfl)
  --> x : spn i = spn i ∧ (I i).1 = gem i ∨ spn i = spn j ∧ (I i).1 = gem j
  --> y : spn j = spn i ∧ (I j).1 = gem i ∨ spn j = spn j ∧ (I j).1 = gem j
  split_ifs with e
  --> e : gem i = gem j  ⊢ I i = I j ∧ (I i).1 = gem i
  · exact ⟨(cf_ne c h (by grind)).1, by grind⟩
  --> e : ¬gem i = gem j  ⊢ I i = cfg a i ∧ I j = cfg a j ∨ spn i = spn j ∧ I i = cfg a j ∧ I j = cfg a i
  have B : ∀ p r, r = i ∨ r = j → (I p).1 = gem r → I p = cfg a r := fun p r o w => by
    --> p r : Fin 46;  o : r = i ∨ r = j;  w : (I p).1 = gem r  ⊢ I p = cfg a r
    have : ∀ t, t = i ∨ t = j → ptc (!spn r) (gem r) ≠ t := fun t o' z => by
      --> t : Fin 46;  o' : t = i ∨ t = j;  z : ptc (!spn r) (gem r) = t  ⊢ False
      have u := congrArg spn z; have v := congrArg gem z; simp only [spn_ptc, gem_ptc] at u v; /-> u : (!spn r) = spn t;  v : gem r = gem t -/ grind
    have k := hm _ (this i (.inl rfl)) (this j (.inr rfl))
    --> k : I (ptc (!spn r) (gem r)) = cfg a (ptc (!spn r) (gem r))
    rw [(cf_ne c h (i := p) (j := ptc (!spn r) (gem r)) (by simp [k, cfg, w])).1, k]; /-> ⊢ cfg a (ptc (!spn r) (gem r)) = cfg a r -/ simp [cfg]
  have z := fun e => (cf_ne c h (i := i) (j := j) e).2
  --> z : (I i).1 = (I j).1 → spn i = spn j → i = j
  rcases x with x | x <;> rcases y with y | y
  --> x : spn i = spn i ∧ (I i).1 = gem i;  y : spn j = spn i ∧ (I j).1 = gem i
  · exact (n (z (x.2.trans y.2.symm) y.1.symm)).elim
  --> x : spn i = spn i ∧ (I i).1 = gem i;  y : spn j = spn j ∧ (I j).1 = gem j
  · exact .inl ⟨B _ _ (.inl rfl) x.2, B _ _ (.inr rfl) y.2⟩
  --> x : spn i = spn j ∧ (I i).1 = gem j;  y : spn j = spn i ∧ (I j).1 = gem i
  · exact .inr ⟨x.1, B _ _ (.inr rfl) x.2, B _ _ (.inl rfl) y.2⟩
  --> x : spn i = spn j ∧ (I i).1 = gem j;  y : spn j = spn j ∧ (I j).1 = gem j
  · exact (n (z (x.2.trans y.2.symm) x.1)).elim
lemma cf_one {a i q} (h : cf c (Function.update (cfg a) i q) ≠ 0) : q = cfg a i := by
  have n : i ≠ ptc (!spn i) (gem i) := fun e => by simpa using congrArg spn e
  have := cf_two c (a := a) (q := q) (s := Function.update (cfg a) i q (ptc (!spn i) (gem i))) n (by rwa [Function.update_eq_self])
  --> this : if gem i = gem (ptc (!spn i) (gem i)) then q = Function.update (cfg a) i q (ptc (!spn i) (gem i)) ∧ q.1 = gem i else q = cfg a i ∧ Function.update (cfg a) i q (ptc (!spn i) (gem i)) = cfg a (ptc (!spn i) (gem i)) ∨ spn i = spn (ptc (!spn i) (gem i)) ∧ q = cfg a (ptc (!spn i) (gem i)) ∧ Function.update (cfg a) i q (ptc (!spn i) (gem i)) = cfg a i
  simp only [gem_ptc, if_true, Function.update_of_ne n.symm] at this; rw [this.1]; /-> this : q = cfg a (ptc (!spn i) (gem i)) ∧ q.1 = gem i  ⊢ cfg a (ptc (!spn i) (gem i)) = cfg a i -/ simp [cfg]
variable (hc : ∀ k, ∑ a, c k a ^ 2 = 1)
include hc
lemma marg (S : Finset (Fin 23)) (f : Fin 23 → K → ℝ) : ∑ a : Fin 23 → K, (∏ k ∈ S, f k (a k)) * ∏ k ∈ Sᶜ, c k (a k) ^ 2 = ∏ k ∈ S, ∑ b, f k b := by
  have := Fintype.prod_sum fun k b => if k ∈ S then f k b else c k b ^ 2
  --> this : (∏ i, ∑ j, if i ∈ S then f i j else c i j ^ 2) = ∑ x, ∏ i, if i ∈ S then f i (x i) else c i (x i) ^ 2
  simp only [← prod_mul_prod_compl S] at this
  --> this : ((∏ i ∈ S, …) * ∏ i ∈ Sᶜ, ∑ j, if i ∈ S then f i j else c i j ^ 2) = ∑ x, (∏ i ∈ S, …) * ∏ i ∈ Sᶜ, if i ∈ S then f i (x i) else c i (x i) ^ 2
  refine Eq.trans (sum_congr rfl fun a _ => ?_) (this.symm.trans ?_)
  --> a : Fin 23 → K;  x✝ : a ∈ univ
  --> ⊢ … = (∏ i ∈ S, if i ∈ S then f i (a i) else c i (a i) ^ 2) * ∏ i ∈ Sᶜ, if i ∈ S then f i (a i) else c i (a i) ^ 2
  · congr 1 <;> exact prod_congr rfl fun k m => by simp_all
  --> ⊢ ((∏ i ∈ S, ∑ j, if i ∈ S then f i j else c i j ^ 2) * ∏ i ∈ Sᶜ, ∑ j, if i ∈ S then f i j else c i j ^ 2) = ∏ k ∈ S, ∑ b, f k b
  · rw [prod_eq_one (s := Sᶜ) fun k m => by simp only [if_neg (mem_compl.1 m), hc], mul_one]; /-> ⊢ (∏ i ∈ S, ∑ j, if i ∈ S then f i j else c i j ^ 2) = ∏ k ∈ S, ∑ b, f k b -/ exact prod_congr rfl fun k m => by simp only [if_pos m]
lemma marg1 (k) (f : K → ℝ) : ∑ a, CC c a ^ 2 * f (a k) = ∑ b, c k b ^ 2 * f b := by
  have := marg c hc {k} fun k b => c k b ^ 2 * f b
  --> this : ∑ a, (∏ k ∈ {k}, c k (a k) ^ 2 * f (a k)) * ∏ k ∈ {k}ᶜ, c k (a k) ^ 2 = ∏ k ∈ {k}, ∑ b, c k b ^ 2 * f b
  simp only [prod_singleton] at this; rw [← this]; refine sum_congr rfl fun a _ => ?_
  --> this : ∑ x, c k (x k) ^ 2 * f (x k) * ∏ k ∈ {k}ᶜ, c k (x k) ^ 2 = ∑ b, c k b ^ 2 * f b
  --> a : Fin 23 → K;  x✝ : a ∈ univ
  --> ⊢ CC c a ^ 2 * f (a k) = c k (a k) ^ 2 * f (a k) * ∏ k ∈ {k}ᶜ, c k (a k) ^ 2
  rw [CC, ← prod_pow, ← prod_mul_prod_compl {k}, prod_singleton]; /-> ⊢ (c k (a k) ^ 2 * ∏ i ∈ {k}ᶜ, c i (a i) ^ 2) * f (a k) = c k (a k) ^ 2 * f (a k) * ∏ k ∈ {k}ᶜ, c k (a k) ^ 2 -/ ring
lemma marg2 {k l} (n : k ≠ l) (f : K → K → ℝ) : ∑ a, CC c a ^ 2 * f (a k) (a l) = ∑ b, ∑ d, c k b ^ 2 * c l d ^ 2 * f b d := by
  have := fun b => marg c hc {k, l} fun m x => c m x ^ 2 * if m = k then (if x = b then 1 else 0) else f b x
  --> this : ∀ (b : K), ∑ a, (∏ k_1 ∈ {k, l}, c k_1 (a k_1) ^ 2 * if k_1 = k then if a k_1 = b then 1 else 0 else f b (a k_1)) * ∏ k ∈ {k, l}ᶜ, c k (a k) ^ 2 = ∏ k_1 ∈ {k, l}, ∑ b_1, c k_1 b_1 ^ 2 * if k_1 = k then if b_1 = b then 1 else 0 else f b b_1
  simp only [prod_pair n, if_true, if_neg n.symm] at this
  --> this : ∀ (b : K), ∑ x, (c k (x k) ^ 2 * if x k = b then 1 else 0) * (c l (x l) ^ 2 * f b (x l)) * ∏ k ∈ {k, l}ᶜ, c k (x k) ^ 2 = (∑ x, c k x ^ 2 * if x = b then 1 else 0) * ∑ x, c l x ^ 2 * f b x
  refine Eq.trans ?_ ((sum_congr (s₁ := univ) rfl fun b _ => this b).trans (by simp [mul_sum, mul_assoc]))
  --> ⊢ ∑ a, CC c a ^ 2 * f (a k) (a l) = ∑ b, ∑ x, (c k (x k) ^ 2 * if x k = b then 1 else 0) * (c l (x l) ^ 2 * f b (x l)) * ∏ k ∈ {k, l}ᶜ, c k (x k) ^ 2
  rw [sum_comm]; refine sum_congr rfl fun a _ => ?_
  --> a : Fin 23 → K;  x✝ : a ∈ univ
  --> ⊢ CC c a ^ 2 * f (a k) (a l) = ∑ x, (c k (a k) ^ 2 * if a k = x then 1 else 0) * (c l (a l) ^ 2 * f x (a l)) * ∏ k ∈ {k, l}ᶜ, c k (a k) ^ 2
  rw [CC, ← prod_pow, ← prod_mul_prod_compl {k, l}, prod_pair n]; simp; /-> ⊢ (c k (a k) ^ 2 * c l (a l) ^ 2 * ∏ x ∈ {l}ᶜ.erase k, c x (a x) ^ 2) * f (a k) (a l) = c k (a k) ^ 2 * (c l (a l) ^ 2 * f (a k) (a l)) * ∏ x ∈ {l}ᶜ.erase k, c x (a x) ^ 2 -/ ring
lemma cf_norm : ∑ I, cf c I * cf c I = SG.card := by
  rw [cf_sum c _ fun σ m => cf_anti c m]; have := marg c hc ∅ fun _ _ => 1
  --> this : ∑ a, (∏ k ∈ ∅, 1) * ∏ k ∈ ∅ᶜ, c k (a k) ^ 2 = ∏ k ∈ ∅, ∑ b, 1
  --> ⊢ ↑(#SG) * ∑ a, CC c a * cf c (cfg a) = ↑(#SG)
  simp only [prod_empty, one_mul, compl_empty, prod_pow] at this; /-> this : ∑ a, (∏ x, c x (a x)) ^ 2 = 1 -/ simp only [cf_cfg, ← pow_two, CC, this, mul_one]
lemma cf_E1 (M : Fin 23 × K → Fin 23 × K → ℝ) : ∑ i, ∑ I, cf c I * ∑ q, cf c (Function.update I i q) * M (I i) q = SG.card * (2 * ∑ k, ∑ a, c k a ^ 2 * M (k, a) (k, a)) := by
  rw [sum_comm]; simp only [← mul_sum]
  --> ⊢ ∑ x, cf c x * ∑ i, ∑ q, cf c (Function.update x i q) * M (x i) q = …
  rw [cf_sum c _ fun σ m I => by
    --> σ : Equiv.Perm (Fin 46);  m : σ ∈ SG;  I : Fin 46 → Fin 23 × K
    --> ⊢ ∑ i, ∑ q, cf c (Function.update (I ∘ ⇑σ) i q) * M ((I ∘ ⇑σ) i) q = sg σ * ∑ i, ∑ q, cf c (Function.update I i q) * M (I i) q
    rw [mul_sum]; refine Fintype.sum_equiv σ _ _ fun i => ?_
    --> i : Fin 46  ⊢ … = sg σ * ∑ q, cf c (Function.update I (σ i) q) * M (I (σ i)) q
    simp only [← Function.update_comp_eq_of_injective _ σ.injective, cf_anti c m, mul_sum, mul_assoc, Function.comp_apply]]
  --> ⊢ ↑(#SG) * ∑ a, CC c a * ∑ i, ∑ q, cf c (Function.update (cfg a) i q) * M (cfg a i) q = …
  congr 1; simp only [mul_sum _ _ (CC c _)]; rw [sum_comm, sum_ptc, mul_sum]; refine sum_congr rfl fun k _ => ?_
  --> k : Fin 23;  x✝ : k ∈ univ
  --> ⊢ ∑ s, ∑ x, ∑ i, CC c x * (cf c (Function.update (cfg x) (ptc s k) i) * M (cfg x (ptc s k)) i) = 2 * ∑ a, c k a ^ 2 * M (k, a) (k, a)
  rw [← marg1 c hc, two_mul, ← Fintype.sum_bool fun _ => _]; refine sum_congr rfl fun s _ => sum_congr rfl fun a _ => ?_
  --> s : Bool;  x✝¹ : s ∈ univ;  a : Fin 23 → K;  x✝ : a ∈ univ
  --> ⊢ ∑ i, CC c a * (cf c (Function.update (cfg a) (ptc s k) i) * M (cfg a (ptc s k)) i) = CC c a ^ 2 * M (k, a k) (k, a k)
  rw [Fintype.sum_eq_single (cfg a (ptc s k)) fun q n => by rw [of_not_not (mt (cf_one c) n)]; ring, Function.update_eq_self, cf_cfg]; simp only [cfg, gem_ptc]; /-> ⊢ CC c a * (CC c a * M (k, a k) (k, a k)) = CC c a ^ 2 * M (k, a k) (k, a k) -/ ring
lemma cf_E2 (M : Fin 23 × K → Fin 23 × K → Fin 23 × K → Fin 23 × K → ℝ) :
    ∑ i, ∑ j ∈ univ.erase i, ∑ I, cf c I * ∑ q : (Fin 23 × K) × (Fin 23 × K), cf c (Function.update (Function.update I i q.1) j q.2) * M (I i) q.1 (I j) q.2 =
    SG.card * (2 * ∑ k, ∑ l, if k = l then ∑ a, ∑ b, c k a * c k b * M (k, a) (k, b) (k, a) (k, b)
      else ∑ a, ∑ b, c k a ^ 2 * c l b ^ 2 * (2 * M (k, a) (k, a) (l, b) (l, b) - M (k, a) (l, b) (l, b) (k, a))) := by
  rw [(sum_congr rfl fun _ _ => sum_comm).trans sum_comm]; simp only [← mul_sum]
  --> ⊢ ∑ x, cf c x * ∑ i, ∑ i_1 ∈ univ.erase i, ∑ q, cf c (Function.update (Function.update x i q.1) i_1 q.2) * M (x i) q.1 (x i_1) q.2 = …
  rw [cf_sum c _ fun σ m I => by
    --> σ : Equiv.Perm (Fin 46);  m : σ ∈ SG;  I : Fin 46 → Fin 23 × K
    --> ⊢ ∑ i, ∑ i_1 ∈ univ.erase i, ∑ q, cf c (Function.update (Function.update (I ∘ ⇑σ) i q.1) i_1 q.2) * M ((I ∘ ⇑σ) i) q.1 ((I ∘ ⇑σ) i_1) q.2 = sg σ * ∑ i, ∑ i_1 ∈ univ.erase i, ∑ q, cf c (Function.update (Function.update I i q.1) i_1 q.2) * M (I i) q.1 (I i_1) q.2
    rw [mul_sum]; refine Fintype.sum_equiv σ _ _ fun i => ?_; rw [mul_sum]; refine sum_equiv σ (by simp) fun j _ => ?_
    --> i j : Fin 46;  x✝ : j ∈ univ.erase i
    --> ⊢ ∑ q, cf c (Function.update (Function.update (I ∘ ⇑σ) i q.1) j q.2) * M ((I ∘ ⇑σ) i) q.1 ((I ∘ ⇑σ) j) q.2 = sg σ * ∑ q, cf c (Function.update (Function.update I (σ i) q.1) (σ j) q.2) * M (I (σ i)) q.1 (I (σ j)) q.2
    simp only [← Function.update_comp_eq_of_injective _ σ.injective, cf_anti c m, mul_sum, mul_assoc, Function.comp_apply]]
  --> ⊢ ↑(#SG) * ∑ a, CC c a * ∑ i, ∑ i_1 ∈ univ.erase i, ∑ q, cf c (Function.update (Function.update (cfg a) i q.1) i_1 q.2) * M (cfg a i) q.1 (cfg a i_1) q.2 = …
  congr 1
  --> ⊢ ∑ a, CC c a * ∑ i, ∑ i_1 ∈ univ.erase i, ∑ q, cf c (Function.update (Function.update (cfg a) i q.1) i_1 q.2) * M (cfg a i) q.1 (cfg a i_1) q.2 = 2 * ∑ k, ∑ l, if k = l then ∑ a, ∑ b, c k a * c k b * M (k, a) (k, b) (k, a) (k, b) else ∑ a, ∑ b, c k a ^ 2 * c l b ^ 2 * (2 * M (k, a) (k, a) (l, b) (l, b) - M (k, a) (l, b) (l, b) (k, a))
  have key : ∀ i j, i ≠ j → ∑ a, CC c a * ∑ q : (Fin 23 × K) × (Fin 23 × K), cf c (Function.update (Function.update (cfg a) i q.1) j q.2) * M (cfg a i) q.1 (cfg a j) q.2 =
      if gem i = gem j then ∑ a, ∑ b, c (gem i) a * c (gem i) b * M (gem i, a) (gem i, b) (gem i, a) (gem i, b)
      else ∑ a, ∑ b, c (gem i) a ^ 2 * c (gem j) b ^ 2 * (M (gem i, a) (gem i, a) (gem j, b) (gem j, b) - if spn i = spn j then M (gem i, a) (gem j, b) (gem j, b) (gem i, a) else 0) := fun i j n => by
    --> i j : Fin 46;  n : i ≠ j
    --> ⊢ ∑ a, CC c a * ∑ q, cf c (Function.update (Function.update (cfg a) i q.1) j q.2) * M (cfg a i) q.1 (cfg a j) q.2 = if gem i = gem j then ∑ a, ∑ b, c (gem i) a * c (gem i) b * M (gem i, a) (gem i, b) (gem i, a) (gem i, b) else ∑ a, ∑ b, c (gem i) a ^ 2 * c (gem j) b ^ 2 * (M (gem i, a) (gem i, a) (gem j, b) (gem j, b) - if spn i = spn j then M (gem i, a) (gem j, b) (gem j, b) (gem i, a) else 0)
    split
    --> h✝ : gem i = gem j
    --> ⊢ ∑ a, CC c a * ∑ q, cf c (Function.update (Function.update (cfg a) i q.1) j q.2) * M (cfg a i) q.1 (cfg a j) q.2 = ∑ a, ∑ b, c (gem i) a * c (gem i) b * M (gem i, a) (gem i, b) (gem i, a) (gem i, b)
    next e =>
      --> e : gem i = gem j
      have := marg c hc {gem i} fun k a => ∑ b, c k a * c k b * M (k, a) (k, b) (k, a) (k, b)
      --> this : ∑ a, (∏ k ∈ {gem i}, ∑ b, c k (a k) * c k b * M (k, a k) (k, b) (k, a k) (k, b)) * ∏ k ∈ {gem i}ᶜ, c k (a k) ^ 2 = ∏ k ∈ {gem i}, ∑ b, ∑ b_1, c k b * c k b_1 * M (k, b) (k, b_1) (k, b) (k, b_1)
      simp only [prod_singleton] at this; rw [← this]; refine sum_congr rfl fun a _ => ?_
      --> this : ∑ x, (∑ b, c (gem i) (x (gem i)) * c (gem i) b * M (gem i, x (gem i)) (gem i, b) (gem i, x (gem i)) (gem i, b)) * ∏ k ∈ {gem i}ᶜ, c k (x k) ^ 2 = ∑ b, ∑ b_1, c (gem i) b * c (gem i) b_1 * M (gem i, b) (gem i, b_1) (gem i, b) (gem i, b_1)
      --> a : Fin 23 → K;  x✝ : a ∈ univ
      --> ⊢ … = (∑ b, c (gem i) (a (gem i)) * c (gem i) b * M (gem i, a (gem i)) (gem i, b) (gem i, a (gem i)) (gem i, b)) * ∏ k ∈ {gem i}ᶜ, c k (a k) ^ 2
      rw [mul_sum, sum_mul]; symm
      --> ⊢ ∑ i_1, c (gem i) (a (gem i)) * c (gem i) i_1 * M (gem i, a (gem i)) (gem i, i_1) (gem i, a (gem i)) (gem i, i_1) * ∏ k ∈ {gem i}ᶜ, c k (a k) ^ 2 = ∑ i_1, CC c a * (cf c (Function.update (Function.update (cfg a) i i_1.1) j i_1.2) * M (cfg a i) i_1.1 (cfg a j) i_1.2)
      refine Fintype.sum_of_injective (fun b => ((gem i, b), (gem i, b))) (fun _ _ => by simp) _ _ (fun q m => ?_) fun b => ?_
      --> q : (Fin 23 × K) × Fin 23 × K;  m : q ∉ Set.range fun b => ((gem i, b), gem i, b)
      --> ⊢ CC c a * (cf c (Function.update (Function.update (cfg a) i q.1) j q.2) * M (cfg a i) q.1 (cfg a j) q.2) = 0
      · rw [of_not_not (a := cf c _ = 0) fun z => m (by have := cf_two c n z; rw [if_pos e] at this; exact ⟨q.1.2, by grind⟩)]; /-> ⊢ CC c a * (0 * M (cfg a i) q.1 (cfg a j) q.2) = 0 -/ ring
      --> b : K
      --> ⊢ c (gem i) (a (gem i)) * c (gem i) b * M (gem i, a (gem i)) (gem i, b) (gem i, a (gem i)) (gem i, b) * ∏ k ∈ {gem i}ᶜ, c k (a k) ^ 2 = CC c a * (cf c (Function.update (Function.update (cfg a) i ((gem i, b), gem i, b).1) j ((gem i, b), gem i, b).2) * M (cfg a i) ((gem i, b), gem i, b).1 (cfg a j) ((gem i, b), gem i, b).2)
      rw [show Function.update (Function.update (cfg a) i (gem i, b)) j (gem i, b) = cfg (Function.update a (gem i) b) from funext fun m => by
        --> m : Fin 46
        --> ⊢ Function.update (Function.update (cfg a) i (gem i, b)) j (gem i, b) m = cfg (Function.update a (gem i) b) m
        have x := @pext m i; have y := @pext m j; have z := @pext i j
        --> x : spn m = spn i → gem m = gem i → m = i;  y : spn m = spn j → gem m = gem j → m = j
        --> z : spn i = spn j → gem i = gem j → i = j
        have w := (by decide : ∀ a b c : Bool, a = b ∨ a = c ∨ b = c) (spn m) (spn i) (spn j)
        --> w : spn m = spn i ∨ spn m = spn j ∨ spn i = spn j
        clear this; simp only [Function.update_apply, cfg]; grind, cf_cfg]
      --> ⊢ … = CC c a * (CC c (Function.update a (gem i) b) * …)
      simp only [CC, ← prod_mul_prod_compl {gem i}, prod_singleton, Function.update_self, cfg, ← e, prod_pow]
      --> ⊢ … * (∏ x ∈ {gem i}ᶜ, c x (a x)) ^ 2 = (c (gem i) (a (gem i)) * ∏ x ∈ {gem i}ᶜ, c x (a x)) * ((c (gem i) b * ∏ k ∈ {gem i}ᶜ, c k (Function.update a (gem i) b k)) * M (gem i, a (gem i)) (gem i, b) (gem i, a (gem i)) (gem i, b))
      rw [prod_congr rfl (f := fun k => c k (Function.update a (gem i) b k)) (g := fun k => c k (a k)) fun k m => by rw [Function.update_of_ne (by simpa using m)]]; /-> ⊢ … = … * ((c (gem i) b * ∏ k ∈ {gem i}ᶜ, c k (a k)) * …) -/ ring
    --> h✝ : ¬gem i = gem j
    --> ⊢ ∑ a, CC c a * ∑ q, cf c (Function.update (Function.update (cfg a) i q.1) j q.2) * M (cfg a i) q.1 (cfg a j) q.2 = ∑ a, ∑ b, c (gem i) a ^ 2 * c (gem j) b ^ 2 * (M (gem i, a) (gem i, a) (gem j, b) (gem j, b) - if spn i = spn j then M (gem i, a) (gem j, b) (gem j, b) (gem i, a) else 0)
    next e =>
      --> e : ¬gem i = gem j
      rw [← marg2 c hc e]; refine sum_congr rfl fun a _ => ?_
      --> a : Fin 23 → K;  x✝ : a ∈ univ
      --> ⊢ … = CC c a ^ 2 * (M (gem i, a (gem i)) (gem i, a (gem i)) (gem j, a (gem j)) (gem j, a (gem j)) - if spn i = spn j then M (gem i, a (gem i)) (gem j, a (gem j)) (gem j, a (gem j)) (gem i, a (gem i)) else 0)
      rw [Fintype.sum_eq_add (cfg a i, cfg a j) (cfg a j, cfg a i) (by simp [cfg, e]) fun q m => by
        --> q : (Fin 23 × K) × Fin 23 × K;  m : q ≠ (cfg a i, cfg a j) ∧ q ≠ (cfg a j, cfg a i)
        --> ⊢ cf c (Function.update (Function.update (cfg a) i q.1) j q.2) * M (cfg a i) q.1 (cfg a j) q.2 = 0
        rw [of_not_not (a := cf c _ = 0) fun z => by have := cf_two c n z; rw [if_neg e] at this; grind, zero_mul]]
      --> ⊢ CC c a * (cf c (Function.update (Function.update (cfg a) i (cfg a i, cfg a j).1) j (cfg a i, cfg a j).2) * M (cfg a i) (cfg a i, cfg a j).1 (cfg a j) (cfg a i, cfg a j).2 + cf c (Function.update (Function.update (cfg a) i (cfg a j, cfg a i).1) j (cfg a j, cfg a i).2) * M (cfg a i) (cfg a j, cfg a i).1 (cfg a j) (cfg a j, cfg a i).2) = …
      simp only [Function.update_eq_self, cf_cfg]; split_ifs with s
      --> s : spn i = spn j
      --> ⊢ CC c a * (CC c a * M (cfg a i) (cfg a i) (cfg a j) (cfg a j) + cf c (Function.update (Function.update (cfg a) i (cfg a j)) j (cfg a i)) * M (cfg a i) (cfg a j) (cfg a j) (cfg a i)) = CC c a ^ 2 * (… - …)
      · rw [Function.update_comm n, ← Equiv.comp_swap_eq_update, cf_anti c (SG_swap s), sg_swap n, cf_cfg]; simp only [cfg]; /-> ⊢ CC c a * (CC c a * … + -1 * CC c a * …) = CC c a ^ 2 * (M (gem i, a (gem i)) (gem i, a (gem i)) (gem j, a (gem j)) (gem j, a (gem j)) - M (gem i, a (gem i)) (gem j, a (gem j)) (gem j, a (gem j)) (gem i, a (gem i))) -/ ring
      --> s : ¬spn i = spn j
      --> ⊢ CC c a * (CC c a * M (cfg a i) (cfg a i) (cfg a j) (cfg a j) + cf c (Function.update (Function.update (cfg a) i (cfg a j)) j (cfg a i)) * M (cfg a i) (cfg a j) (cfg a j) (cfg a i)) = CC c a ^ 2 * (… - 0)
      · rw [of_not_not (a := cf c _ = 0) fun z => by have := cf_two c n z; simp [e, s, cfg] at this]; simp only [cfg]; /-> ⊢ CC c a * (CC c a * … + 0 * M (gem i, a (gem i)) (gem j, a (gem j)) (gem j, a (gem j)) (gem i, a (gem i))) = CC c a ^ 2 * (M (gem i, a (gem i)) (gem i, a (gem i)) (gem j, a (gem j)) (gem j, a (gem j)) - 0) -/ ring
  rw [sum_congr rfl fun a _ => (mul_sum _ _ _).trans (sum_congr rfl fun _ _ => mul_sum _ _ _), sum_comm, sum_congr rfl fun i _ => sum_comm.trans (sum_congr rfl fun j m => key i j (ne_of_mem_erase m).symm)]
  --> ⊢ (∑ i, ∑ j ∈ univ.erase i, if gem i = gem j then ∑ a, ∑ b, c (gem i) a * c (gem i) b * M (gem i, a) (gem i, b) (gem i, a) (gem i, b) else ∑ a, ∑ b, c (gem i) a ^ 2 * c (gem j) b ^ 2 * (M (gem i, a) (gem i, a) (gem j, b) (gem j, b) - if spn i = spn j then M (gem i, a) (gem j, b) (gem j, b) (gem i, a) else 0)) = …
  simp only [← filter_ne', sum_filter, sum_ptc]; rw [mul_sum]; refine sum_congr rfl fun k _ => ?_; rw [sum_comm, mul_sum]; refine sum_congr rfl fun l _ => ?_
  --> k : Fin 23;  x✝¹ : k ∈ univ;  l : Fin 23;  x✝ : l ∈ univ  ⊢ (long)
  have : ∀ s t, ptc s l = ptc t k ↔ s = t ∧ k = l := fun s t => ⟨fun e => ⟨by simpa using congrArg spn e, by simpa using (congrArg gem e).symm⟩, by rintro ⟨rfl, rfl⟩; /-> s : Bool  ⊢ ptc s k = ptc s k -/ rfl⟩
  simp only [ne_eq, this, gem_ptc, spn_ptc, Fintype.sum_bool]
  by_cases e : k = l <;> simp [e]; ring; simp only [mul_sum, ← sum_add_distrib]; /-> e : ¬k = l  ⊢ (long) -/ sring
end comb

section ana
variable {n : ℕ} {O : Type} [Fintype O] [DecidableEq O] {φ : O → Space → ℝ} (ho : ∀ p q, HI (fun v => φ p v * φ q v) (if p = q then 1 else 0)) (c : (Fin (n+2) → O) → ℝ)
def wf (φ : O → Space → ℝ) (c : (Fin (n+2) → O) → ℝ) (x : Fin (n+2) → Space) : ℝ := ∑ I, c I * ∏ m, φ (I m) (x m)
def wf1 (φ f : O → Space → ℝ) (c : (Fin (n+2) → O) → ℝ) (i : Fin (n+2)) (x : Fin (n+2) → Space) : ℝ := ∑ I, c I * (f (I i) (x i) * ∏ m ∈ univ.erase i, φ (I m) (x m))
lemma wf1_self (i x) : wf1 φ φ c i x = wf φ c x := sum_congr rfl fun I _ => by rw [mul_prod_erase _ (fun m => φ (I m) (x m)) (mem_univ i)]
lemma wf_deriv (h : ∀ p, Nice (φ p)) (i k x) : fderiv ℝ (wf φ c) x (Pi.single i (EuclideanSpace.single k 1)) = wf1 φ (fun p => pd k (φ p)) c i x := by
  have d : ∀ p m, HasFDerivAt (fun x : Fin (n+2) → Space => φ p (x m)) ((fderiv ℝ (φ p) (x m)).comp (ContinuousLinearMap.proj m)) x := fun p m =>
    ((h p).df (x m)).hasFDerivAt.comp x (hasFDerivAt_apply (𝕜 := ℝ) m x)
  have := HasFDerivAt.fun_sum (u := univ) fun (I : Fin (n+2) → O) _ => (HasFDerivAt.finset_prod (u := univ) fun m _ => d (I m) m).const_mul (c I)
  --> this : HasFDerivAt (fun y => ∑ i, c i * ∏ i_1, φ (i i_1) (y i_1)) (∑ i, c i • ∑ i_1, (∏ j ∈ univ.erase i_1, φ (i j) (x j)) • fderiv ℝ (φ (i i_1)) (x i_1) ∘SL ContinuousLinearMap.proj i_1) x
  unfold wf; rw [this.fderiv, ContinuousLinearMap.sum_apply]; refine sum_congr rfl fun I _ => ?_
  --> I : Fin (n + 2) → O;  x✝ : I ∈ univ
  --> ⊢ (c I • ∑ i, (∏ j ∈ univ.erase i, φ (I j) (x j)) • fderiv ℝ (φ (I i)) (x i) ∘SL ContinuousLinearMap.proj i) … = c I * ((fun p => pd k (φ p)) (I i) (x i) * ∏ m ∈ univ.erase i, φ (I m) (x m))
  rw [ContinuousLinearMap.smul_apply, ContinuousLinearMap.sum_apply, Fintype.sum_eq_single i fun m e => by simp [e]]; /-> ⊢ c I • ((∏ j ∈ univ.erase i, φ (I j) (x j)) • …) … = … -/ simp [pd, mul_comm]
include ho
lemma wf_norm : HI (fun x => wf φ c x ^ 2) (∑ I, c I * c I) :=
  (HI.sum univ fun I => HI.sum univ fun J => (HI.pi fun m => ho (I m) (J m)).cmul (c I * c J)).congr (fun x => by simp only [wf, pow_two, sms, prod_mul_distrib]; /-> ⊢ ∑ x_1, ∑ x_2, c x_1 * c x_2 * ((∏ x_3, φ (x_1 x_3) (x x_3)) * ∏ x_3, φ (x_2 x_3) (x x_3)) = ∑ i, ∑ j, (c i * ∏ m, φ (i m) (x m)) * (c j * ∏ m, φ (j m) (x m)) -/ sring)
    (by simp [prod_boole, ← funext_iff])
lemma wf_one {f : O → Space → ℝ} {w : Space → ℝ} {M : O → O → ℝ} (h : ∀ p q, HI (fun v => f p v * f q v * w v) (M p q)) (i) :
    HI (fun x => w (x i) * wf1 φ f c i x ^ 2) (∑ I, c I * ∑ q, c (Function.update I i q) * M (I i) q) := by
  have e : ∀ a b : Fin (n+2) → ℝ, ∏ m, (if m = i then a m else b m) = a i * ∏ m ∈ univ.erase i, b m := fun a b => by
    --> a b : Fin (n + 2) → ℝ  ⊢ (∏ m, if m = i then a m else b m) = a i * ∏ m ∈ univ.erase i, b m
    rw [← mul_prod_erase _ _ (mem_univ i), if_pos rfl]; congr 1; /-> ⊢ (∏ x ∈ univ.erase i, if x = i then a x else b x) = ∏ m ∈ univ.erase i, b m -/ exact prod_congr rfl fun m l => if_neg (ne_of_mem_erase l)
  refine (HI.sum univ fun I => HI.sum univ fun J => (HI.pi (f := fun m v => if m = i then f (I m) v * f (J m) v * w v else φ (I m) v * φ (J m) v)
    (v := fun m => if m = i then M (I m) (J m) else if I m = J m then 1 else 0) fun m => by
      --> I J : Fin (n + 2) → O;  m : Fin (n + 2)
      --> ⊢ HI (fun v => if m = i then f (I m) v * f (J m) v * w v else φ (I m) v * φ (J m) v) (if m = i then M (I m) (J m) else if I m = J m then 1 else 0)
      by_cases e : m = i; simpa only [if_pos e] using h _ _; simpa only [if_neg e] using ho _ _).cmul (c I * c J)).congr (fun x => ?_) (sum_congr rfl fun I _ => ?_)
  --> x : Fin (n + 2) → Space
  --> ⊢ (∑ i_1, ∑ i_2, c i_1 * c i_2 * ∏ k, if k = i then f (i_1 k) (x k) * f (i_2 k) (x k) * w (x k) else φ (i_1 k) (x k) * φ (i_2 k) (x k)) = w (x i) * wf1 φ f c i x ^ 2
  · simp only [e, wf1, pow_two, sms, prod_mul_distrib]; sx; /-> ⊢ ∑ x_1, ∑ x_2, c x_1 * c x_2 * (f (x_1 i) (x i) * f (x_2 i) (x i) * w (x i) * ((∏ x_3 ∈ univ.erase i, φ (x_1 x_3) (x x_3)) * ∏ x_3 ∈ univ.erase i, φ (x_2 x_3) (x x_3))) = ∑ x_1, ∑ i_1, w (x i) * (c x_1 * (f (x_1 i) (x i) * ∏ m ∈ univ.erase i, φ (x_1 m) (x m)) * (c i_1 * (f (i_1 i) (x i) * ∏ m ∈ univ.erase i, φ (i_1 m) (x m)))) -/ sring
  --> I : Fin (n + 2) → O;  x✝ : I ∈ univ
  --> ⊢ (∑ i_1, c I * c i_1 * ∏ k, if k = i then M (I k) (i_1 k) else if I k = i_1 k then 1 else 0) = …
  simp only [e]; simp only [prod_boole, mul_sum]; symm
  --> ⊢ ∑ i_1, c I * (c (Function.update I i i_1) * M (I i) i_1) = ∑ x, c I * c x * (M (I i) (x i) * if ∀ i_1 ∈ univ.erase i, I i_1 = x i_1 then 1 else 0)
  refine Fintype.sum_of_injective (Function.update I i) (Function.update_injective _ _) _ _ (fun J m => ?_) fun q => ?_
  --> J : Fin (n + 2) → O;  m : J ∉ Set.range (Function.update I i)
  --> ⊢ c I * c J * (M (I i) (J i) * if ∀ i_1 ∈ univ.erase i, I i_1 = J i_1 then 1 else 0) = 0
  · rw [if_neg fun z => m ⟨J i, Function.update_eq_iff.2 ⟨rfl, by simpa using z⟩⟩]; /-> ⊢ c I * c J * (M (I i) (J i) * 0) = 0 -/ ring
  --> q : O
  --> ⊢ c I * (c (Function.update I i q) * M (I i) q) = c I * c (Function.update I i q) * (M (I i) (Function.update I i q i) * if ∀ i_1 ∈ univ.erase i, I i_1 = Function.update I i q i_1 then 1 else 0)
  · rw [if_pos fun m l => (Function.update_of_ne (ne_of_mem_erase l) _ _).symm, Function.update_self]; /-> ⊢ c I * (c (Function.update I i q) * M (I i) q) = c I * c (Function.update I i q) * (M (I i) q * 1) -/ ring
lemma wf_two {w : Space × Space → ℝ} {M : O → O → O → O → ℝ} (h : ∀ p q r s, HI (fun v : Space × Space => φ p v.1 * φ q v.1 * (φ r v.2 * φ s v.2) * w v) (M p q r s)) {i j} (ne : i ≠ j) :
    HI (fun x => w (x i, x j) * wf φ c x ^ 2) (∑ I, c I * ∑ q : O × O, c (Function.update (Function.update I i q.1) j q.2) * M (I i) q.1 (I j) q.2) := by
  haveI : SigmaFinite (volume : Measure (Space × Space)) := Measure.prod.instSigmaFinite
  obtain ⟨σ, rfl, rfl⟩ := perm_two ne
  --> σ : Equiv.Perm (Fin (n + 2));  ne : σ 0 ≠ σ 1
  --> ⊢ HI (fun x => w (x (σ 0), x (σ 1)) * wf φ c x ^ 2) (∑ I, c I * ∑ q, c (Function.update (Function.update I (σ 0) q.1) (σ 1) q.2) * M (I (σ 0)) q.1 (I (σ 1)) q.2)
  have mp : MeasurePreserving fun z : Fin (n+2) → Space => ((z 0, z 1), fun m : Fin n => z m.succ.succ) :=
    ((measurePreserving_prodAssoc volume volume volume).symm _).comp (((MeasurePreserving.id volume).prod mp_tail).comp mp_tail)
  refine (HI.sum univ fun I => HI.sum univ fun J => ((((h (I (σ 0)) (J (σ 0)) (I (σ 1)) (J (σ 1))).prod (HI.pi fun m : Fin n => ho (I (σ m.succ.succ)) (J (σ m.succ.succ)))).comp mp).comp (mp_perm σ)).cmul (c I * c J)).congr
    (fun x => ?_) (sum_congr rfl fun I _ => ?_)
  --> x : Fin (n + 2) → Space  ⊢ (long)
  · have : ∀ I : Fin (n+2) → O, ∏ m, φ (I m) (x m) = φ (I (σ 0)) (x (σ 0)) * (φ (I (σ 1)) (x (σ 1)) * ∏ m : Fin n, φ (I (σ m.succ.succ)) (x (σ m.succ.succ))) := fun I => by
      --> I : Fin (n + 2) → O
      --> ⊢ ∏ m, φ (I m) (x m) = φ (I (σ 0)) (x (σ 0)) * (φ (I (σ 1)) (x (σ 1)) * ∏ m, φ (I (σ m.succ.succ)) (x (σ m.succ.succ)))
      rw [← Equiv.prod_comp σ, Fin.prod_univ_succ, Fin.prod_univ_succ]; /-> ⊢ φ (I (σ 0)) (x (σ 0)) * (φ (I (σ (Fin.succ 0))) (x (σ (Fin.succ 0))) * ∏ i, φ (I (σ i.succ.succ)) (x (σ i.succ.succ))) = … -/ rfl
    simp only [wf, this, pow_two, sms, prod_mul_distrib, Function.comp_apply]; sx; sring
  --> I : Fin (n + 2) → O;  x✝ : I ∈ univ
  --> ⊢ ∑ i, c I * c i * (M (I (σ 0)) (i (σ 0)) (I (σ 1)) (i (σ 1)) * ∏ k, if I (σ k.succ.succ) = i (σ k.succ.succ) then 1 else 0) = …
  simp only [prod_boole, mul_sum]; symm
  --> ⊢ ∑ i, c I * (c (Function.update (Function.update I (σ 0) i.1) (σ 1) i.2) * M (I (σ 0)) i.1 (I (σ 1)) i.2) = ∑ x, c I * c x * (M (I (σ 0)) (x (σ 0)) (I (σ 1)) (x (σ 1)) * if ∀ i ∈ univ, I (σ i.succ.succ) = x (σ i.succ.succ) then 1 else 0)
  refine Fintype.sum_of_injective (fun q : O × O => Function.update (Function.update I (σ 0) q.1) (σ 1) q.2) (fun p q e => Prod.ext (by simpa using congrFun e (σ 0)) (by simpa using congrFun e (σ 1))) _ _ (fun J m => ?_) fun q => ?_
  --> J : Fin (n + 2) → O
  --> m : J ∉ Set.range fun q => Function.update (Function.update I (σ 0) q.1) (σ 1) q.2
  --> ⊢ c I * c J * (M (I (σ 0)) (J (σ 0)) (I (σ 1)) (J (σ 1)) * if ∀ i ∈ univ, I (σ i.succ.succ) = J (σ i.succ.succ) then 1 else 0) = 0
  · rw [if_neg fun z => m ⟨(J (σ 0), J (σ 1)), funext fun m => ?_⟩]; /-> ⊢ c I * c J * (M (I (σ 0)) (J (σ 0)) (I (σ 1)) (J (σ 1)) * 0) = 0 -/ ring
    --> z : ∀ i ∈ univ, I (σ i.succ.succ) = J (σ i.succ.succ);  m : Fin (n + 2)
    --> ⊢ (fun q => Function.update (Function.update I (σ 0) q.1) (σ 1) q.2) (J (σ 0), J (σ 1)) m = J m
    obtain ⟨m, rfl⟩ := σ.surjective m
    --> ⊢ (fun q => Function.update (Function.update I (σ 0) q.1) (σ 1) q.2) (J (σ 0), J (σ 1)) (σ m) = J (σ m)
    refine Fin.cases (by simp) (Fin.cases (by simp) fun m => ?_) m; /-> m : Fin n  ⊢ … (J (σ 0), J (σ 1)) (σ m.succ.succ) = J (σ m.succ.succ) -/ simpa [Fin.succ_succ_ne_one] using z m
  --> q : O × O  ⊢ (long)
  · rw [if_pos fun m _ => by simp [Fin.succ_succ_ne_one]]; /-> ⊢ c I * (c (Function.update (Function.update I (σ 0) q.1) (σ 1) q.2) * M (I (σ 0)) q.1 (I (σ 1)) q.2) = c I * c (Function.update (Function.update I (σ 0) q.1) (σ 1) q.2) * (M (I (σ 0)) (Function.update (Function.update I (σ 0) q.1) (σ 1) q.2 (σ 0)) (I (σ 1)) (Function.update (Function.update I (σ 0) q.1) (σ 1) q.2 (σ 1)) * 1) -/ simp [mul_assoc]
end ana

lemma cutoff {N} (S : Particles N) (hm : S.mass = fun _ => 1) (hA : S.Allowed = Pauli 23) {b : ℝ} (hb : ∀ ψ, S.IsState ψ → b ≤ S.energy ψ)
    {ψ : (Fin N → Space) → ℝ} (sm : ContDiff ℝ (⊤ : ℕ∞) ψ) (pa : Pauli 23 ψ) {nr V : ℝ} {T : Fin N → Fin 3 → ℝ} (n0 : 0 < nr) (hn : HI (fun x => ψ x ^ 2) nr)
    (hT : ∀ i k, HI (fun x => fderiv ℝ ψ x (Pi.single i (EuclideanSpace.single k 1)) ^ 2) (T i k)) (hV : HI (fun x => S.potential x * ψ x ^ 2) V) :
    b ≤ (∑ i, ∑ k, 1/2 * T i k + V) / nr := by
  obtain ⟨B, Bs, Bc, B0, Bp⟩ : ∃ B : (Fin N → Space) → ℝ, ContDiff ℝ (⊤ : ℕ∞) B ∧ HasCompactSupport B ∧ B 0 = 1 ∧ ∀ (σ : Equiv.Perm (Fin N)) x, B (x ∘ σ) = B x := by
    let f : ContDiffBump (0 : Space) := ⟨1, 2, by simp, by simp⟩
    refine ⟨fun x => ∏ i, f (x i), contDiff_prod fun i _ => f.contDiff.comp (contDiff_apply _ _ i), .intro (isCompact_closedBall 0 2) fun x h => ?_, prod_eq_one fun _ _ => f.one_of_mem_closedBall (by simp [f]), fun σ x => Equiv.prod_comp σ fun i => f (x i)⟩
    --> x : Fin N → Space;  h : x ∉ Metric.closedBall 0 2  ⊢ ∏ i, ↑f (x i) = 0
    rw [mem_closedBall_zero_iff, pi_norm_le_iff_of_nonneg (by simp), not_forall] at h; obtain ⟨i, h⟩ := h
    --> i : Fin N;  h : ¬‖x i‖ ≤ 2
    exact prod_eq_zero (mem_univ i) (f.zero_of_le_dist (by simpa [f] using (not_le.1 h).le))
  have cB := Bs.continuous; have cψ := sm.continuous
  --> cB : Continuous B;  cψ : Continuous ψ
  have bB := (bi_cs cB Bc).bm
  --> bB : BM B
  obtain ⟨C, hC⟩ := bB.sq.b
  --> C : ℝ;  hC : ∀ (x : Fin N → Space), |B x ^ 2| ≤ C
  have lim : ∀ {f : (Fin N → Space) → ℝ} {v}, HI f v → ∃ u : ℝ → ℝ, Tendsto u (𝓝 0) (𝓝 v) ∧ ∀ t, HI (fun x => B (t • x) ^ 2 * f x) (u t) := fun {f v} h => by
    --> f : (Fin N → Space) → ℝ;  v : ℝ;  h : HI f v
    --> ⊢ ∃ u, Tendsto u (𝓝 0) (𝓝 v) ∧ ∀ (t : ℝ), HI (fun x => B (t • x) ^ 2 * f x) (u t)
    have i := fun t : ℝ => (bB.sq.comp (measurable_const_smul t)).mul_int h.i
    --> i : ∀ (t : ℝ), Integrable (fun x => B (t • x) ^ 2 * f x) volume
    refine ⟨_, (continuous_of_dominated (fun t => (i t).1) (fun t => ae_of_all _ fun x => ?_) (h.i.abs.const_mul C) (ae_of_all _ fun x => by fun_prop)).tendsto' 0 v (by simp [B0, h.e]), fun t => ⟨i t, rfl⟩⟩
    --> t : ℝ;  x : Fin N → Space  ⊢ ‖B (t • x) ^ 2 * f x‖ ≤ C * |f x|
    rw [norm_mul]; /-> ⊢ ‖B (t • x) ^ 2‖ * ‖f x‖ ≤ C * |f x| -/ exact mul_le_mul_of_nonneg_right (hC _) (abs_nonneg _)
  obtain ⟨un, un1, un2⟩ := lim hn; obtain ⟨uv, uv1, uv2⟩ := lim hV
  --> un : ℝ → ℝ;  un1 : Tendsto un (𝓝 0) (𝓝 nr)
  --> un2 : ∀ (t : ℝ), HI (fun x => B (t • x) ^ 2 * ψ x ^ 2) (un t);  uv : ℝ → ℝ
  --> uv1 : Tendsto uv (𝓝 0) (𝓝 V)
  --> uv2 : ∀ (t : ℝ), HI (fun x => B (t • x) ^ 2 * (S.potential x * ψ x ^ 2)) (uv t)
  have limT : ∀ {e v}, HI (fun x => fderiv ℝ ψ x e ^ 2) v → ∃ u : ℝ → ℝ, Tendsto u (𝓝 0) (𝓝 v) ∧ ∀ t : ℝ, |t| < 1 → HI (fun x => fderiv ℝ (fun x => B (t • x) * ψ x) x e ^ 2) (u t) := fun {e v} h => by
    --> e : Fin N → Space;  v : ℝ;  h : HI (fun x => (fderiv ℝ ψ x) e ^ 2) v
    --> ⊢ ∃ u, Tendsto u (𝓝 0) (𝓝 v) ∧ ∀ (t : ℝ), |t| < 1 → HI (fun x => (fderiv ℝ (fun x => B (t • x) * ψ x) x) e ^ 2) (u t)
    have cD : Continuous fun x => fderiv ℝ B x e := (Bs.continuous_fderiv (by simp)).clm_apply continuous_const
    have cE : Continuous fun x => fderiv ℝ ψ x e := (sm.continuous_fderiv (by simp)).clm_apply continuous_const
    obtain ⟨D, hD⟩ := (bi_cs cD (Bc.fderiv_apply ℝ e)).bm.sq.b
    --> D : ℝ;  hD : ∀ (x : Fin N → Space), |(fderiv ℝ B x) e ^ 2| ≤ D
    have d : ∀ (t : ℝ) x, fderiv ℝ (fun x => B (t • x) * ψ x) x e = B (t • x) * fderiv ℝ ψ x e + ψ x * (t * fderiv ℝ B (t • x) e) := fun t x => by
      --> t : ℝ;  x : Fin N → Space
      --> ⊢ (fderiv ℝ (fun x => B (t • x) * ψ x) x) e = B (t • x) * (fderiv ℝ ψ x) e + ψ x * (t * (fderiv ℝ B (t • x)) e)
      have k : HasFDerivAt (fun x => B (t • x)) _ x := (Bs.differentiable (by simp) (t • x)).hasFDerivAt.comp x ((hasFDerivAt_id x).const_smul t)
      --> k : HasFDerivAt (fun x => B (t • x)) (fderiv ℝ B (t • x) ∘SL (t • ContinuousLinearMap.id ℝ (Fin N → Space))) x
      rw [(k.fun_mul (sm.differentiable (by simp) x).hasFDerivAt).fderiv]; /-> ⊢ (B (t • x) • fderiv ℝ ψ x + ψ x • fderiv ℝ B (t • x) ∘SL (t • ContinuousLinearMap.id ℝ (Fin N → Space))) e = … -/ simp
    simp only [d]
    --> ⊢ ∃ u, Tendsto u (𝓝 0) (𝓝 v) ∧ ∀ (t : ℝ), |t| < 1 → HI (fun x => (B (t • x) * (fderiv ℝ ψ x) e + ψ x * (t * (fderiv ℝ B (t • x)) e)) ^ 2) (u t)
    have ct : Continuous fun p : ℝ × (Fin N → Space) => (B (p.1 • p.2) * fderiv ℝ ψ p.2 e + ψ p.2 * (p.1 * fderiv ℝ B (p.1 • p.2) e)) ^ 2 :=
      (((cB.comp continuous_smul).mul cE.snd').add (cψ.snd'.mul (continuous_fst.mul (cD.comp continuous_smul)))).pow 2
    have bd : ∀ t : ℝ, |t| < 1 → ∀ x, ‖(B (t • x) * fderiv ℝ ψ x e + ψ x * (t * fderiv ℝ B (t • x) e)) ^ 2‖ ≤ 2 * C * fderiv ℝ ψ x e ^ 2 + 2 * D * ψ x ^ 2 := fun t l x => by
      --> t : ℝ;  l : |t| < 1;  x : Fin N → Space  ⊢ ‖…‖ ≤ 2 * C * (fderiv ℝ ψ x) e ^ 2 + 2 * D * ψ x ^ 2
      have p := (le_abs_self _).trans (hC (t • x))
      --> p : B (t • x) ^ 2 ≤ C
      have q := (mul_le_of_le_one_left (sq_nonneg _) ((sq_le_one_iff_abs_le_one t).2 l.le)).trans ((le_abs_self _).trans (hD (t • x)))
      --> q : t ^ 2 * (fderiv ℝ B (t • x)) e ^ 2 ≤ D
      rw [Real.norm_of_nonneg (sq_nonneg _)]
      --> ⊢ (B (t • x) * (fderiv ℝ ψ x) e + ψ x * (t * (fderiv ℝ B (t • x)) e)) ^ 2 ≤ 2 * C * (fderiv ℝ ψ x) e ^ 2 + 2 * D * ψ x ^ 2
      linarith [sq_nonneg (B (t • x) * fderiv ℝ ψ x e - ψ x * (t * fderiv ℝ B (t • x) e)), mul_le_mul_of_nonneg_right p (sq_nonneg (fderiv ℝ ψ x e)), mul_le_mul_of_nonneg_right q (sq_nonneg (ψ x))]
    have i := ((h.cmul (2 * C)).add (hn.cmul (2 * D))).i
    --> i : Integrable (fun x => 2 * C * (fderiv ℝ ψ x) e ^ 2 + 2 * D * ψ x ^ 2) volume
    have ms := fun t => (ct.comp (Continuous.prodMk_right t)).aestronglyMeasurable (μ := volume)
    --> ms : ∀ (t : ℝ), AEStronglyMeasurable ((fun p => (B (p.1 • p.2) * (fderiv ℝ ψ p.2) e + ψ p.2 * (p.1 * (fderiv ℝ B (p.1 • p.2)) e)) ^ 2) ∘ fun y => (t, y)) volume
    refine ⟨_, ?_, fun t l => ⟨i.mono' (ms t) (ae_of_all _ (bd t l)), rfl⟩⟩
    --> ⊢ Tendsto (fun t => ∫ (x : Fin N → Space), …) (𝓝 0) (𝓝 v)
    have := (continuousAt_of_dominated (x₀ := 0) (Eventually.of_forall ms) ((eventually_abs_sub_lt 0 one_pos).mono fun t l => ae_of_all _ (bd t (by simpa using l))) i
      (ae_of_all _ fun x => (ct.comp (Continuous.prodMk_left x)).continuousAt)).tendsto
    --> this : Tendsto (fun x => ∫ (a : Fin N → Space), ((fun p => (B (p.1 • p.2) * (fderiv ℝ ψ p.2) e + ψ p.2 * (p.1 * (fderiv ℝ B (p.1 • p.2)) e)) ^ 2) ∘ fun y => (x, y)) a) (𝓝 0) (𝓝 (∫ (a : Fin N → Space), ((fun p => (B (p.1 • p.2) * (fderiv ℝ ψ p.2) e + ψ p.2 * (p.1 * (fderiv ℝ B (p.1 • p.2)) e)) ^ 2) ∘ fun y => (0, y)) a))
    simpa [B0, h.e] using this
  choose ut ut1 ut2 using fun i k => limT (hT i k)
  --> ut : Fin N → Fin 3 → ℝ → ℝ;  ut1 : ∀ (i : Fin N) (k : Fin 3), Tendsto (ut i k) (𝓝 0) (𝓝 (T i k))
  --> ut2 : ∀ (i : Fin N) (k : Fin 3) (t : ℝ), |t| < 1 → HI (fun x => (fderiv ℝ (fun x => B (t • x) * ψ x) x) (Pi.single i (EuclideanSpace.single k 1)) ^ 2) (ut i k t)
  refine ge_of_tendsto ((((tendsto_finset_sum _ fun i _ => tendsto_finset_sum _ fun k _ => (ut1 i k).const_mul _).add uv1).div un1 n0.ne').mono_left (nhdsWithin_le_nhds (s := {0}ᶜ))) ?_
  --> ⊢ ∀ᶠ (c : ℝ) in 𝓝[≠] 0, b ≤ ((fun x => ∑ c, ∑ c_1, 1 / 2 * ut c c_1 x + uv x) / un) c
  filter_upwards [self_mem_nhdsWithin, nhdsWithin_le_nhds (un1.eventually (lt_mem_nhds n0)), nhdsWithin_le_nhds (eventually_abs_sub_lt (0:ℝ) one_pos)] with t t0 (p : 0 < un t) l
  --> t : ℝ;  t0 : t ∈ {0}ᶜ;  p : 0 < un t;  l : |t - 0| < 1
  --> ⊢ b ≤ ((fun x => ∑ c, ∑ c_1, 1 / 2 * ut c c_1 x + uv x) / un) t
  have s : ContDiff ℝ (⊤ : ℕ∞) fun x => B (t • x) * ψ x := (Bs.comp (contDiff_const_smul t)).mul sm
  refine (hb (fun x => (√(un t))⁻¹ * (B (t • x) * ψ x)) ⟨contDiff_const.mul s, ((Bc.comp_smul t0).mul_right).mul_left, hA ▸ fun i j n e x => ?_, (((un2 t).cmul (un t)⁻¹).congr (fun x => ?_) (inv_mul_cancel₀ p.ne')).e⟩).trans_eq ?_
  --> i j : Fin N;  n : i ≠ j;  e : ↑i < 23 ↔ ↑j < 23;  x : Fin N → Space
  --> ⊢ (fun x => (√(un t))⁻¹ * (B (t • x) * ψ x)) (x ∘ ⇑(Equiv.swap i j)) = -(fun x => (√(un t))⁻¹ * (B (t • x) * ψ x)) x
  · have := Bp (Equiv.swap i j) (t • x); dsimp only; rw [pa i j n e, ← this, mul_neg, mul_neg]; /-> this : B ((t • x) ∘ ⇑(Equiv.swap i j)) = B (t • x)  ⊢ -((√(un t))⁻¹ * (B (t • x ∘ ⇑(Equiv.swap i j)) * ψ x)) = -((√(un t))⁻¹ * (B ((t • x) ∘ ⇑(Equiv.swap i j)) * ψ x)) -/ rfl
  --> x : Fin N → Space
  --> ⊢ (un t)⁻¹ * (B (t • x) ^ 2 * ψ x ^ 2) = (fun x => (√(un t))⁻¹ * (B (t • x) * ψ x)) x ^ 2
  · simp only [mul_pow, inv_pow, sq_sqrt p.le]
  --> ⊢ (S.energy fun x => (√(un t))⁻¹ * (B (t • x) * ψ x)) = …
  refine ((((HI.sum univ fun i => HI.sum univ fun k => (ut2 i k t (by simpa using l)).cmul (1/2)).add (uv2 t)).cmul (un t)⁻¹).congr (fun x => ?_) (inv_mul_eq_div _ _)).e
  --> x : Fin N → Space
  --> ⊢ (un t)⁻¹ * (∑ i, ∑ i_1, 1 / 2 * (fderiv ℝ (fun x => B (t • x) * ψ x) x) (Pi.single i (EuclideanSpace.single i_1 1)) ^ 2 + B (t • x) ^ 2 * (S.potential x * ψ x ^ 2)) = kinetic S.mass (fun x => (√(un t))⁻¹ * (B (t • x) * ψ x)) x + S.potential x * (fun x => (√(un t))⁻¹ * (B (t • x) * ψ x)) x ^ 2
  simp only [kinetic, hm, fderiv_const_mul (s.differentiable (by simp) x), ContinuousLinearMap.smul_apply, smul_eq_mul, mul_pow, inv_pow, sq_sqrt p.le, mul_add, mul_sum]; /-> ⊢ ∑ x_1, ∑ i, (un t)⁻¹ * (1 / 2 * … (Pi.single x_1 (EuclideanSpace.single i 1)) ^ 2) + (un t)⁻¹ * (B (t • x) ^ 2 * (S.potential x * ψ x ^ 2)) = ∑ x_1, ∑ x_2, (un t)⁻¹ * (fderiv ℝ (fun x => B (t • x) * ψ x) x) (Pi.single x_1 (EuclideanSpace.single x_2 1)) ^ 2 / (2 * 1) + S.potential x * ((un t)⁻¹ * (B (t • x) ^ 2 * ψ x ^ 2)) -/ congr 1 <;> sring

def Co (f g : Space → ℝ) : ℝ := ∫ p : Space × Space, f p.1 * g p.2 * (1 / ‖p.1 - p.2‖)
lemma inv_dom : ∃ k : Space → ℝ, Integrable k ∧ ∀ v, |1 / ‖v‖| ≤ 1 + k v := by
  refine ⟨(Metric.closedBall 0 1).indicator fun v => 1 / ‖v - 0‖ ^ 2, (integrable_indicator_iff measurableSet_closedBall).2 ((inv_sq_loc 0).integrableOn_isCompact (isCompact_closedBall _ _)), fun v => ?_⟩
  --> v : Space  ⊢ |1 / ‖v‖| ≤ 1 + (Metric.closedBall 0 1).indicator (fun v => 1 / ‖v - 0‖ ^ 2) v
  rw [abs_of_nonneg (by positivity)]; by_cases h : ‖v‖ ≤ 1 <;> simp [h]
  --> h : ‖v‖ ≤ 1  ⊢ ‖v‖⁻¹ ≤ 1 + (‖v‖ ^ 2)⁻¹
  · rw [← inv_pow]; /-> ⊢ ‖v‖⁻¹ ≤ 1 + ‖v‖⁻¹ ^ 2 -/ nlinarith [sq_nonneg (‖v‖⁻¹ - 1)]
  --> h : ¬‖v‖ ≤ 1  ⊢ ‖v‖⁻¹ ≤ 1
  · exact inv_le_one_of_one_le₀ (by linarith)
lemma nuc_int {f} (h : BI f) (R : Space) : Integrable fun v => f v * (1 / ‖v - R‖) := by
  obtain ⟨k, i, l⟩ := inv_dom; have := h.bm.m
  --> k : Space → ℝ;  i : Integrable k volume;  l : ∀ (v : Space), |1 / ‖v‖| ≤ 1 + k v;  this : Measurable f
  refine (h.i.add (h.bm.mul_int (i.comp_sub_right R))).mono (Measurable.aestronglyMeasurable (by fun_prop)) (ae_of_all _ fun v => ?_)
  --> v : Space  ⊢ ‖f v * (1 / ‖v - R‖)‖ ≤ ‖(f + fun x => f x * k (x - R)) v‖
  simp only [Pi.add_apply, ← mul_one_add, norm_mul]; gcongr; /-> ⊢ ‖1 / ‖v - R‖‖ ≤ ‖1 + k (v - R)‖ -/ exact (l _).trans (le_abs_self _)
lemma Co_hi {f g} (a : BI f) (b : BI g) : HI (fun p : Space × Space => f p.1 * g p.2 * (1 / ‖p.1 - p.2‖)) (Co f g) := by
  obtain ⟨k, i, l⟩ := inv_dom; have := a.bm.m; have := b.bm.m
  --> k : Space → ℝ;  i : Integrable k volume;  l : ∀ (v : Space), |1 / ‖v‖| ≤ 1 + k v
  --> this✝ : Measurable f;  this : Measurable g
  refine ⟨((a.i.mul_prod b.i).add ((a.bm.comp measurable_fst).mul_int (((HI.mk i rfl).prod b.hi).comp (measurePreserving_sub_prod volume volume)).i)).mono (Measurable.aestronglyMeasurable (by fun_prop)) (ae_of_all _ fun v => ?_), rfl⟩
  --> v : Space × Space
  --> ⊢ ‖f v.1 * g v.2 * (1 / ‖v.1 - v.2‖)‖ ≤ ‖((fun z => f z.1 * g z.2) + fun x => f x.1 * (k (x.1 - x.2, x.2).1 * g (x.1 - x.2, x.2).2)) v‖
  simp only [Pi.add_apply, mul_comm (k _), ← mul_assoc, ← mul_one_add, norm_mul]; gcongr; /-> ⊢ ‖1 / ‖v.1 - v.2‖‖ ≤ ‖1 + k (v.1 - v.2)‖ -/ exact (l _).trans (le_abs_self _)
lemma Co_comm (f g) : Co f g = Co g f := (integral_prod_swap _).symm.trans (by simp only [Co, Prod.fst_swap, Prod.snd_swap, norm_sub_rev (Prod.snd _), mul_comm (f _)]; rfl)
lemma Co_sum {ι} (s : Finset ι) {f} {g : ι → Space → ℝ} (a : BI f) (b : ∀ i, BI (g i)) : Co f (fun v => ∑ i ∈ s, g i v) = ∑ i ∈ s, Co f (g i) :=
  ((HI.sum s fun i => Co_hi a (b i)).congr (fun p => by sx) rfl).e
lemma Co_mul (f g : Space → ℝ) (c : ℝ) : Co f (fun v => c * g v) = c * Co f g := by simp only [Co, ← integral_const_mul]; congr 1; ext; /-> x✝ : Space × Space  ⊢ f x✝.1 * (c * g x✝.2) * (1 / ‖x✝.1 - x✝.2‖) = c * (f x✝.1 * g x✝.2 * (1 / ‖x✝.1 - x✝.2‖)) -/ ring
lemma Co_lin {f} {g : ℕ → Space → ℝ} (a : BI f) (b : ∀ i, BI (g i)) (n c) : Co f (lin n c g) = ∑ i ∈ range n, c i * Co f (g i) :=
  (Co_sum _ a fun i => (b i).cmul _).trans (by simp only [Co_mul])
lemma Co_lin' {f} {g : ℕ → Space → ℝ} (a : BI f) (b : ∀ i, BI (g i)) (n c) : Co (lin n c g) f = ∑ i ∈ range n, c i * Co (g i) f := by simp only [Co_comm _ f, Co_lin a b]
lemma Co_sq {f g} (a : BI f) (b : BI g) (t : ℝ) : Co (fun v => f v + t * g v) (fun v => f v + t * g v) = Co g g * (t * t) + 2 * Co g f * t + Co f f :=
  ((((Co_hi a a).add (((Co_hi a b).add (Co_hi b a)).cmul t)).add ((Co_hi b b).cmul (t * t))).congr (fun p => by ring) (by rw [Co_comm f g]; ring)).e
lemma gauss_rep {α} [MeasureSpace α] [SigmaFinite (volume : Measure α)] {f d : α → ℝ} (mf : Measurable f) (md : Measurable d) (d0 : ∀ᵐ x, 0 < d x) (i : Integrable fun x => f x * (1 / d x)) :
    ∫ x, f x * (1 / d x) = 2 / √π * ∫ s in Set.Ioi (0:ℝ), ∫ x, f x * exp (-s ^ 2 * d x ^ 2) := by
  have e : ∀ s r : ℝ, -s ^ 2 * r ^ 2 = -r ^ 2 * s ^ 2 := fun _ _ => by ring
  have g : ∀ r : ℝ, 0 < r → ∫ s in Set.Ioi (0:ℝ), exp (-s ^ 2 * r ^ 2) = √π / 2 * (1 / r) := fun r h => by
    --> r : ℝ;  h : 0 < r  ⊢ ∫ (s : ℝ) in Set.Ioi 0, rexp (-s ^ 2 * r ^ 2) = √π / 2 * (1 / r)
    simp only [e _ r, integral_gaussian_Ioi, sqrt_div pi_pos.le, sqrt_sq h.le]; /-> ⊢ √π / r / 2 = √π / 2 * (1 / r) -/ ring
  rw [integral_integral_swap, ← integral_const_mul]
  --> ⊢ ∫ (x : α), f x * (1 / d x) = ∫ (a : α), 2 / √π * ∫ (x : ℝ) in Set.Ioi 0, f a * rexp (-x ^ 2 * d a ^ 2)
  · refine integral_congr_ae (d0.mono fun x h => ?_); simp only [integral_const_mul, g _ h]; /-> x : α;  h : 0 < d x  ⊢ f x * (1 / d x) = 2 / √π * (f x * (√π / 2 * (1 / d x))) -/ field_simp
  --> ⊢ Integrable (Function.uncurry fun s x => f x * rexp (-s ^ 2 * d x ^ 2)) ((volume.restrict (Set.Ioi 0)).prod volume)
  refine (integrable_prod_iff' (Measurable.aestronglyMeasurable (by unfold Function.uncurry; fun_prop))).2 ⟨d0.mono fun x h => ?_, (i.norm.const_mul (√π / 2)).congr (d0.mono fun x h => ?_)⟩
  --> x : α;  h : 0 < d x
  --> ⊢ Integrable (fun x_1 => Function.uncurry (fun s x => f x * rexp (-s ^ 2 * d x ^ 2)) (x_1, x)) (volume.restrict (Set.Ioi 0))
  · simp only [Function.uncurry, e _ (d x)]; /-> ⊢ Integrable (fun x_1 => f x * rexp (-d x ^ 2 * x_1 ^ 2)) (volume.restrict (Set.Ioi 0)) -/ exact ((integrable_exp_neg_mul_sq (by positivity)).const_mul _).integrableOn
  --> x : α;  h : 0 < d x
  --> ⊢ (fun x => √π / 2 * ‖f x * (1 / d x)‖) x = (fun y => ∫ (x : ℝ) in Set.Ioi 0, ‖Function.uncurry (fun s x => f x * rexp (-s ^ 2 * d x ^ 2)) (x, y)‖) x
  · simp only [Function.uncurry, norm_mul, norm_eq_abs, abs_exp, integral_const_mul, g _ h, abs_of_pos (one_div_pos.2 h)]; /-> ⊢ √π / 2 * (|f x| * (1 / d x)) = |f x| * (√π / 2 * (1 / d x)) -/ ring
lemma Co_rep {f g} (a : BI f) (b : BI g) : Co f g = 2 / √π * ∫ s in Set.Ioi (0:ℝ), ∫ p : Space × Space, f p.1 * g p.2 * exp (-s ^ 2 * ‖p.1 - p.2‖ ^ 2) := by
  haveI : SigmaFinite (volume : Measure (Space × Space)) := Measure.prod.instSigmaFinite
  have := a.bm.m; have := b.bm.m
  --> this✝ : Measurable f;  this : Measurable g
  refine gauss_rep (by fun_prop) (by fun_prop) ((Measure.ae_prod_iff_ae_ae (measurableSet_lt measurable_const (by fun_prop))).2 (ae_of_all _ fun x => ?_)) (Co_hi a b).i
  --> x : Space  ⊢ ∀ᵐ (y : Space), 0 < ‖(x, y).1 - (x, y).2‖
  filter_upwards [(Set.countable_singleton x).ae_notMem volume] with y h; /-> y : Space;  h : y ∉ {x}  ⊢ 0 < ‖x - y‖ -/ exact norm_pos_iff.2 (sub_ne_zero.2 (Ne.symm h))
lemma Co_nn {f} (a : BI f) : 0 ≤ Co f f := by
  rw [Co_rep a a]; refine mul_nonneg (by positivity) (setIntegral_nonneg measurableSet_Ioi fun s (h : 0 < s) => ?_)
  --> s : ℝ;  h : 0 < s  ⊢ 0 ≤ ∫ (p : Space × Space), f p.1 * f p.2 * rexp (-s ^ 2 * ‖p.1 - p.2‖ ^ 2)
  have := (Hs_fourier a a (pow_pos h 2)).nonneg fun k => mul_nonneg (exp_pos _).le (add_nonneg (mul_self_nonneg _) (mul_self_nonneg _))
  --> this : 0 ≤ (2 * π) ^ 3 * Hs (s ^ 2) f f
  exact nonneg_of_mul_nonneg_right (nonneg_of_mul_nonneg_right this (by positivity)) (by positivity)
lemma Co_fit {f t} (a : BI f) (b : BI t) : 2 * Co t f - Co t t ≤ Co f f := by linarith [Co_sq a b (-1), Co_nn (a.add (b.cmul (-1)))]
def CN (f : Space → ℝ) (r : ℝ) : Prop := BI f ∧ √(Co f f) ≤ r
lemma CN.add {f g r s} (a : CN f r) (b : CN g s) : CN (fun v => f v + g v) (r + s) := by
  refine ⟨a.1.add b.1, le_trans (sqrt_le_iff.2 ⟨by positivity, ?_⟩) (add_le_add a.2 b.2)⟩
  --> ⊢ (Co (fun v => f v + g v) fun v => f v + g v) ≤ (√(Co f f) + √(Co g g)) ^ 2
  have d := discrim_le_zero fun t => (Co_nn (a.1.add (b.1.cmul t))).trans_eq (Co_sq a.1 b.1 t)
  --> d : discrim (Co g g) (2 * Co g f) (Co f f) ≤ 0
  have e := Co_sq a.1 b.1 1
  --> e : (Co (fun v => f v + 1 * g v) fun v => f v + 1 * g v) = Co g g * (1 * 1) + 2 * Co g f * 1 + Co f f
  have : Co g f ≤ √(Co f f) * √(Co g g) := by rw [← sqrt_mul (Co_nn a.1)]; /-> ⊢ Co g f ≤ √(Co f f * Co g g) -/ exact le_sqrt_of_sq_le (by rw [discrim] at d; /-> d : (2 * Co g f) ^ 2 - 4 * Co g g * Co f f ≤ 0  ⊢ Co g f ^ 2 ≤ Co f f * Co g g -/ linarith)
  simp only [one_mul] at e; /-> e : (Co (fun v => f v + g v) fun v => f v + g v) = Co g g * 1 + 2 * Co g f * 1 + Co f f -/ linarith [sq_sqrt (Co_nn a.1), sq_sqrt (Co_nn b.1)]
lemma CN.sum (n) {f : ℕ → Space → ℝ} {r : ℕ → ℝ} (h : ∀ i, CN (f i) (r i)) : CN (fun v => ∑ i ∈ range n, f i v) (∑ i ∈ range n, r i) := by
  induction n with
  --> ⊢ CN (fun v => ∑ i ∈ range 0, f i v) (∑ i ∈ range 0, r i)
  | zero => exact ⟨BI.zero, by simp [Co]⟩
  --> ih : CN (fun v => ∑ i ∈ range n, f i v) (∑ i ∈ range n, r i)
  --> ⊢ CN (fun v => ∑ i ∈ range (n + 1), f i v) (∑ i ∈ range (n + 1), r i)
  | succ n ih => simpa only [sum_range_succ] using ih.add (h n)
def couF (u d : ℝ) : ℝ := 2 / √π / √u * F0 (d / u)
lemma s_int {u} (h : 0 < u) (d : ℝ) : 2 / √π * ∫ s in Set.Ioi (0:ℝ), (√(1 + u * s ^ 2))⁻¹ ^ 3 * exp (-(s ^ 2 * d / (1 + u * s ^ 2))) = couF u d := by
  have P := fun x => ((by fun_prop : Continuous fun t : ℝ => exp (-(d / u) * t ^ 2)).integral_hasStrictDerivAt 0 x).hasDerivAt
  --> P : ∀ (x : ℝ), HasDerivAt (fun u_1 => ∫ (x : ℝ) in 0..u_1, rexp (-(d / u) * x ^ 2)) (rexp (-(d / u) * x ^ 2)) x
  refine (congrArg _ (integral_Ioi_of_hasDerivAt_of_nonneg' (g := fun s => (∫ t in (0:ℝ)..√u * s / √(1 + u * s ^ 2), exp (-(d / u) * t ^ 2)) / √u) (l := F0 (d / u) / √u) (fun s _ => ?_) (fun s _ => by positivity) ?_)).trans (by simp [couF]; /-> ⊢ 2 / √π * (F0 (d / u) / √u) = 2 / √π / √u * F0 (d / u) -/ ring)
  --> s : ℝ;  x✝ : s ∈ Set.Ici 0
  --> ⊢ HasDerivAt (fun s => (∫ (t : ℝ) in 0..√u * s / √(1 + u * s ^ 2), rexp (-(d / u) * t ^ 2)) / √u) ((√(1 + u * s ^ 2))⁻¹ ^ 3 * …) s
  · have p : 0 < 1 + u * s ^ 2 := by positivity
    refine (((P _).comp s (((hasDerivAt_id' s).const_mul √u).fun_div ((((hasDerivAt_pow 2 s).const_mul u).const_add 1).sqrt p.ne') (by positivity))).div_const _).congr_deriv ?_
    --> ⊢ rexp (-(d / u) * (√u * s / √(1 + u * s ^ 2)) ^ 2) * ((√u * 1 * √(1 + u * s ^ 2) - √u * s * (u * (↑2 * s ^ (2 - 1)) / (2 * √(1 + u * s ^ 2)))) / √(1 + u * s ^ 2) ^ 2) / √u = (√(1 + u * s ^ 2))⁻¹ ^ 3 * …
    rw [show -(d / u) * (√u * s / √(1 + u * s ^ 2)) ^ 2 = -(s ^ 2 * d / (1 + u * s ^ 2)) by rw [div_pow, mul_pow, sq_sqrt h.le, sq_sqrt p.le]; /-> ⊢ -(d / u) * (u * s ^ 2 / (1 + u * s ^ 2)) = -(s ^ 2 * d / (1 + u * s ^ 2)) -/ field_simp]
    --> ⊢ … * ((√u * 1 * √(1 + u * s ^ 2) - √u * s * (u * (↑2 * s ^ (2 - 1)) / (2 * √(1 + u * s ^ 2)))) / √(1 + u * s ^ 2) ^ 2) / √u = (√(1 + u * s ^ 2))⁻¹ ^ 3 * rexp (-(s ^ 2 * d / (1 + u * s ^ 2)))
    push_cast; field_simp; rw [sq_sqrt (by positivity)]; /-> ⊢ 1 + s ^ 2 * u - s ^ 2 * u = 1 -/ ring
  --> ⊢ Tendsto (fun s => (∫ (t : ℝ) in 0..√u * s / √(1 + u * s ^ 2), rexp (-(d / u) * t ^ 2)) / √u) atTop (𝓝 (F0 (d / u) / √u))
  refine ((P 1).continuousAt.tendsto.comp ?_).div_const _
  --> ⊢ Tendsto (fun s => √u * s / √(1 + u * s ^ 2)) atTop (𝓝 1)
  have := (((tendsto_atTop_add_const_left _ 1 ((tendsto_pow_atTop (α := ℝ) two_ne_zero).const_mul_atTop h)).inv_tendsto_atTop).const_sub 1).sqrt
  --> this : Tendsto (fun x => √(1 - (fun x => 1 + u * x ^ 2)⁻¹ x)) atTop (𝓝 √(1 - 0))
  rw [sub_zero, sqrt_one] at this; refine this.congr' ((eventually_ge_atTop 0).mono fun s l => ?_)
  --> this : Tendsto (fun x => √(1 - (fun x => 1 + u * x ^ 2)⁻¹ x)) atTop (𝓝 1);  s : ℝ;  l : 0 ≤ s
  --> ⊢ √(1 - (fun x => 1 + u * x ^ 2)⁻¹ s) = (fun s => √u * s / √(1 + u * s ^ 2)) s
  simp only [Pi.inv_apply]; /-> ⊢ √(1 - (1 + u * s ^ 2)⁻¹) = √u * s / √(1 + u * s ^ 2) -/ rw [show 1 - (1 + u * s ^ 2)⁻¹ = u * s ^ 2 / (1 + u * s ^ 2) by field_simp; ring, sqrt_div (by positivity), sqrt_mul h.le, sqrt_sq l]
lemma I_cube {g : Gs} (h : 0 < g.a) : g.I = √(π / g.a) ^ 3 * exp g.e := by rw [pow_succ, sq_sqrt (by positivity)]; /-> ⊢ g.I = π / g.a * √(π / g.a) * rexp g.e -/ rfl
lemma Co_ga {g h : Gs} (a : 0 < g.a) (b : 0 < h.a) : Co (ga g) (ga h) = g.I * h.I * couF (1 / g.a + 1 / h.a) (‖g.c - h.c‖ ^ 2) := by
  rw [Co_rep (ga_bi a) (ga_bi b), ← s_int (by positivity), mul_left_comm, ← integral_const_mul (g.I * h.I)]; congr 2; ext s
  --> s : ℝ
  --> ⊢ ∫ (p : Space × Space), ga g p.1 * ga h p.2 * rexp (-s ^ 2 * ‖p.1 - p.2‖ ^ 2) = g.I * h.I * ((√(1 + (1 / g.a + 1 / h.a) * s ^ 2))⁻¹ ^ 3 * rexp (-(s ^ 2 * ‖g.c - h.c‖ ^ 2 / (1 + (1 / g.a + 1 / h.a) * s ^ 2))))
  rw [(ee_hi (by positivity) (by positivity)).e, Gs.ee, I_cube a, I_cube b, mul_mul_mul_comm _ (exp g.e), mul_mul_mul_comm _ (exp g.e * _), ← mul_pow, ← mul_pow, ← exp_add, ← exp_add]
  --> ⊢ (π / √(g.a * h.a + s ^ 2 * (g.a + h.a))) ^ 3 * rexp (((g.x * g.x + g.y * g.y + g.z * g.z) * (h.a + s ^ 2) + 2 * s ^ 2 * (g.x * h.x + g.y * h.y + g.z * h.z) + (h.x * h.x + h.y * h.y + h.z * h.z) * (g.a + s ^ 2)) / (g.a * h.a + s ^ 2 * (g.a + h.a))) = (√(π / g.a) * √(π / h.a) * …) ^ 3 * rexp (g.e + h.e + -…)
  congr 2
  --> ⊢ π / √(g.a * h.a + s ^ 2 * (g.a + h.a)) = √(π / g.a) * √(π / h.a) * (√(1 + (1 / g.a + 1 / h.a) * s ^ 2))⁻¹
  · rw [← sqrt_inv, ← sqrt_mul (by positivity), ← sqrt_mul (by positivity)]; symm; rw [sqrt_eq_iff_eq_sq (by positivity) (by positivity), div_pow, sq_sqrt (by positivity)]; field_simp; /-> ⊢ g.a * h.a + s ^ 2 * (g.a + h.a) = g.a * h.a + (h.a + g.a) * s ^ 2 -/ ring
  --> ⊢ … / (g.a * h.a + s ^ 2 * (g.a + h.a)) = g.e + h.e + …
  · rw [dsq]; simp [Gs.c, Gs.e]; field_simp; ring
lemma nuc_ga {g : Gs} (a : 0 < g.a) (R) : HI (fun v => ga g v * (1 / ‖v - R‖)) (g.I * couF (1 / g.a) (‖g.c - R‖ ^ 2)) := by
  refine ⟨nuc_int (ga_bi a) R, ?_⟩
  --> ⊢ ∫ (x : Space), ga g x * (1 / ‖x - R‖) = g.I * couF (1 / g.a) (‖g.c - R‖ ^ 2)
  rw [gauss_rep (by fun_prop) (by fun_prop) (((Set.countable_singleton R).ae_notMem volume).mono fun y h => norm_pos_iff.2 (sub_ne_zero.2 h)) (nuc_int (ga_bi a) R),
    ← s_int (by positivity), mul_left_comm, ← integral_const_mul g.I]; congr 2; ext s
  --> s : ℝ
  --> ⊢ ∫ (x : Space), ga g x * rexp (-s ^ 2 * ‖x - R‖ ^ 2) = g.I * ((√(1 + 1 / g.a * s ^ 2))⁻¹ ^ 3 * rexp (-(s ^ 2 * ‖g.c - R‖ ^ 2 / (1 + 1 / g.a * s ^ 2))))
  have p : 0 < (g + Gs.at (s ^ 2) R).a := by change 0 < g.a + s ^ 2; positivity
  rw [(((ga_hi p).cmul (exp (-s ^ 2 * ‖R‖ ^ 2))).congr (g := fun v => ga g v * exp (-s ^ 2 * ‖v - R‖ ^ 2)) (fun v => by rw [← ga_at, ga_add]; ring) rfl).e, I_cube a, I_cube p,
    mul_left_comm, mul_mul_mul_comm, ← mul_pow, ← exp_add, ← exp_add]
  --> ⊢ √(π / (g + Gs.at (s ^ 2) R).a) ^ 3 * rexp (-s ^ 2 * ‖R‖ ^ 2 + (g + Gs.at (s ^ 2) R).e) = (√(π / g.a) * (√(1 + 1 / g.a * s ^ 2))⁻¹) ^ 3 * rexp (g.e + -…)
  congr 2
  --> ⊢ √(π / (g + Gs.at (s ^ 2) R).a) = √(π / g.a) * (√(1 + 1 / g.a * s ^ 2))⁻¹
  · rw [← sqrt_inv, ← sqrt_mul (by positivity)]; congr 1; change π / (g.a + s ^ 2) = _; /-> ⊢ π / (g.a + s ^ 2) = π / g.a * (1 + 1 / g.a * s ^ 2)⁻¹ -/ field_simp
  --> ⊢ -s ^ 2 * ‖R‖ ^ 2 + (g + Gs.at (s ^ 2) R).e = g.e + -(s ^ 2 * ‖g.c - R‖ ^ 2 / (1 + 1 / g.a * s ^ 2))
  · rw [dsq, nsq]; simp [Gs.c, Gs.e, Gs.add_def, Gs.at]; field_simp; /-> ⊢ g.a * (-(s ^ 2 * (R.ofLp 0 ^ 2 + R.ofLp 1 ^ 2 + R.ofLp 2 ^ 2) * (g.a + s ^ 2)) + ((g.x + s ^ 2 * R.ofLp 0) ^ 2 + (g.y + s ^ 2 * R.ofLp 1) ^ 2 + (g.z + s ^ 2 * R.ofLp 2) ^ 2)) = (g.a + s ^ 2) * (g.x ^ 2 + g.y ^ 2 + g.z ^ 2) + -(s ^ 2 * ((g.x - R.ofLp 0 * g.a) ^ 2 + (g.y - R.ofLp 1 * g.a) ^ 2 + (g.z - R.ofLp 2 * g.a) ^ 2)) -/ ring

lemma coul_div {z} (hz : Nice z) (R : Space) {η : ℝ} (hη : 0 < η) (b0 : BM fun v : Space => (√(‖v‖ ^ 2 + η))⁻¹) (b1 : ∀ k, BM fun v : Space => v k * (√(‖v‖ ^ 2 + η))⁻¹) (k) :
    ∫ v, ((v - R) k * (√(‖v - R‖ ^ 2 + η))⁻¹ * (2 * (z v * pd k z v)) + (√(‖v - R‖ ^ 2 + η))⁻¹ * (1 - ((v - R) k * (√(‖v - R‖ ^ 2 + η))⁻¹) ^ 2) * (z v * z v)) = 0 := by
  have d := fun v : Space => ((coord_fd k v).sub_const (R k)).fun_mul ((hasDerivAt_inv (x := √(‖v - R‖ ^ 2 + η)) (by positivity)).comp_hasFDerivAt v
    (((((hasFDerivAt_id (𝕜 := ℝ) v).sub_const R).norm_sq).add_const η).sqrt (by positivity)))
  --> d : ∀ (v : Space), HasFDerivAt (fun i => (i.ofLp k - R.ofLp k) * ((fun y => y⁻¹) ∘ fun y => √(‖id y - R‖ ^ 2 + η)) i) ((v.ofLp k - R.ofLp k) • -(√(‖v - R‖ ^ 2 + η) ^ 2)⁻¹ • (1 / (2 * √(‖id v - R‖ ^ 2 + η))) • 2 • (innerSL ℝ) (id v - R) ∘SL ContinuousLinearMap.id ℝ Space + ((fun y => y⁻¹) ∘ fun y => √(‖id y - R‖ ^ 2 + η)) v • EuclideanSpace.proj k) v
  have c1 := (b1 k).comp (measurable_sub_const R)
  --> c1 : BM fun x => (x - R).ofLp k * (√(‖x - R‖ ^ 2 + η))⁻¹
  have c2 := (b0.comp (measurable_sub_const R)).mul ((BM.const 1).sub c1.sq)
  --> c2 : BM fun x => (√(‖x - R‖ ^ 2 + η))⁻¹ * (1 - ((x - R).ofLp k * (√(‖x - R‖ ^ 2 + η))⁻¹) ^ 2)
  have e := ibp (hz.mul hz) k (fun v => (d v).differentiableAt) (fun v => by
    --> v : Space
    --> ⊢ pd k (fun i => (i.ofLp k - R.ofLp k) * ((fun y => y⁻¹) ∘ fun y => √(‖id y - R‖ ^ 2 + η)) i) v = …
    refine (congrArg (fun L : Space →L[ℝ] ℝ => L (EuclideanSpace.single k 1)) (d v).fderiv).trans ?_
    --> ⊢ ((v.ofLp k - R.ofLp k) • -(√(‖v - R‖ ^ 2 + η) ^ 2)⁻¹ • (1 / (2 * √(‖id v - R‖ ^ 2 + η))) • 2 • (innerSL ℝ) (id v - R) ∘SL ContinuousLinearMap.id ℝ Space + … v • EuclideanSpace.proj k) (EuclideanSpace.single k 1) = …
    simp [EuclideanSpace.inner_single_right]; field_simp; ring) c1 c2
  --> e : ip (fun i => (i.ofLp k - R.ofLp k) * ((fun y => y⁻¹) ∘ fun y => √(‖id y - R‖ ^ 2 + η)) i) (pd k fun v => z v * z v) = -ip (fun x => (√(‖x - R‖ ^ 2 + η))⁻¹ * (1 - ((x - R).ofLp k * (√(‖x - R‖ ^ 2 + η))⁻¹) ^ 2)) fun v => z v * z v
  exact (((c1.mulI ((hz.mul hz).d k)).hi.add (c2.mulI (hz.mul hz).b).hi).congr (fun v => by rw [pd_mul hz.df hz.df]; ring) (eq_neg_iff_add_eq_zero.1 e)).e
lemma pair_hardy {f : ℕ → Space → ℝ} (h : ∀ a, Nice (f a)) (n) (c : ℕ → ℝ) {l : ℝ} (hl : 0 < l) :
    QF n (fun a b => Co (fun v => f a v * f b v) fun v => f a v * f b v) c ≤
      (l * ∑ k, (2 * QF n (fun a b => ip (pd k (f a)) (pd k (f b)) * ip (f a) (f b)) c - 2 * QF n (fun a b => ip (pd k (f a)) (f b) * ip (f a) (pd k (f b))) c)
        + QF n (fun a b => ip (f a) (f b) * ip (f a) (f b)) c / l) / 4 := by
  let G : (ℕ → Space → ℝ) → (ℕ → Space → ℝ) → Space × Space → ℝ := fun u w p => ∑ a ∈ range n, c a * (u a p.1 * w a p.2)
  have H : ∀ {u w u' w'}, (∀ a, BI (u a)) → (∀ a, BI (w a)) → (∀ a, BI (u' a)) → (∀ a, BI (w' a)) → HI (fun p => G u w p * G u' w' p) (QF n (fun a b => ip (u a) (u' b) * ip (w a) (w' b)) c) := fun p q r s =>
    (HI.sum (range n) fun a => HI.sum (range n) fun b => (((p a).ip (r b)).prod ((q a).ip (s b))).cmul (c a * c b)).congr (fun p => by simp only [G, sms]; sring) (by unfold QF; /-> p : ∀ (a : ℕ), BI (u✝ a);  q : ∀ (a : ℕ), BI (w✝ a);  r : ∀ (a : ℕ), BI (u'✝ a);  s : ∀ (a : ℕ), BI (w'✝ a)  ⊢ ∑ i ∈ range n, ∑ i_1 ∈ range n, c i * c i_1 * (ip (u✝ i) (u'✝ i_1) * ip (w✝ i) (w'✝ i_1)) = ∑ i ∈ range n, ∑ j ∈ range n, c i * (fun a b => ip (u✝ a) (u'✝ b) * ip (w✝ a) (w'✝ b)) i j * c j -/ sring)
  have b := fun a => (h a).b; have d := fun k a => (h a).d k
  --> b : ∀ (a : ℕ), BI (f a);  d : ∀ (k : Fin 3) (a : ℕ), BI (pd k (f a))
  have C : HI (fun p : Space × Space => 1 / ‖p.1 - p.2‖ * (G f f p * G f f p)) (QF n (fun a b => Co (fun v => f a v * f b v) fun v => f a v * f b v) c) :=
    (HI.sum (range n) fun i => HI.sum (range n) fun j => (Co_hi ((b i).mul (b j)) ((b i).mul (b j))).cmul (c i * c j)).congr (fun p => by simp only [G, sms]; sx; sring) (by unfold QF; /-> ⊢ (∑ i ∈ range n, ∑ i_1 ∈ range n, c i * c i_1 * Co (fun x => f i x * f i_1 x) fun x => f i x * f i_1 x) = ∑ i ∈ range n, ∑ j ∈ range n, c i * … i j * c j -/ sring)
  have mG : Measurable (G f f) := by have := fun a => (b a).bm.m; simp only [G]; /-> this : ∀ (a : ℕ), Measurable (f a)  ⊢ Measurable fun p => ∑ a ∈ range n, c a * (f a p.1 * f a p.2) -/ fun_prop
  have bd : ∀ η : ℝ, 0 < η → ∀ p : Space × Space, ‖‖p.1 - p.2‖ / (‖p.1 - p.2‖ ^ 2 + η) * (G f f p * G f f p)‖ ≤ 1 / ‖p.1 - p.2‖ * (G f f p * G f f p) := fun η hη p => by
    --> η : ℝ;  hη : 0 < η;  p : Space × Space
    --> ⊢ ‖‖p.1 - p.2‖ / (‖p.1 - p.2‖ ^ 2 + η) * (G f f p * G f f p)‖ ≤ 1 / ‖p.1 - p.2‖ * (G f f p * G f f p)
    by_cases e : ‖p.1 - p.2‖ = 0; /-> e : ‖p.1 - p.2‖ = 0 -/ simp [e]
    --> e : ¬‖p.1 - p.2‖ = 0
    rw [Real.norm_of_nonneg (mul_nonneg (by positivity) (mul_self_nonneg _))]; refine mul_le_mul_of_nonneg_right ?_ (mul_self_nonneg _)
    --> ⊢ ‖p.1 - p.2‖ / (‖p.1 - p.2‖ ^ 2 + η) ≤ 1 / ‖p.1 - p.2‖
    rw [div_le_div_iff₀ (by positivity) (by positivity)]; /-> ⊢ ‖p.1 - p.2‖ * ‖p.1 - p.2‖ ≤ 1 * (‖p.1 - p.2‖ ^ 2 + η) -/ linarith
  have i := fun η hη => C.i.mono' (Measurable.aestronglyMeasurable (by fun_prop)) (ae_of_all _ (bd η hη))
  --> i : ∀ (η : ℝ), 0 < η → Integrable (fun a => ‖a.1 - a.2‖ / (‖a.1 - a.2‖ ^ 2 + η) * (G f f a * G f f a)) volume
  rw [← C.e]
  --> ⊢ ∫ (x : Space × Space), 1 / ‖x.1 - x.2‖ * (G f f x * G f f x) ≤ …
  refine le_of_tendsto (tendsto_integral_filter_of_dominated_convergence (l := 𝓝[>] (0:ℝ)) _ (eventually_nhdsWithin_of_forall fun η h => (i η h).1)
    (eventually_nhdsWithin_of_forall fun η h => ae_of_all _ (bd η h)) C.i (ae_of_all _ fun p => ?_)) (eventually_nhdsWithin_of_forall fun η (hη : 0 < η) => ?_)
  --> p : Space × Space
  --> ⊢ Tendsto (fun n => ‖p.1 - p.2‖ / (‖p.1 - p.2‖ ^ 2 + n) * (G f f p * G f f p)) (𝓝[>] 0) (𝓝 (1 / ‖p.1 - p.2‖ * (G f f p * G f f p)))
  · by_cases e : ‖p.1 - p.2‖ = 0; simp [e]
    --> e : ¬‖p.1 - p.2‖ = 0
    have : ContinuousAt (fun η => ‖p.1 - p.2‖ / (‖p.1 - p.2‖ ^ 2 + η) * (G f f p * G f f p)) 0 := by fun_prop (disch := positivity)
    convert this.tendsto.mono_left nhdsWithin_le_nhds using 2; rw [add_zero]; /-> ⊢ 1 / ‖p.1 - p.2‖ * (G f f p * G f f p) = ‖p.1 - p.2‖ / ‖p.1 - p.2‖ ^ 2 * (G f f p * G f f p) -/ field_simp
  --> η : ℝ;  hη : 0 < η
  --> ⊢ ∫ (a : Space × Space), ‖a.1 - a.2‖ / (‖a.1 - a.2‖ ^ 2 + η) * (G f f a * G f f a) ≤ …
  have le : ∀ r : ℝ, |r| ≤ √(r ^ 2 + η) := fun r => abs_le_sqrt (by linarith)
  have b0 : BM fun v : Space => (√(‖v‖ ^ 2 + η))⁻¹ := ⟨by fun_prop, (√η)⁻¹, fun v => by rw [abs_of_pos (by positivity)]; gcongr; /-> v : Space  ⊢ η ≤ ‖v‖ ^ 2 + η -/ simp⟩
  have b1 : ∀ k, BM fun v : Space => v k * (√(‖v‖ ^ 2 + η))⁻¹ := fun k => ⟨by fun_prop, 1, fun v => by
    --> k : Fin 3;  v : Space  ⊢ |v.ofLp k * (√(‖v‖ ^ 2 + η))⁻¹| ≤ 1
    rw [abs_mul, abs_of_pos (a := _⁻¹) (by positivity), mul_inv_le_iff₀ (by positivity), one_mul]; /-> ⊢ |v.ofLp k| ≤ √(‖v‖ ^ 2 + η) -/ exact (PiLp.norm_apply_le v k).trans ((le_abs_self _).trans (le _))⟩
  have Z : ∀ k, HI (fun p : Space × Space => (p.1 - p.2) k * (√(‖p.1 - p.2‖ ^ 2 + η))⁻¹ * (2 * (G f f p * G (fun a => pd k (f a)) f p))
      + (√(‖p.1 - p.2‖ ^ 2 + η))⁻¹ * (1 - ((p.1 - p.2) k * (√(‖p.1 - p.2‖ ^ 2 + η))⁻¹) ^ 2) * (G f f p * G f f p)) 0 := fun k => by
    --> k : Fin 3
    --> ⊢ HI (fun p => (p.1 - p.2).ofLp k * (√(‖p.1 - p.2‖ ^ 2 + η))⁻¹ * (2 * (G f f p * G (fun a => pd k (f a)) f p)) + (√(‖p.1 - p.2‖ ^ 2 + η))⁻¹ * (1 - ((p.1 - p.2).ofLp k * (√(‖p.1 - p.2‖ ^ 2 + η))⁻¹) ^ 2) * (G f f p * G f f p)) 0
    have c1 := (b1 k).comp (e := fun p : Space × Space => p.1 - p.2) (by fun_prop)
    --> c1 : BM fun x => (x.1 - x.2).ofLp k * (√(‖x.1 - x.2‖ ^ 2 + η))⁻¹
    have j := (c1.mul_int ((H b b (d k) b).cmul 2).i).fun_add (((b0.comp (e := fun p : Space × Space => p.1 - p.2) (by fun_prop)).mul ((BM.const 1).sub c1.sq)).mul_int (H b b b b).i)
    --> j : Integrable (fun i => (i.1 - i.2).ofLp k * (√(‖i.1 - i.2‖ ^ 2 + η))⁻¹ * (2 * (G f f i * G (fun a => pd k (f a)) f i)) + (√(‖i.1 - i.2‖ ^ 2 + η))⁻¹ * (1 - ((i.1 - i.2).ofLp k * (√(‖i.1 - i.2‖ ^ 2 + η))⁻¹) ^ 2) * (G f f i * G f f i)) volume
    refine ⟨j, (integral_prod_symm _ j).trans (integral_eq_zero_of_ae (ae_of_all _ fun y => ?_))⟩
    --> y : Space
    --> ⊢ (fun y => ∫ (x : Space), ((x, y).1 - (x, y).2).ofLp k * (√(‖(x, y).1 - (x, y).2‖ ^ 2 + η))⁻¹ * (2 * (G f f (x, y) * G (fun a => pd k (f a)) f (x, y))) + (√(‖(x, y).1 - (x, y).2‖ ^ 2 + η))⁻¹ * (1 - (((x, y).1 - (x, y).2).ofLp k * (√(‖(x, y).1 - (x, y).2‖ ^ 2 + η))⁻¹) ^ 2) * (G f f (x, y) * G f f (x, y))) y = 0 y
    have e : ∀ u x, G u f (x, y) = lin n (fun a => c a * f a y) u x := fun u x => by simp only [G, lin]; /-> u : ℕ → Space → ℝ;  x : Space  ⊢ ∑ x_1 ∈ range n, c x_1 * (u x_1 x * f x_1 y) = ∑ x_1 ∈ range n, c x_1 * f x_1 y * u x_1 x -/ sring
    simp only [e, ← pd_lin h]; /-> ⊢ ∫ (x : Space), (x - y).ofLp k * (√(‖x - y‖ ^ 2 + η))⁻¹ * (2 * (lin n (fun a => c a * f a y) f x * pd k (lin n (fun a => c a * f a y) f) x)) + (√(‖x - y‖ ^ 2 + η))⁻¹ * (1 - ((x - y).ofLp k * (√(‖x - y‖ ^ 2 + η))⁻¹) ^ 2) * (lin n (fun a => c a * f a y) f x * lin n (fun a => c a * f a y) f x) = 0 y -/ exact coul_div (Nice.lin h _ _) y hη b0 b1 k
  have sw : ∀ u w (p : Space × Space), G u w (p.2, p.1) = G w u p := fun u w p => by simp only [G]; /-> u w : ℕ → Space → ℝ;  p : Space × Space  ⊢ ∑ x ∈ range n, c x * (u x p.2 * w x p.1) = ∑ a ∈ range n, c a * (w a p.1 * u a p.2) -/ sring
  refine ((HI.mk (i η hη) rfl).le (((HI.sum univ fun k => ((Z k).add (Z k).swap).add ((((H (d k) b (d k) b).add (H (d k) b (d k) b).swap).sub ((H (d k) b b (d k)).cmul 2)).cmul l)).add
    ((H b b b b).cmul l⁻¹)).cmul (1/4)) fun p => ?_).trans_eq (by simp only [zero_add, ← two_mul, mul_zero, ← mul_sum]; /-> ⊢ 1 / 4 * (l * ∑ i, (2 * QF n (fun a b => ip (pd i (f a)) (pd i (f b)) * ip (f a) (f b)) c - 2 * QF n (fun a b => ip (pd i (f a)) (f b) * ip (f a) (pd i (f b))) c) + l⁻¹ * …) = (l * ∑ k, (2 * QF n (fun a b => ip (pd k (f a)) (pd k (f b)) * ip (f a) (f b)) c - 2 * QF n (fun a b => ip (pd k (f a)) (f b) * ip (f a) (pd k (f b))) c) + QF n (fun a b => ip (f a) (f b) * ip (f a) (f b)) c / l) / 4 -/ ring)
  --> p : Space × Space  ⊢ (long)
  simp only [sw, norm_sub_rev p.2, ← neg_sub p.1 p.2, norm_neg, PiLp.neg_apply]; generalize p.1 - p.2 = v; clear_value G
  --> v : Space  ⊢ (long)
  have p0 : 0 < √(‖v‖ ^ 2 + η) := by positivity
  have q1 : ‖v‖ * (√(‖v‖ ^ 2 + η))⁻¹ ≤ 1 := by rw [mul_inv_le_iff₀ p0, one_mul]; /-> ⊢ ‖v‖ ≤ √(‖v‖ ^ 2 + η) -/ exact (le_abs_self _).trans (le _)
  rw [show ‖v‖ / (‖v‖ ^ 2 + η) = ‖v‖ * (√(‖v‖ ^ 2 + η))⁻¹ * (√(‖v‖ ^ 2 + η))⁻¹ by rw [mul_assoc, ← mul_inv, mul_self_sqrt (by positivity), div_eq_mul_inv]]
  have q0 := inv_pos.2 p0; generalize (√(‖v‖ ^ 2 + η))⁻¹ = q at q0 q1
  --> q : ℝ;  q0 : 0 < q;  q1 : ‖v‖ * q ≤ 1  ⊢ (long)
  have q2 := pow_le_one₀ (n := 2) (by positivity) q1; rw [mul_pow, nsq] at q2
  --> q2 : (v.ofLp 0 ^ 2 + v.ofLp 1 ^ 2 + v.ofLp 2 ^ 2) * q ^ 2 ≤ 1  ⊢ (long)
  have am : ∀ x y : ℝ, 0 ≤ l * x ^ 2 + 2 * x * y + l⁻¹ * y ^ 2 := fun x y => (show 0 ≤ (l * x + y) ^ 2 / l by positivity).trans_eq (by field_simp; /-> x y : ℝ  ⊢ (l * x + y) ^ 2 = l * x * (l * x + y * 2) + y ^ 2 -/ ring)
  have am := fun k => am (G (fun a => pd k (f a)) f p - G f (fun a => pd k (f a)) p) (v k * q * G f f p)
  --> am : ∀ (k : Fin 3), 0 ≤ l * (G (fun a => pd k (f a)) f p - G f (fun a => pd k (f a)) p) ^ 2 + 2 * (G (fun a => pd k (f a)) f p - G f (fun a => pd k (f a)) p) * (v.ofLp k * q * G f f p) + l⁻¹ * (v.ofLp k * q * G f f p) ^ 2
  --> ⊢ (long)
  simp only [Fin.sum_univ_three]
  linarith [am 0, am 1, am 2, mul_le_mul_of_nonneg_right q2 (show 0 ≤ (2 * q + l⁻¹) * G f f p ^ 2 by positivity), mul_le_mul_of_nonneg_right q1 (show 0 ≤ q * G f f p ^ 2 by positivity)]
lemma dga_hi {G : Gs} (h : 0 < G.a) (g : Gs) (k) : HI (fun v => dga g k v * ga G v) (G.I * (2 * g.b k - 2 * g.a * (G.b k / G.a))) := by
  have m := g1_quartic h (G.b k) (2 * g.b k - 2 * g.a * (G.b k / G.a)) (-2 * g.a) 0 0 0
  --> m : HI (fun t => (2 * g.b k - 2 * g.a * (G.b k / G.a) + -2 * g.a * (t - G.b k / G.a) + 0 * (t - G.b k / G.a) ^ 2 + 0 * (t - G.b k / G.a) ^ 3 + 0 * (t - G.b k / G.a) ^ 4) * g1 G.a (G.b k) t) (i1 G.a (G.b k) * (2 * g.b k - 2 * g.a * (G.b k / G.a) + 0 / (2 * G.a) + 3 * 0 / (4 * G.a ^ 2)))
  rw [gI_i1 h]; simp only [ga_g1]
  --> ⊢ HI (fun v => dga g k v * (g1 G.a G.x (v.ofLp 0) * g1 G.a G.y (v.ofLp 1) * g1 G.a G.z (v.ofLp 2))) (i1 G.a G.x * i1 G.a G.y * i1 G.a G.z * …)
  obtain rfl | rfl | rfl : k = 0 ∨ k = 1 ∨ k = 2 := by omega
  --> ⊢ HI (fun v => dga g 0 v * …) (… * (2 * g.b 0 - 2 * g.a * (G.b 0 / G.a)))
  · exact (HI.sp3 m (g1_hi h G.y) (g1_hi h G.z)).congr (fun v => by rw [dga, show G.b 0 = G.x from rfl]; ring) (by rw [show G.b 0 = G.x from rfl]; /-> ⊢ i1 G.a G.x * (2 * g.b 0 - 2 * g.a * (G.x / G.a) + 0 / (2 * G.a) + 3 * 0 / (4 * G.a ^ 2)) * i1 G.a G.y * i1 G.a G.z = … * (2 * g.b 0 - 2 * g.a * (G.x / G.a)) -/ ring)
  --> ⊢ HI (fun v => dga g 1 v * …) (… * (2 * g.b 1 - 2 * g.a * (G.b 1 / G.a)))
  · exact (HI.sp3 (g1_hi h G.x) m (g1_hi h G.z)).congr (fun v => by rw [dga, show G.b 1 = G.y from rfl]; ring) (by rw [show G.b 1 = G.y from rfl]; /-> ⊢ i1 G.a G.x * (i1 G.a G.y * (2 * g.b 1 - 2 * g.a * (G.y / G.a) + 0 / (2 * G.a) + 3 * 0 / (4 * G.a ^ 2))) * i1 G.a G.z = … * (2 * g.b 1 - 2 * g.a * (G.y / G.a)) -/ ring)
  --> ⊢ HI (fun v => dga g 2 v * …) (… * (2 * g.b 2 - 2 * g.a * (G.b 2 / G.a)))
  · exact (HI.sp3 (g1_hi h G.x) (g1_hi h G.y) m).congr (fun v => by rw [dga, show G.b 2 = G.z from rfl]; ring) (by rw [show G.b 2 = G.z from rfl]; /-> ⊢ i1 G.a G.x * i1 G.a G.y * (i1 G.a G.z * (2 * g.b 2 - 2 * g.a * (G.z / G.a) + 0 / (2 * G.a) + 3 * 0 / (4 * G.a ^ 2))) = … * (2 * g.b 2 - 2 * g.a * (G.z / G.a)) -/ ring)
end

/-! ## The upper bound -/
open MeasureTheory Finset Real Filter Topology
noncomputable section
open Numerics hiding g1
def Vn (v : Space) : ℝ := ∑ A ∈ range 16, NZ A / ‖v - Rn A‖
theorem apsg {K : Type} [Fintype K] [DecidableEq K] {φ : Fin 23 × K → Space → ℝ} (hn : ∀ p, Nice (φ p)) (hs : ∀ p, ContDiff ℝ (⊤ : ℕ∞) (φ p))
    (ho : ∀ p q, HI (fun v => φ p v * φ q v) (if p = q then 1 else 0)) (c : Fin 23 → K → ℝ) (c1 : ∀ k, ∑ a, c k a ^ 2 = 1)
    {b : ℝ} (lb : ∀ ψ, (molecule 46 23 nuclei).IsState ψ → b ≤ (molecule 46 23 nuclei).energy ψ) :
    b ≤ Enuc + 2 * ∑ k, ∑ a, c k a ^ 2 * (kin (φ (k, a)) - ∫ v, φ (k, a) v * φ (k, a) v * Vn v) +
      ∑ k, ∑ l, if k = l then ∑ a, ∑ b, c k a * c k b * Co (fun v => φ (k, a) v * φ (k, b) v) (fun v => φ (k, a) v * φ (k, b) v)
      else ∑ a, ∑ b, c k a ^ 2 * c l b ^ 2 * (2 * Co (fun v => φ (k, a) v * φ (k, a) v) (fun v => φ (l, b) v * φ (l, b) v) - Co (fun v => φ (k, a) v * φ (l, b) v) (fun v => φ (l, b) v * φ (k, a) v)) := by
  have bb := fun p q => (hn p).b.mul (hn q).b
  --> bb : ∀ (p q : Fin 23 × K), BI fun x => φ p x * φ q x
  have nm := wf_norm (n := 44) ho (cf c)
  --> nm : HI (fun x => wf φ (cf c) x ^ 2) (∑ I, cf c I * cf c I)
  have v1 := HI.sum univ (wf_one (n := 44) ho (cf c) (f := φ) (w := Vn) fun p q => HI.mk ((integrable_finset_sum (range 16) fun A _ => (nuc_int (bb p q) (Rn A)).const_mul (NZ A)).congr
    (ae_of_all _ fun v => by simp only [Vn, mul_sum]; sring)) rfl)
  --> v1 : HI (fun x => ∑ i, Vn (x i) * wf1 φ φ (cf c) i x ^ 2) (∑ i, ∑ I, cf c I * ∑ q, cf c (Function.update I i q) * ∫ (x : Space), φ (I i) x * φ q x * Vn x)
  have v2 := HI.sum univ fun i => HI.sum' (univ.erase i) fun j m => wf_two (n := 44) ho (cf c) (fun p q r s => Co_hi (bb p q) (bb r s)) (ne_of_mem_erase m).symm
  --> v2 : HI (fun x => ∑ i, ∑ i_1 ∈ univ.erase i, 1 / ‖(x i, x i_1).1 - (x i, x i_1).2‖ * wf φ (cf c) x ^ 2) (∑ i, ∑ i_1 ∈ univ.erase i, ∑ I, cf c I * ∑ q, cf c (Function.update (Function.update I i q.1) i_1 q.2) * Co (fun x => φ (I i) x * φ q.1 x) fun x => φ (I i_1) x * φ q.2 x)
  have v1 := v1.congr (fun _ => rfl) (cf_E1 c c1 fun p q => ∫ v, φ p v * φ q v * Vn v)
  --> v1 : HI … (↑(#SG) * (2 * ∑ k, ∑ a, c k a ^ 2 * ∫ (v : Space), φ (k, a) v * φ (k, a) v * Vn v))
  have v2 := v2.congr (fun _ => rfl) (cf_E2 c c1 fun p q r s => Co (fun v => φ p v * φ q v) fun v => φ r v * φ s v)
  --> v2 : HI … (↑(#SG) * (2 * ∑ k, ∑ l, if k = l then ∑ a, ∑ b, c k a * c k b * Co (fun v => φ (k, a) v * φ (k, b) v) fun v => φ (k, a) v * φ (k, b) v else ∑ a, ∑ b, c k a ^ 2 * c l b ^ 2 * ((2 * Co (fun v => φ (k, a) v * φ (k, a) v) fun v => φ (l, b) v * φ (l, b) v) - Co (fun v => φ (k, a) v * φ (l, b) v) fun v => φ (l, b) v * φ (k, a) v)))
  have nm := nm.congr (fun _ => rfl) (cf_norm c c1)
  --> nm : HI (fun x => wf φ (cf c) x ^ 2) ↑(#SG)
  have p : (0:ℝ) < SG.card := Nat.cast_pos.2 (card_pos.2 ⟨1, mem_SG.2 fun _ => rfl⟩)
  refine (cutoff (molecule 46 23 nuclei) rfl rfl lb (ψ := wf (n := 44) φ (cf c)) (ContDiff.sum fun I _ => contDiff_const.mul (contDiff_prod fun m _ => (hs _).comp (contDiff_apply _ _ m))) (fun i j n e x => ?_) p nm
    (fun i k => (wf_one (n := 44) ho (cf c) (f := fun p => pd k (φ p)) (w := fun _ => 1) (M := fun p q => ip (pd k (φ p)) (pd k (φ q))) (fun p q => by simpa using ((hn p).d k).ip ((hn q).d k)) i).congr
      (fun x => by rw [wf_deriv _ hn, one_mul]) rfl) ((((v2.cmul (1/2)).sub v1).add (nm.cmul Enuc)).congr (fun x => ?_) rfl)).trans_eq ?_
  --> i j : Fin 46;  n : i ≠ j;  e : ↑i < 23 ↔ ↑j < 23;  x : Fin 46 → Space
  --> ⊢ wf φ (cf c) (x ∘ ⇑(Equiv.swap i j)) = -wf φ (cf c) x
  · rw [wf, wf, ← sum_neg_distrib]; symm
    --> ⊢ ∑ x_1, -(cf c x_1 * ∏ m, φ (x_1 m) (x m)) = ∑ I, cf c I * ∏ m, φ (I m) ((x ∘ ⇑(Equiv.swap i j)) m)
    refine Fintype.sum_equiv (Function.Involutive.toPerm (fun I : Fin 46 → Fin 23 × K => I ∘ Equiv.swap i j) fun I => by ext1; simp) _ _ fun I => ?_
    --> I : Fin 46 → Fin 23 × K
    --> ⊢ -(cf c I * ∏ m, φ (I m) (x m)) = cf c ((Function.Involutive.toPerm (fun I => I ∘ ⇑(Equiv.swap i j)) ⋯) I) * ∏ m, φ ((Function.Involutive.toPerm (fun I => I ∘ ⇑(Equiv.swap i j)) ⋯) I m) ((x ∘ ⇑(Equiv.swap i j)) m)
    change _ = cf c (I ∘ Equiv.swap i j) * ∏ m, φ ((I ∘ Equiv.swap i j) m) _
    --> ⊢ -(cf c I * ∏ m, φ (I m) (x m)) = cf c (I ∘ ⇑(Equiv.swap i j)) * ∏ m, φ ((I ∘ ⇑(Equiv.swap i j)) m) ((x ∘ ⇑(Equiv.swap i j)) m)
    rw [cf_anti c (SG_swap ((spn_iff i j).2 e)), sg_swap n, ← Equiv.prod_comp (Equiv.swap i j)]; simp only [Function.comp_apply]; /-> ⊢ -(cf c I * ∏ i_1, φ (I ((Equiv.swap i j) i_1)) (x ((Equiv.swap i j) i_1))) = -1 * cf c I * ∏ x_1, φ (I ((Equiv.swap i j) x_1)) (x ((Equiv.swap i j) x_1)) -/ ring
  --> x : Fin (44 + 2) → Space
  --> ⊢ 1 / 2 * ∑ i, ∑ i_1 ∈ univ.erase i, 1 / ‖(x i, x i_1).1 - (x i, x i_1).2‖ * wf φ (cf c) x ^ 2 - ∑ i, Vn (x i) * wf1 φ φ (cf c) i x ^ 2 + Enuc * wf φ (cf c) x ^ 2 = (molecule 46 23 nuclei).potential x * wf φ (cf c) x ^ 2
  · simp only [molecule, pot_eq, wf1_self, ← sum_mul, Vn]; /-> ⊢ 1 / 2 * ((∑ i, ∑ i_1 ∈ univ.erase i, 1 / ‖x i - x i_1‖) * wf φ (cf c) x ^ 2) - (∑ i, ∑ A ∈ range 16, NZ A / ‖x i - Rn A‖) * wf φ (cf c) x ^ 2 + Enuc * wf φ (cf c) x ^ 2 = (1 / 2 * ∑ i, ∑ j ∈ univ.erase i, 1 / ‖x i - x j‖ - ∑ i, ∑ A ∈ range 16, NZ A / ‖x i - Rn A‖ + Enuc) * wf φ (cf c) x ^ 2 -/ ring
  rw [sum_comm, div_eq_iff p.ne']; simp only [← mul_sum _ _ (1/2 : ℝ)]
  rw [sum_congr rfl fun k _ => cf_E1 c c1 fun p q => ip (pd k (φ p)) (pd k (φ q))]
  have e : ∀ p, kin (φ p) = 1/2 * ∑ k, ip (pd k (φ p)) (pd k (φ p)) := fun p => (hn p).kin.eq ((HI.sum univ fun j => ((hn p).d j).ip ((hn p).d j)).cmul _) fun x => by simp only [kd, pow_two]
  simp only [mul_sub _ (kin _), sum_sub_distrib]; simp only [e, mul_left_comm (_ ^ 2) (1/2 : ℝ), ← mul_sum _ _ (1/2 : ℝ), Fin.sum_univ_three, mul_add, sum_add_distrib]; ring

def gU (m : ℕ) : Gs := ⟨ua m, ub m 0, ub m 1, ub m 2⟩
def fU (m : ℕ) : Space → ℝ := ga (gU m)
lemma gU_pos (m) : 0 < (gU m).a := lt_max_of_lt_right (by simp)
lemma fU_bi (m) : BI (fU m) := ga_bi (gU_pos m)
def gL (q : ℕ) : Gs := if q < nU * nU then gU (q / nU) + gU (q % nU) else gU (nU + q - nU * nU)
lemma gL_pos (q) : 0 < (gL q).a := by unfold gL; split_ifs; /-> h✝ : q < nU * nU  ⊢ 0 < (gU (q / nU) + gU (q % nU)).a -/ exacts [add_pos (gU_pos _) (gU_pos _), gU_pos _]
lemma gL_I (q) : (gL q).I ≠ 0 := by have := gL_pos q; unfold Gs.I; /-> this : 0 < (gL q).a  ⊢ π / (gL q).a * √(π / (gL q).a) * rexp (gL q).e ≠ 0 -/ positivity
lemma gL_eq (q) : 1 / (gL q).a = li q ∧ (gL q).c = !₂[lc q 0, lc q 1, lc q 2] := by unfold gL li lc la; split_ifs <;> exact ⟨rfl, rfl⟩
def nF (q : ℕ) (v : Space) : ℝ := (gL q).I⁻¹ * ga (gL q) v
lemma nF_bi (q) : BI (nF q) := (ga_bi (gL_pos q)).cmul _
lemma li_pos (q) : 0 < li q := (gL_eq q).1 ▸ one_div_pos.2 (gL_pos q)
lemma cou_eq {u} (h : 0 < u) (d) : cou u d = couF u d := by
  rw [cou, couF, boys0]; split_ifs with l; swap; /-> l : ¬1234e-11 < d  ⊢ 2 / √π / √u * F0 (d / u) = 2 / √π / √u * F0 (d / u) -/ rfl
  --> l : 1234e-11 < d  ⊢ erf √(d / u) / √d = 2 / √π / √u * F0 (d / u)
  have p : 0 < d := lt_trans (by norm_num) l
  rw [F0_erf (div_pos p h), show erf = Erf from rfl, sqrt_div p.le]; /-> ⊢ Erf (√d / √u) / √d = 2 / √π / √u * (√π / 2 * Erf (√d / √u) / (√d / √u)) -/ field_simp
lemma kc_eq (p q) : Co (nF p) (nF q) = kc p q := by
  unfold nF; rw [Co_mul, Co_comm, Co_mul, Co_comm, Co_ga (gL_pos p) (gL_pos q), kc, cou_eq (add_pos (li_pos p) (li_pos q)), mul_assoc, inv_mul_cancel_left₀ (gL_I p), inv_mul_cancel_left₀ (gL_I q), dsq]
  --> ⊢ couF (1 / (gL p).a + 1 / (gL q).a) (((gL p).c.ofLp 0 - (gL q).c.ofLp 0) ^ 2 + ((gL p).c.ofLp 1 - (gL q).c.ofLp 1) ^ 2 + ((gL p).c.ofLp 2 - (gL q).c.ofLp 2) ^ 2) = couF (li p + li q) (sq3 (lc p 0 - lc q 0) (lc p 1 - lc q 1) (lc p 2 - lc q 2))
  simp only [gL_eq]; /-> ⊢ couF (li p + li q) ((![lc p 0, lc p 1, lc p 2] 0 - ![lc q 0, lc q 1, lc q 2] 0) ^ 2 + (![lc p 0, lc p 1, lc p 2] 1 - ![lc q 0, lc q 1, lc q 2] 1) ^ 2 + (![lc p 0, lc p 1, lc p 2] 2 - ![lc q 0, lc q 1, lc q 2] 2) ^ 2) = … -/ simp [sq3, pow_two]
lemma pidx {i j} (a : i < nU) (b : j < nU) : i * nU + j < nU * nU := by nlinarith
lemma gL_pair {i j} (a : i < nU) (b : j < nU) : gL (i * nU + j) = gU i + gU j := by rw [gL, if_pos (pidx a b), divq b, modq b]
lemma pairF {i j} (a : i < nU) (b : j < nU) (v) : fU i v * fU j v = uS i j * nF (i * nU + j) v := by
  rw [nF, show uS i j = (gL (i * nU + j)).I by rw [gL_pair a b]; rfl, mul_inv_cancel_left₀ (gL_I _), gL_pair a b, ga_add]; /-> ⊢ fU i v * fU j v = ga (gU i) v * ga (gU j) v -/ rfl
def aux (x : ℕ) : Space → ℝ := nF (nU * nU + x)
lemma aux_bi (x) : BI (aux x) := nF_bi _
lemma B3_eq {i j} (a : i < nU) (b : j < nU) (h : Facts) (x) : Co (aux x) (fun v => fU i v * fU j v) = B3 x (tri i j) := by
  rw [B3, (h.utri i a j b).1, (h.utri i a j b).2, ← kc_eq, ← Co_mul]; congr 1; funext v
  --> v : Space  ⊢ fU i v * fU j v = uS (max i j) (min i j) * nF (max i j * nU + min i j) v
  rw [← pairF (by omega) (by omega), symtab (f := fun i j => fU i v * fU j v) fun _ _ => mul_comm _ _]
def ph0 (p : ℕ) : Space → ℝ := lin nU (C0 p) fU
lemma ph0_bi (p) : BI (ph0 p) := BI.lin fU_bi _ _
def ph (p : ℕ) : Space → ℝ := lin (23 * (nW + 1)) (GS p 1) ph0
lemma ph_bi (p) : BI (ph p) := BI.lin ph0_bi _ _
lemma ph_on (h : Facts) : ∀ n ≤ 23 * (nW + 1), ∀ i < n, ∀ j < n, ip (ph i) (ph j) = if i = j then 1 else 0 := by
  have s0 : ∀ p q, ip (ph0 p) (ph0 q) = S0 p q := fun p q =>
    (hi_lin (M := uS) (fun i _ j _ => (ga_hi (g := gU i + gU j) (add_pos (gU_pos i) (gU_pos j))).congr (ga_add _ _) rfl) _ _).e.trans (BF_eq _ _ _ _ _)
  intro n; induction n with
  --> ⊢ 0 ≤ 23 * (nW + 1) → ∀ i < 0, ∀ j < 0, ip (ph i) (ph j) = if i = j then 1 else 0
  | zero => simp
  | succ n ih =>
  --> n : ℕ;  ih : n ≤ 23 * (nW + 1) → ∀ i < n, ∀ j < n, ip (ph i) (ph j) = if i = j then 1 else 0
  --> ⊢ n + 1 ≤ 23 * (nW + 1) → ∀ i < n + 1, ∀ j < n + 1, ip (ph i) (ph j) = if i = j then 1 else 0
  intro l; have ih := ih (by omega)
  --> l : n + 1 ≤ 23 * (nW + 1);  ih : ∀ i < n, ∀ j < n, ip (ph i) (ph j) = if i = j then 1 else 0
  have p := h.gspos n l
  --> p : 0 < S0 n n - ∑ k ∈ range n, GS n 0 k * GS n 0 k
  have o : ∀ j < n, ip (ph j) (ph0 n) = GS n 0 j := fun j m => by rw [GS, if_pos rfl, if_pos m, ph, ip_lin ph0_bi (ph0_bi _)]; /-> j : ℕ;  m : j < n  ⊢ ∑ i ∈ range (23 * (nW + 1)), GS j 1 i * ip (ph0 i) (ph0 n) = ∑ b ∈ range (23 * (nW + 1)), GS j 1 b * S0 b n -/ simp only [s0]
  have e : ∀ g, BI g → ip (ph n) g = (ip (ph0 n) g - ∑ k ∈ range n, GS n 0 k * ip (ph k) g) / √(S0 n n - ∑ k ∈ range n, GS n 0 k * GS n 0 k) := fun g b => by
    --> g : Space → ℝ;  b : BI g
    --> ⊢ ip (ph n) g = (ip (ph0 n) g - ∑ k ∈ range n, GS n 0 k * ip (ph k) g) / √(S0 n n - ∑ k ∈ range n, GS n 0 k * GS n 0 k)
    simp only [ph, ip_lin ph0_bi b]
    --> ⊢ ∑ i ∈ range (23 * (nW + 1)), GS n 1 i * ip (ph0 i) g = (ip (ph0 n) g - ∑ x ∈ range n, GS n 0 x * ∑ i ∈ range (23 * (nW + 1)), GS x 1 i * ip (ph0 i) g) / …
    rw [rsum (g := fun j => ((if n = j then 1 else 0) * ip (ph0 j) g - tr n (fun k => GS k 1) (GS n 0) j * ip (ph0 j) g) / √(S0 n n - ∑ k ∈ range n, GS n 0 k * GS n 0 k))
      fun j _ => by rw [GS.eq_1 n 1 j, if_neg one_ne_zero, tr]; ring, ← sum_div, sum_sub_distrib, sum_tr]; /-> ⊢ (∑ x ∈ range (23 * (nW + 1)), (if n = x then 1 else 0) * ip (ph0 x) g - ∑ j ∈ range n, GS n 0 j * ∑ i ∈ range (23 * (nW + 1)), GS j 1 i * ip (ph0 i) g) / … = (ip (ph0 n) g - ∑ x ∈ range n, GS n 0 x * ∑ i ∈ range (23 * (nW + 1)), GS x 1 i * ip (ph0 i) g) / √(S0 n n - ∑ k ∈ range n, GS n 0 k * GS n 0 k) -/ simp [show n < 23 * (nW + 1) from l]
  have a : ∀ j < n, ip (ph n) (ph j) = 0 := fun j m => by
    --> j : ℕ;  m : j < n  ⊢ ip (ph n) (ph j) = 0
    rw [e _ (ph_bi j), rsum (g := fun k => GS n 0 k * if k = j then 1 else 0) fun k w => by rw [ih k w j m], ip_comm, o j m]; /-> ⊢ (GS n 0 j - ∑ i ∈ range n, GS n 0 i * if i = j then 1 else 0) / √(S0 n n - ∑ k ∈ range n, GS n 0 k * GS n 0 k) = 0 -/ simp [m]
  have b : ip (ph n) (ph n) = 1 := by
    rw [e _ (ph_bi n), sum_eq_zero (f := fun k => GS n 0 k * ip (ph k) (ph n)) fun k w => by rw [ip_comm, a k (mem_range.1 w), mul_zero], ip_comm, e _ (ph0_bi n), s0,
      rsum (g := fun k => GS n 0 k * GS n 0 k) fun k w => by rw [o k w], sub_zero, div_div, mul_self_sqrt p.le, div_self p.ne']
  intro i x j y
  --> i : ℕ;  x : i < n + 1;  j : ℕ;  y : j < n + 1
  rcases Nat.lt_succ_iff_lt_or_eq.1 x with x | rfl <;> rcases Nat.lt_succ_iff_lt_or_eq.1 y with y | rfl
  --> x : i < n;  y : j < n
  exacts [ih i x j y, by rw [ip_comm, a i x, if_neg x.ne], by rw [a j y, if_neg y.ne'], by simp [b]]
def orb (k a : ℕ) : Space → ℝ := lin nU (Cu k a) fU
lemma orb_nice (k a) : Nice (orb k a) := Nice.lin (fun i => ga_nice (gU_pos i)) _ _
lemma orb_on (h : Facts) {k a l b} (p : k < 23) (q : a < nW + 1) (r : l < 23) (s : b < nW + 1) : ip (orb k a) (orb l b) = if k = l ∧ a = b then 1 else 0 := by
  have e : ∀ k a, orb k a = ph (k * (nW + 1) + a) := fun k a => lin_tr _ _ _ _ _
  rw [e, e, ph_on h _ le_rfl _ (by nlinarith) _ (by nlinarith)]; refine if_congr ⟨fun e => ?_, fun e => by rw [e.1, e.2]⟩ rfl rfl
  --> e : k * (nW + 1) + a = l * (nW + 1) + b  ⊢ k = l ∧ a = b
  exact ⟨by rw [← divq q k, e, divq s], by rw [← modq q k, e, modq s]⟩
def pr (k a l b : ℕ) (v : Space) : ℝ := orb k a v * orb l b v
lemma pr_bi (k a l b) : BI (pr k a l b) := (orb_nice k a).b.mul (orb_nice l b).b
lemma pr_comm (k a l b) : pr k a l b = pr l b k a := funext fun _ => mul_comm _ _
lemma pr_eq (k a l b) : pr k a l b = fun v => ∑ i ∈ range nU, Cu k a i * ∑ j ∈ range nU, Cu l b j * (fU i v * fU j v) := funext fun v => by simp only [pr, orb, lin, sms]; sx; /-> ⊢ ∑ i ∈ range nU, ∑ j ∈ range nU, Cu k a i * fU i v * (Cu l b j * fU j v) = ∑ x ∈ range nU, ∑ i ∈ range nU, Cu k a x * (Cu l b i * (fU x v * fU i v)) -/ sring
lemma Co_ll {f : ℕ → Space → ℝ} (b : ∀ i, BI (f i)) (n m c d) : Co (lin n c f) (lin m d f) = ∑ i ∈ range n, c i * ∑ j ∈ range m, d j * Co (f i) (f j) := by
  rw [Co_lin' (BI.lin b _ _) b]; /-> ⊢ ∑ i ∈ range n, c i * Co (f i) (lin m d f) = ∑ i ∈ range n, c i * ∑ j ∈ range m, d j * Co (f i) (f j) -/ simp only [Co_lin (b _) b]
lemma Xe_le (h : Facts) (k a l) : Xe k a l ≤ Co (pr k a l 0) (pr k a l 0) := by
  let η := fun m => lin (m + 1) (fun x => uY (tri m x)) aux
  have bη : ∀ m, BI (η m) := fun m => BI.lin aux_bi _ _
  have e : Xe k a l = ∑ m ∈ range (min (ucnt (k * (nW + 1) + a) l) nX), Co (η m) (pr k a l 0) ^ 2 := rsum fun m _ => by
    --> m : ℕ;  x✝ : m < min (ucnt (k * (nW + 1) + a) l) nX
    --> ⊢ (∑ x ∈ range (m + 1), uY (tri m x) * (fun x => ∑ m ∈ range nU, Cu k a m * Bh x m l) x) ^ 2 = Co (η m) (pr k a l 0) ^ 2
    rw [Co_lin' (pr_bi _ _ _ _) aux_bi]; congr 1; refine rsum fun x _ => ?_; congr 1; rw [pr_eq]; symm
    --> x : ℕ;  x✝ : x < m + 1
    --> ⊢ (Co (aux x) fun v => ∑ i ∈ range nU, Cu k a i * ∑ j ∈ range nU, Cu l 0 j * (fU i v * fU j v)) = …
    refine (Co_lin (aux_bi x) (fun i => BI.lin (fun j => (fU_bi i).mul (fU_bi j)) nU (Cu l 0)) _ _).trans (rsum fun i p => ?_)
    --> i : ℕ;  p : i < nU
    --> ⊢ Cu k a i * Co (aux x) (lin nU (Cu l 0) fun j x => fU i x * fU j x) = Cu k a i * Bh x i l
    rw [Co_lin (aux_bi x) fun j => (fU_bi i).mul (fU_bi j)]; congr 1; /-> ⊢ (∑ i_1 ∈ range nU, Cu l 0 i_1 * Co (aux x) fun x => fU i x * fU i_1 x) = Bh x i l -/ exact rsum fun j q => by rw [B3_eq p q h]
  let s := fun m => if m < min (ucnt (k * (nW + 1) + a) l) nX then Co (η m) (pr k a l 0) else 0
  have f := Co_fit (pr_bi k a l 0) (BI.lin bη nX s)
  --> f : 2 * Co (lin nX s η) (pr k a l 0) - Co (lin nX s η) (lin nX s η) ≤ Co (pr k a l 0) (pr k a l 0)
  have p : 0 ≤ QF _ _ _ := h.uaux s
  --> p : 0 ≤ QF nX (fun i j => (if i = j then 1 else 0) - ∑ x ∈ range (i + 1), uY (tri i x) * VY j x) s
  rw [← sum_lt (min_le_right _ _)] at e
  --> e : Xe k a l = ∑ i ∈ range nX, if i < min (ucnt (k * (nW + 1) + a) l) nX then Co (η i) (pr k a l 0) ^ 2 else 0
  rw [QF_sub, QF_diag, show ∑ i ∈ range nX, 1 * s i ^ 2 = Xe k a l from e ▸ rsum fun i _ => by simp only [s]; split_ifs <;> simp] at p
  --> p : 0 ≤ Xe k a l - QF nX (fun i j => ∑ x ∈ range (i + 1), uY (tri i x) * VY j x) s
  rw [Co_lin' (pr_bi _ _ _ _) bη, show ∑ i ∈ range nX, s i * Co (η i) (pr k a l 0) = Xe k a l from e ▸ rsum fun i _ => by simp only [s]; /-> f : 2 * ∑ i ∈ range nX, s i * Co (η i) (pr k a l 0) - Co (lin nX s η) (lin nX s η) ≤ Co (pr k a l 0) (pr k a l 0);  i : ℕ;  x✝ : i < nX  ⊢ (if i < min (ucnt (k * (nW + 1) + a) l) nX then Co (η i) (pr k a l 0) else 0) * Co (η i) (pr k a l 0) = if i < min (ucnt (k * (nW + 1) + a) l) nX then Co (η i) (pr k a l 0) ^ 2 else 0 -/ split_ifs <;> simp [pow_two],
    show Co (lin nX s η) (lin nX s η) = QF nX (fun i j => ∑ x ∈ range (i + 1), uY (tri i x) * VY j x) s by
      rw [Co_ll bη]; refine rsum fun i _ => ?_; rw [mul_sum]; refine rsum fun j _ => ?_; rw [Co_ll aux_bi]; simp only [aux, kc_eq, VY, Vx]; ring] at f
  --> f : 2 * Xe k a l - QF nX (fun i j => ∑ x ∈ range (i + 1), uY (tri i x) * VY j x) s ≤ Co (pr k a l 0) (pr k a l 0)
  linarith
def dnsy (k : ℕ) (v : Space) : ℝ := QF nU (Dm k) fun i => fU i v
lemma dens_tri (k) : dnsy k = fun v => ∑ i ∈ range nU, lin (i + 1) (Dt k i) (fun j v => fU i v * fU j v) v := funext fun v => by
  --> ⊢ dnsy k v = ∑ i ∈ range nU, lin (i + 1) (Dt k i) (fun j v => fU i v * fU j v) v
  rw [dnsy, QF, sum_tri fun i j => by simp only [Dm, mul_comm (Cu _ _ j)]; ring]; simp only [lin, Dt]; /-> ⊢ ∑ i ∈ range nU, ∑ j ∈ range (i + 1), (if j < i then 2 else 1) * (fU i v * Dm k i j * fU j v) = ∑ i ∈ range nU, ∑ i_1 ∈ range (i + 1), (if i_1 < i then 2 else 1) * Dm k i i_1 * (fU i v * fU i_1 v) -/ sring
lemma dens_bi (k) : BI (dnsy k) := dens_tri k ▸ BI.sum _ fun i => BI.lin (fun j => (fU_bi i).mul (fU_bi j)) _ _
lemma dens_one (k a v) : QF nU (fun i j => Cu k a i * Cu k a j) (fun i => fU i v) = pr k a k a v := by simp only [QF, pr, orb, lin, sms]; /-> ⊢ ∑ x ∈ range nU, ∑ x_1 ∈ range nU, fU x v * (Cu k a x * Cu k a x_1) * fU x_1 v = ∑ i ∈ range nU, ∑ j ∈ range nU, Cu k a i * fU i v * (Cu k a j * fU j v) -/ sring
def tfit (k : ℕ) : Space → ℝ := lin (utn k) (utv k) fun t => aux (uti k t)
lemma tfit_bi (k) : BI (tfit k) := BI.lin (fun _ => aux_bi _) _ _
lemma tf_eq (h : Facts) (k) : tf k = 2 * Co (tfit k) (dnsy k) - Co (tfit k) (tfit k) := by
  rw [tfit, Co_ll fun _ => aux_bi _, Co_lin' (dens_bi k) fun _ => aux_bi _, tf]; refine congrArg₂ _ (congrArg _ (rsum fun t l => ?_)) (by simp only [aux, kc_eq, Vx])
  --> t : ℕ;  l : t < utn k  ⊢ utv k t * tb k t = utv k t * Co (aux (uti k t)) (dnsy k)
  rw [tb, if_pos l, dens_tri, Co_sum _ (aux_bi _) fun i => BI.lin (fun j => (fU_bi i).mul (fU_bi j)) _ _]; congr 1; refine rsum fun i p => ?_
  --> i : ℕ;  p : i < nU
  --> ⊢ ∑ j ∈ range (i + 1), Dt k i j * B3 (uti k t) (tri i j) = Co (aux (uti k t)) (lin (i + 1) (Dt k i) fun j x => fU i x * fU j x)
  rw [Co_lin (aux_bi _) fun j => (fU_bi i).mul (fU_bi j)]; /-> ⊢ … = ∑ i_1 ∈ range (i + 1), Dt k i i_1 * Co (aux (uti k t)) fun x => fU i x * fU i_1 x -/ exact rsum fun j q => by rw [B3_eq p (by omega) h]
lemma J_le (h : Facts) : Co (dnsy 23) (dnsy 23) ≤ tf 23 + Jres ^ 2 := by
  let sub : ℕ → ℝ := fun q => ∑ j ∈ range 4, if uocc q j < ubs nbl ∧ ubi (uocc q j) = q ∧ urank (uocc q j) = j then ubv (uocc q j) else 0
  have a : CN _ Jres := (CN.sum nbl (f := fun b => lin (ubn b) (fun i => ubv (ubs b + i)) fun i => nF (ubi (ubs b + i))) fun b => ⟨BI.lin (fun _ => nF_bi _) _ _, sqrt_le_sqrt (le_max_of_le_right (le_of_eq (by
      --> b : ℕ
      --> ⊢ Co (lin (ubn b) (fun i => ubv (ubs b + i)) fun i => nF (ubi (ubs b + i))) (lin (ubn b) (fun i => ubv (ubs b + i)) fun i => nF (ubi (ubs b + i))) = ∑ i ∈ range (ubn b), brow b i
      rw [Co_ll fun _ => nF_bi _]; simp only [mul_sum, ← mul_assoc]; rw [sum_tri fun i j => by rw [Co_comm]; ring]; exact rsum fun i l => by simp only [brow, if_pos l, kc_eq])))⟩).add
    (CN.sum (nU * nU + nX) (f := fun q v => (lr q - sub q) * nF q v) (r := fun q => |lr q - sub q| * √(kc q q)) fun q => ⟨(nF_bi q).cmul _, by
      --> q : ℕ
      --> ⊢ √(Co (fun v => (lr q - sub q) * nF q v) fun v => (lr q - sub q) * nF q v) ≤ |lr q - sub q| * √(kc q q)
      rw [Co_mul, Co_comm, Co_mul, kc_eq, ← mul_assoc, sqrt_mul (mul_self_nonneg _), sqrt_mul_self_eq_abs]⟩)
  --> a : CN (fun v => ∑ i ∈ range nbl, lin (ubn i) (fun i_1 => ubv (ubs i + i_1)) (fun i_1 => nF (ubi (ubs i + i_1))) v + ∑ i ∈ range (nU * nU + nX), (lr i - sub i) * nF i v) Jres
  have e : (fun v => ∑ b ∈ range nbl, lin (ubn b) (fun i => ubv (ubs b + i)) (fun i => nF (ubi (ubs b + i))) v + ∑ q ∈ range (nU * nU + nX), (lr q - sub q) * nF q v) = fun v => dnsy 23 v + -1 * tfit 23 v := funext fun v => by
    --> v : Space
    --> ⊢ ∑ b ∈ range nbl, lin (ubn b) (fun i => ubv (ubs b + i)) (fun i => nF (ubi (ubs b + i))) v + ∑ q ∈ range (nU * nU + nX), (lr q - sub q) * nF q v = dnsy 23 v + -1 * tfit 23 v
    have e1 : ∀ n, ∑ b ∈ range n, lin (ubn b) (fun i => ubv (ubs b + i)) (fun i => nF (ubi (ubs b + i))) v = ∑ s ∈ range (ubs n), ubv s * nF (ubi s) v := fun n => by
      --> n : ℕ  ⊢ ∑ b ∈ range n, … = ∑ s ∈ range (ubs n), ubv s * nF (ubi s) v
      induction n with
      --> ⊢ ∑ b ∈ range 0, … = ∑ s ∈ range (ubs 0), ubv s * nF (ubi s) v
      | zero => simp [ubs]
      --> ih : ∑ b ∈ range n, lin (ubn b) (fun i => ubv (ubs b + i)) (fun i => nF (ubi (ubs b + i))) v = ∑ s ∈ range (ubs n), ubv s * nF (ubi s) v
      --> ⊢ ∑ b ∈ range (n + 1), … = ∑ s ∈ range (ubs (n + 1)), ubv s * nF (ubi s) v
      | succ n ih => rw [sum_range_succ, ih, show ubs (n + 1) = ubs n + ubn n from sum_range_succ _ _, sum_range_add]; /-> ⊢ ∑ s ∈ range (ubs n), ubv s * nF (ubi s) v + lin (ubn n) (fun i => ubv (ubs n + i)) (fun i => nF (ubi (ubs n + i))) v = ∑ x ∈ range (ubs n), ubv x * nF (ubi x) v + ∑ x ∈ range (ubn n), ubv (ubs n + x) * nF (ubi (ubs n + x)) v -/ rfl
    have e2 : ∑ s ∈ range (ubs nbl), ubv s * nF (ubi s) v = ∑ q ∈ range (nU * nU + nX), sub q * nF q v := by
      have k := fun s (m : s ∈ range (ubs nbl)) => h.ulists.1 s (mem_range.1 m)
      --> k : ∀ s ∈ range (ubs nbl), ubi s < nU * nU + nX ∧ urank s < 4 ∧ uocc (ubi s) (urank s) = s
      simp only [sub, sum_mul]; rw [← sum_product']
      --> ⊢ … = ∑ x ∈ range (nU * nU + nX) ×ˢ range 4, (if uocc x.1 x.2 < ubs nbl ∧ ubi (uocc x.1 x.2) = x.1 ∧ urank (uocc x.1 x.2) = x.2 then ubv (uocc x.1 x.2) else 0) * nF x.1 v
      refine sum_of_injOn (fun s => (ubi s, urank s)) (fun x p y q e => ?_) (fun s m => by simp [k s m]) (fun x _ m => ?_) fun s m => by simp [k s m, mem_range.1 m]
      --> x : ℕ;  p : x ∈ ↑(range (ubs nbl));  y : ℕ;  q : y ∈ ↑(range (ubs nbl))
      --> e : (fun s => (ubi s, urank s)) x = (fun s => (ubi s, urank s)) y  ⊢ x = y
      · rw [← (k x p).2.2, (Prod.mk.inj e).1, (Prod.mk.inj e).2, (k y q).2.2]
      --> x : ℕ × ℕ;  x✝ : x ∈ range (nU * nU + nX) ×ˢ range 4
      --> m : x ∉ (fun s => (ubi s, urank s)) '' ↑(range (ubs nbl))
      --> ⊢ (if uocc x.1 x.2 < ubs nbl ∧ ubi (uocc x.1 x.2) = x.1 ∧ urank (uocc x.1 x.2) = x.2 then ubv (uocc x.1 x.2) else 0) * nF x.1 v = 0
      · rw [if_neg fun z => m ⟨_, mem_range.2 z.1, Prod.ext z.2.1 z.2.2⟩, zero_mul]
    simp only [sub_mul, sum_sub_distrib]; rw [e1, e2, add_sub_cancel, sum_range_add, flat, dens_tri]; congr 1
    --> ⊢ ∑ p ∈ range nU, ∑ q ∈ range nU, lr (p * nU + q) * nF (p * nU + q) v = (fun v => ∑ i ∈ range nU, lin (i + 1) (Dt 23 i) (fun j v => fU i v * fU j v) v) v
    · refine rsum fun i p => ?_; rw [lin, ← sum_lt (show i + 1 ≤ nU from p)]; refine rsum fun j q => ?_
      --> i : ℕ;  p : i < nU;  j : ℕ;  q : j < nU
      --> ⊢ lr (i * nU + j) * nF (i * nU + j) v = if j < i + 1 then Dt 23 i j * (fU i v * fU j v) else 0
      rw [lr, if_pos (pidx p q), divq q, modq q, pairF p q, ite_zero_mul, mul_assoc]
    --> ⊢ ∑ x ∈ range nX, lr (nU * nU + x) * nF (nU * nU + x) v = -1 * tfit 23 v
    · rw [rsum (g := fun x => -1 * ∑ t ∈ range (utn 23), (if uti 23 t = x then utv 23 t else 0) * aux x v) fun x _ => by rw [← sum_mul]; simp [lr, aux], ← mul_sum, sum_comm]; congr 1
      --> ⊢ ∑ y ∈ range (utn 23), ∑ x ∈ range nX, (if uti 23 y = x then utv 23 y else 0) * aux x v = tfit 23 v
      exact rsum fun t l => by simp [h.ulists.2 t l]
  rw [e] at a; have := (sqrt_le_iff.1 a.2).2
  --> a : CN (fun v => dnsy 23 v + -1 * tfit 23 v) Jres
  --> this : (Co (fun v => dnsy 23 v + -1 * tfit 23 v) fun v => dnsy 23 v + -1 * tfit 23 v) ≤ Jres ^ 2
  rw [Co_sq (dens_bi _) (tfit_bi _)] at this; /-> this : Co (tfit 23) (tfit 23) * (-1 * -1) + 2 * Co (tfit 23) (dnsy 23) * -1 + Co (dnsy 23) (dnsy 23) ≤ Jres ^ 2 -/ linarith [tf_eq h 23]
lemma Tu_eq (k a) : kin (orb k a) = Tu k a :=
  ((orb_nice k a).kin.eq (Tg_lin gU_pos nU (Cu k a) (orb_nice k a)) fun v => by simp only [kd, pow_two]; rfl).trans
    ((hi_lin (fun i _ j _ => Tg_hi (gU_pos i) (gU_pos j)) _ _).e.trans (BF_eq _ _ _ _ _))
lemma Vu_eq (k a) : ∫ v, orb k a v * orb k a v * Vn v = Vu k a := by
  refine (hi_lin2 (M := uV) (fun i p j q => ?_) _ _).e.trans (BF_eq _ _ _ _ _)
  --> i : ℕ;  p : i < nU;  j : ℕ;  q : j < nU  ⊢ HI (fun v => fU i v * fU j v * Vn v) (uV i j)
  refine (HI.sum (range 16) fun A => (nuc_ga (gL_pos (i * nU + j)) (Rn A)).cmul (NZ A)).congr (fun v => by simp only [gL_pair p q, ga_add, Vn, mul_sum, fU]; sring) ?_
  --> ⊢ ∑ i_1 ∈ range 16, NZ i_1 * ((gL (i * nU + j)).I * couF (1 / (gL (i * nU + j)).a) (‖(gL (i * nU + j)).c - Rn i_1‖ ^ 2)) = uV i j
  simp only [uV, gL_eq, cou_eq (li_pos _), dsq, mul_sum, mul_left_comm (NZ _)]; rw [gL_pair p q]; refine rsum fun A _ => congrArg₂ _ rfl ?_; simp [sq3, Rn, pow_two]
lemma Gd_eq (k) (d : Fin 3) (a b) : ip (pd d (orb k a)) (orb k b) = Gd k d a b := by
  rw [show pd d (orb k a) = _ from funext (pd_lin (fun i => ga_nice (gU_pos i)) _ _ _)]
  --> ⊢ ip (lin nU (Cu k a) fun i => pd d (ga (gU i))) (orb k b) = Gd k (↑d) a b
  refine (hi_lin (M := uD d) (fun i _ j _ => (dga_hi (G := gU i + gU j) (add_pos (gU_pos i) (gU_pos j)) (gU i) d).congr (fun v => by rw [pd_ga, ga_add, fU]; ring) ?_) _ _).e.trans (BF_eq _ _ _ _ _)
  --> i : ℕ;  x✝¹ : i < nU;  j : ℕ;  x✝ : j < nU
  --> ⊢ (gU i + gU j).I * (2 * (gU i).b d - 2 * (gU i).a * ((gU i + gU j).b d / (gU i + gU j).a)) = uD (↑d) i j
  fin_cases d <;> rfl
lemma HB_ge (h : Facts) {k} (l : k < 23) : QF nW (fun a b => Co (pr k (a+1) k (b+1)) (pr k (a+1) k (b+1))) (fun a => uc k (a+1)) ≤ HB k := by
  refine (pair_hardy (fun a => orb_nice k (a+1)) nW _ (h.ucoef k l).2.2.1).trans_eq ?_
  have dg : ∀ M : ℕ → ℕ → ℝ, QF nW (fun a b => M a b * ip (orb k (a+1)) (orb k (b+1))) (fun a => uc k (a+1)) = ∑ a ∈ range nW, M a a * uc k (a+1) ^ 2 := fun M => by
    --> M : ℕ → ℕ → ℝ
    --> ⊢ (QF nW (fun a b => M a b * ip (orb k (a + 1)) (orb k (b + 1))) fun a => uc k (a + 1)) = ∑ a ∈ range nW, M a a * uc k (a + 1) ^ 2
    rw [← QF_diag]; refine QF_congr (fun a p b q => ?_) _; rw [orb_on h l (by omega) l (by omega)]; /-> a : ℕ;  p : a < nW;  b : ℕ;  q : b < nW  ⊢ (M a b * if k = k ∧ a + 1 = b + 1 then 1 else 0) = if a = b then M a a else 0 -/ by_cases e : a = b <;> simp [e]
  simp only [dg]; rw [HB, sum_sub_distrib]; refine congrArg (· / 4) (congrArg₂ _ (congrArg _ (congrArg₂ _ ?_ ?_)) (congrArg (· / ulam k) (rsum fun a p => by rw [orb_on h l (by omega) l (by omega)]; /-> a : ℕ;  p : a < nW  ⊢ (if k = k ∧ a + 1 = a + 1 then 1 else 0) * uc k (a + 1) ^ 2 = uc k (a + 1) ^ 2 -/ simp)))
  --> ⊢ ∑ x, 2 * ∑ a ∈ range nW, ip (pd x (orb k (a + 1))) (pd x (orb k (a + 1))) * uc k (a + 1) ^ 2 = 4 * ∑ a ∈ range nW, Tu k (a + 1) * uc k (a + 1) ^ 2
  · simp only [mul_sum]; rw [sum_comm]; refine rsum fun a _ => ?_
    --> a : ℕ;  x✝ : a < nW  ⊢ ∑ x, 2 * (… * uc k (a + 1) ^ 2) = 4 * (Tu k (a + 1) * uc k (a + 1) ^ 2)
    have n := orb_nice k (a+1)
    --> n : Nice (orb k (a + 1))
    rw [← Tu_eq, n.kin.eq ((HI.sum univ fun j => (n.d j).ip (n.d j)).cmul (1/2)) fun x => by simp only [kd, pow_two]]; sx; /-> ⊢ … = ∑ i, 4 * (1 / 2 * ip (pd i (orb k (a + 1))) (pd i (orb k (a + 1))) * uc k (a + 1) ^ 2) -/ sring
  --> ⊢ (∑ x, 2 * QF nW (fun a b => ip (pd x (orb k (a + 1))) (orb k (b + 1)) * ip (orb k (a + 1)) (pd x (orb k (b + 1)))) fun a => uc k (a + 1)) = 2 * ∑ a ∈ range nW, ∑ b ∈ range nW, (uc k (a + 1) * ∑ d ∈ range 3, Gd k d (a + 1) (b + 1) * Gd k d (b + 1) (a + 1)) * uc k (b + 1)
  · rw [← mul_sum]; refine congrArg _ (Eq.trans ?_ (QF_sum nW 3 (fun d a b => Gd k d (a+1) (b+1) * Gd k d (b+1) (a+1)) fun a => uc k (a+1)).symm)
    --> ⊢ (∑ i, QF nW (fun a b => ip (pd i (orb k (a + 1))) (orb k (b + 1)) * ip (orb k (a + 1)) (pd i (orb k (b + 1)))) fun a => uc k (a + 1)) = ∑ k_1 ∈ range 3, QF nW (fun a b => Gd k k_1 (a + 1) (b + 1) * Gd k k_1 (b + 1) (a + 1)) fun a => uc k (a + 1)
    simp only [Finset.sum_range, ip_comm (orb _ _), Gd_eq]
def Jkl (k l : ℕ) : ℝ := ∑ a ∈ range (nW + 1), ∑ b ∈ range (nW + 1), uc k a ^ 2 * uc l b ^ 2 * Co (pr k a k a) (pr l b l b)
lemma pair_le (h : Facts) {k} (l : k < 23) : ∑ a ∈ range (nW + 1), ∑ b ∈ range (nW + 1), uc k a * uc k b * Co (pr k a k b) (pr k a k b) ≤ 2 * Jkl k k + Epair k := by
  obtain ⟨p, c0, -, ca⟩ := h.ucoef k l
  --> p : 0 < 2 * uc k 0 ^ 2 - 1;  c0 : 0 ≤ uc k 0;  ca : ∀ a < nW, uc k (a + 1) ≤ 0
  let τ := lin nW (fun a => uc k (a+1) ^ 2) fun a => pr k (a+1) k (a+1)
  have bp := fun a => pr_bi k (a+1) k (a+1)
  --> bp : ∀ (a : ℕ), BI (pr k (a + 1) k (a + 1))
  have bτ : BI τ := BI.lin bp _ _
  have hB := HB_ge h l
  --> hB : (QF nW (fun a b => Co (pr k (a + 1) k (b + 1)) (pr k (a + 1) k (b + 1))) fun a => uc k (a + 1)) ≤ HB k
  have e1 : ∑ a ∈ range (nW + 1), ∑ b ∈ range (nW + 1), uc k a * uc k b * Co (pr k a k b) (pr k a k b) = QF nW (fun a b => Co (pr k (a+1) k (b+1)) (pr k (a+1) k (b+1))) (fun a => uc k (a+1))
      + 2 * uc k 0 * ∑ a ∈ range nW, uc k (a+1) * Co (pr k (a+1) k 0) (pr k (a+1) k 0) + uc k 0 ^ 2 * Co (pr k 0 k 0) (pr k 0 k 0) := by
    simp only [sum_range_succ', sum_add_distrib, QF, mul_right_comm _ (Co _ _), fun a => pr_comm k 0 k (a+1), fun a => mul_comm (uc k (a+1)) (uc k 0), mul_assoc (uc k 0), ← mul_sum]; ring
  have e2 : Jkl k k = Co τ τ + 2 * uc k 0 ^ 2 * Co τ (pr k 0 k 0) + uc k 0 ^ 2 * uc k 0 ^ 2 * Co (pr k 0 k 0) (pr k 0 k 0) := by
    have := (Co_ll (fun a => pr_bi k a k a) (nW+1) (nW+1) (fun a => uc k a ^ 2) fun a => uc k a ^ 2).symm
    --> this : ∑ i ∈ range (nW + 1), uc k i ^ 2 * ∑ j ∈ range (nW + 1), uc k j ^ 2 * Co (pr k i k i) (pr k j k j) = Co (lin (nW + 1) (fun a => uc k a ^ 2) fun a => pr k a k a) (lin (nW + 1) (fun a => uc k a ^ 2) fun a => pr k a k a)
    rw [show lin (nW+1) (fun a => uc k a ^ 2) (fun a => pr k a k a) = fun v => τ v + uc k 0 ^ 2 * pr k 0 k 0 v from funext fun v => sum_range_succ' _ _, Co_sq bτ (pr_bi _ _ _ _), Co_comm _ τ] at this
    --> this : … = Co (pr k 0 k 0) (pr k 0 k 0) * (uc k 0 ^ 2 * uc k 0 ^ 2) + 2 * Co τ (pr k 0 k 0) * uc k 0 ^ 2 + Co τ τ
    simp only [mul_sum, ← mul_assoc] at this; rw [Jkl, this]; /-> this : ∑ x ∈ range (nW + 1), ∑ x_1 ∈ range (nW + 1), uc k x ^ 2 * uc k x_1 ^ 2 * Co (pr k x k x) (pr k x_1 k x_1) = Co (pr k 0 k 0) (pr k 0 k 0) * uc k 0 ^ 2 * uc k 0 ^ 2 + 2 * Co τ (pr k 0 k 0) * uc k 0 ^ 2 + Co τ τ  ⊢ Co (pr k 0 k 0) (pr k 0 k 0) * uc k 0 ^ 2 * uc k 0 ^ 2 + 2 * Co τ (pr k 0 k 0) * uc k 0 ^ 2 + Co τ τ = … -/ ring
  have e3 := (tf_eq h k).trans_le (Co_fit (dens_bi k) (tfit_bi k))
  --> e3 : tf k ≤ Co (dnsy k) (dnsy k)
  rw [show dnsy k = fun v => pr k 0 k 0 v + 2 / (2 * uc k 0 ^ 2 - 1) * τ v from funext fun v => by unfold dnsy Dm; simp only [if_pos l, QF_add, QF_mul, QF_sum, dens_one]; rfl, Co_sq (pr_bi _ _ _ _) bτ] at e3
  --> e3 : tf k ≤ Co τ τ * (2 / (2 * uc k 0 ^ 2 - 1) * (2 / (2 * uc k 0 ^ 2 - 1))) + 2 * Co τ (pr k 0 k 0) * (2 / (2 * uc k 0 ^ 2 - 1)) + Co (pr k 0 k 0) (pr k 0 k 0)
  have e4 : Co τ τ ≤ unr k * HB k := by
    have d : ∑ a ∈ range nW, uc k (a+1) ^ 2 * Co (pr k (a+1) k (a+1)) (pr k (a+1) k (a+1)) ≤ HB k := le_trans (rle fun a m => le_of_eq_of_le (by ring)
      (single_le_sum (f := fun b => uc k (a+1) * Co (pr k (a+1) k (b+1)) (pr k (a+1) k (b+1)) * uc k (b+1)) (fun b w =>
        mul_nonneg_of_nonpos_of_nonpos (mul_nonpos_of_nonpos_of_nonneg (ca a m) (Co_nn (pr_bi _ _ _ _))) (ca b (mem_range.1 w))) (mem_range.2 m))) hB
    refine le_trans ?_ (mul_le_mul_of_nonneg_left d (sum_nonneg fun _ _ => sq_nonneg _))
    --> ⊢ Co τ τ ≤ unr k * ∑ a ∈ range nW, uc k (a + 1) ^ 2 * Co (pr k (a + 1) k (a + 1)) (pr k (a + 1) k (a + 1))
    rw [Co_ll bp]; refine (rle fun a _ => mul_le_mul_of_nonneg_left (rle fun b _ => mul_le_mul_of_nonneg_left (c := 1/2 * Co (pr k (a+1) k (a+1)) (pr k (a+1) k (a+1)) + 1/2 * Co (pr k (b+1) k (b+1)) (pr k (b+1) k (b+1)))
      (by linarith [Co_fit (bp b) (bp a)]) (sq_nonneg _)) (sq_nonneg _)).trans_eq ?_
    --> ⊢ ∑ i ∈ range nW, uc k (i + 1) ^ 2 * ∑ i_1 ∈ range nW, uc k (i_1 + 1) ^ 2 * (1 / 2 * Co (pr k (i + 1) k (i + 1)) (pr k (i + 1) k (i + 1)) + 1 / 2 * Co (pr k (i_1 + 1) k (i_1 + 1)) (pr k (i_1 + 1) k (i_1 + 1))) = …
    have : ∀ n y : ℕ → ℝ, ∑ a ∈ range nW, n a * ∑ b ∈ range nW, n b * (1/2 * y a + 1/2 * y b) = (∑ a ∈ range nW, n a) * ∑ a ∈ range nW, n a * y a := fun n y => by
      --> n y : ℕ → ℝ
      --> ⊢ ∑ a ∈ range nW, n a * ∑ b ∈ range nW, n b * (1 / 2 * y a + 1 / 2 * y b) = (∑ a ∈ range nW, n a) * ∑ a ∈ range nW, n a * y a
      refine Eq.trans (b := 1/2 * ((∑ a ∈ range nW, n a * y a) * ∑ a ∈ range nW, n a + (∑ a ∈ range nW, n a) * ∑ a ∈ range nW, n a * y a)) ?_ (by ring)
      --> ⊢ … = 1 / 2 * ((∑ a ∈ range nW, n a * y a) * ∑ a ∈ range nW, n a + …)
      simp only [sms, ← sum_add_distrib]; sx; /-> ⊢ ∑ x ∈ range nW, ∑ i ∈ range nW, n x * (n i * (1 / 2 * y x + 1 / 2 * y i)) = ∑ x ∈ range nW, ∑ i ∈ range nW, 1 / 2 * (n x * y x * n i + n x * (n i * y i)) -/ sring
    exact this _ _
  have e5 := mul_le_mul_of_nonneg_left (rle fun a m => mul_le_mul_of_nonpos_left (Xe_le h k (a+1) k) (ca a m)) c0
  --> e5 : uc k 0 * ∑ i ∈ range nW, uc k (i + 1) * Co (pr k (i + 1) k 0) (pr k (i + 1) k 0) ≤ uc k 0 * ∑ i ∈ range nW, uc k (i + 1) * Xe k (i + 1) k
  have e3 := mul_le_mul_of_nonneg_left e3 (mul_nonneg (sq_nonneg (uc k 0)) p.le)
  --> e3 : uc k 0 ^ 2 * (2 * uc k 0 ^ 2 - 1) * tf k ≤ uc k 0 ^ 2 * (2 * uc k 0 ^ 2 - 1) * (… + Co (pr k 0 k 0) (pr k 0 k 0))
  have e4 := mul_le_mul_of_nonneg_left e4 (div_pos two_pos p).le
  --> e4 : 2 / (2 * uc k 0 ^ 2 - 1) * Co τ τ ≤ 2 / (2 * uc k 0 ^ 2 - 1) * (unr k * HB k)
  have e6 : ∀ n x y z : ℝ, 0 < 2 * n - 1 → n * (2 * n - 1) * (x * (2 / (2 * n - 1) * (2 / (2 * n - 1))) + 2 * y * (2 / (2 * n - 1)) + z) = 2 / (2 * n - 1) * x + 2 * x + 4 * n * y + n * (2 * n - 1) * z := fun n x y z p => by
    --> n x y z : ℝ;  p : 0 < 2 * n - 1
    --> ⊢ n * (2 * n - 1) * (x * (2 / (2 * n - 1) * (2 / (2 * n - 1))) + 2 * y * (2 / (2 * n - 1)) + z) = 2 / (2 * n - 1) * x + 2 * x + 4 * n * y + n * (2 * n - 1) * z
    generalize e : 2 * n - 1 = d at p; field_simp; subst e; /-> ⊢ n * (2 ^ 2 * (x + (2 * n - 1) * y) + (2 * n - 1) ^ 2 * z) = x * 2 * (1 + (2 * n - 1)) + n * (2 * n - 1) * y * 4 + n * (2 * n - 1) ^ 2 * z -/ ring
  rw [e6 _ _ _ _ p] at e3; rw [e1, e2, Epair]; generalize 2 / (2 * uc k 0 ^ 2 - 1) = β at *; /-> β : ℝ;  e3✝ : tf k ≤ Co τ τ * (β * β) + 2 * Co τ (pr k 0 k 0) * β + Co (pr k 0 k 0) (pr k 0 k 0);  e3 : … ≤ β * Co τ τ + 2 * Co τ τ + 4 * uc k 0 ^ 2 * Co τ (pr k 0 k 0) + uc k 0 ^ 2 * (2 * uc k 0 ^ 2 - 1) * Co (pr k 0 k 0) (pr k 0 k 0);  e4 : β * Co τ τ ≤ β * (unr k * HB k)  ⊢ (long) -/ linarith
theorem upper_bound (h : Facts) {b : ℝ} (lb : ∀ ψ, (molecule 46 23 nuclei).IsState ψ → b ≤ (molecule 46 23 nuclei).energy ψ) : b ≤ Eup := by
  refine (apsg (K := Fin (nW + 1)) (φ := fun p => orb p.1 p.2) (fun _ => orb_nice _ _) (fun p => by unfold orb lin fU; /-> p : Fin 23 × Fin (nW + 1)  ⊢ ContDiff ℝ ↑⊤ fun x => ∑ i ∈ range nU, Cu (↑p.1) (↑p.2) i * ga (gU i) x -/ fun_prop)
    (fun p q => ((orb_nice _ _).b.ip (orb_nice _ _).b).congr (fun _ => rfl) (by simp only [orb_on h p.1.2 p.2.2 q.1.2 q.2.2, Prod.ext_iff, Fin.ext_iff])) (fun k a => uc k a) (fun k => ?_) lb).trans ?_
  --> k : Fin 23  ⊢ ∑ a, uc ↑k ↑a ^ 2 = 1
  · have p := (h.ucoef k k.2).1
    --> p : 0 < 2 * uc (↑k) 0 ^ 2 - 1
    rw [← Finset.sum_range fun a => uc k a ^ 2]; simp only [uc, div_pow, ← sum_div, sq_sqrt (sum_nonneg fun b _ => sq_nonneg (udc k b))] at p ⊢
    --> p : 0 < 2 * (udc (↑k) 0 ^ 2 / ∑ i ∈ range (nW + 1), udc (↑k) i ^ 2) - 1
    --> ⊢ (∑ i ∈ range (nW + 1), udc (↑k) i ^ 2) / ∑ i ∈ range (nW + 1), udc (↑k) i ^ 2 = 1
    exact div_self fun e => by rw [e] at p; /-> p : 0 < 2 * (udc (↑k) 0 ^ 2 / 0) - 1;  e : ∑ i ∈ range (nW + 1), udc (↑k) i ^ 2 = 0  ⊢ False -/ norm_num at p
  rw [Eup, add_assoc _ (2 * (tf 23 + _))]; refine add_le_add (le_of_eq (by simp only [Tu_eq, Vu_eq, Finset.sum_range])) ?_
  have j := J_le h
  --> j : Co (dnsy 23) (dnsy 23) ≤ tf 23 + Jres ^ 2  ⊢ (long)
  have bl := fun l => BI.lin (fun a => pr_bi l a l a) (nW + 1) fun a => uc l a ^ 2
  --> bl : ∀ (l : ℕ), BI (lin (nW + 1) (fun a => uc l a ^ 2) fun a => pr l a l a)  ⊢ (long)
  rw [show dnsy 23 = fun v => ∑ l ∈ range 23, lin (nW + 1) (fun a => uc l a ^ 2) (fun a => pr l a l a) v from funext fun v => by unfold dnsy Dm; /-> v : Space  ⊢ (QF nU (fun i j => if 23 < 23 then Cu 23 0 i * Cu 23 0 j + 2 / (2 * uc 23 0 ^ 2 - 1) * ∑ a ∈ range nW, uc 23 (a + 1) ^ 2 * (Cu 23 (a + 1) i * Cu 23 (a + 1) j) else ∑ l ∈ range 23, ∑ a ∈ range (nW + 1), uc l a ^ 2 * (Cu l a i * Cu l a j)) fun i => fU i v) = ∑ l ∈ range 23, lin (nW + 1) (fun a => uc l a ^ 2) (fun a => pr l a l a) v -/ simp only [lt_irrefl, if_false, QF_mul, QF_sum, dens_one, lin],
    Co_sum _ (BI.sum _ bl) bl, rsum (g := fun k => ∑ l ∈ range 23, Jkl k l) fun k _ => by
      --> j : ∑ i ∈ range 23, Co (fun x => ∑ i ∈ range 23, lin (nW + 1) (fun a => uc i a ^ 2) (fun a => pr i a i a) x) (lin (nW + 1) (fun a => uc i a ^ 2) fun a => pr i a i a) ≤ tf 23 + Jres ^ 2
      --> k : ℕ;  x✝ : k < 23
      --> ⊢ Co (fun x => ∑ i ∈ range 23, lin (nW + 1) (fun a => uc i a ^ 2) (fun a => pr i a i a) x) (lin (nW + 1) (fun a => uc k a ^ 2) fun a => pr k a k a) = ∑ l ∈ range 23, Jkl k l
      rw [Co_comm, Co_sum _ (bl k) bl]; refine rsum fun l _ => ?_
      --> l : ℕ;  x✝ : l < 23  ⊢ Co … (lin (nW + 1) (fun a => uc l a ^ 2) fun a => pr l a l a) = Jkl k l
      rw [Co_lin' (bl l) fun a => pr_bi k a k a]; simp only [Co_lin (pr_bi _ _ _ _) fun a => pr_bi l a l a, Jkl, mul_sum, mul_assoc]] at j
  --> j : ∑ i ∈ range 23, ∑ l ∈ range 23, Jkl i l ≤ tf 23 + Jres ^ 2  ⊢ (long)
  refine le_trans ?_ (add_le_add (mul_le_mul_of_nonneg_left j two_pos.le) le_rfl)
  simp only [mul_sum, ← sum_add_distrib]; simp only [Finset.sum_range, Fin.val_inj]; refine sum_le_sum fun k _ => sum_le_sum fun l _ => ?_
  --> k : Fin 23;  x✝¹ : k ∈ univ;  l : Fin 23;  x✝ : l ∈ univ  ⊢ (long)
  split_ifs with e
  --> e : k = l
  --> ⊢ (∑ x, ∑ x_1, uc ↑k ↑x * uc ↑k ↑x_1 * Co (fun v => orb (↑k) (↑x) v * orb (↑k) (↑x_1) v) fun v => orb (↑k) (↑x) v * orb (↑k) (↑x_1) v) ≤ 2 * Jkl ↑k ↑l + Epair ↑k
  · subst e; refine le_of_eq_of_le ?_ (pair_le h k.2); simp only [Finset.sum_range]; /-> ⊢ … = ∑ i, ∑ i_1, uc ↑k ↑i * uc ↑k ↑i_1 * Co (pr ↑k ↑i ↑k ↑i_1) (pr ↑k ↑i ↑k ↑i_1) -/ rfl
  --> e : ¬k = l
  --> ⊢ ∑ x, ∑ x_1, uc ↑k ↑x ^ 2 * uc ↑l ↑x_1 ^ 2 * ((2 * Co (fun v => orb (↑k) (↑x) v * orb (↑k) (↑x) v) fun v => orb (↑l) (↑x_1) v * orb (↑l) (↑x_1) v) - Co (fun v => orb (↑k) (↑x) v * orb (↑l) (↑x_1) v) fun v => orb (↑l) (↑x_1) v * orb (↑k) (↑x) v) ≤ 2 * Jkl ↑k ↑l + -Exch ↑k ↑l
  refine le_of_eq_of_le (b := 2 * Jkl k l + -∑ a ∈ range (nW + 1), ∑ b ∈ range (nW + 1), uc k a ^ 2 * uc l b ^ 2 * Co (pr k a l b) (pr l b k a)) ?_ (add_le_add le_rfl (neg_le_neg ?_))
  --> ⊢ … = 2 * Jkl ↑k ↑l + -∑ a ∈ range (nW + 1), ∑ b ∈ range (nW + 1), uc (↑k) a ^ 2 * uc (↑l) b ^ 2 * Co (pr (↑k) a (↑l) b) (pr (↑l) b (↑k) a)
  · simp only [Jkl, Finset.sum_range, ← sub_eq_add_neg, mul_sum, ← sum_sub_distrib]; unfold pr; /-> ⊢ … = ∑ x, ∑ x_1, (2 * (uc ↑k ↑x ^ 2 * uc ↑l ↑x_1 ^ 2 * Co (fun v => orb (↑k) (↑x) v * orb (↑k) (↑x) v) fun v => orb (↑l) (↑x_1) v * orb (↑l) (↑x_1) v) - uc ↑k ↑x ^ 2 * uc ↑l ↑x_1 ^ 2 * Co (fun v => orb (↑k) (↑x) v * orb (↑l) (↑x_1) v) fun v => orb (↑l) (↑x_1) v * orb (↑k) (↑x) v) -/ sring
  --> ⊢ Exch ↑k ↑l ≤ ∑ a ∈ range (nW + 1), ∑ b ∈ range (nW + 1), uc (↑k) a ^ 2 * uc (↑l) b ^ 2 * Co (pr (↑k) a (↑l) b) (pr (↑l) b (↑k) a)
  simp only [sum_range_succ', sum_add_distrib]
  have x := fun a => (Xe_le h k a l).trans_eq (congrArg _ (pr_comm _ _ _ _))
  --> x : ∀ (a : ℕ), Xe (↑k) a ↑l ≤ Co (pr (↑k) a (↑l) 0) (pr (↑l) 0 (↑k) a)  ⊢ (long)
  have y := fun a => (Xe_le h l a k).trans_eq (congrArg (Co · _) (pr_comm _ _ _ _))
  --> y : ∀ (a : ℕ), Xe (↑l) a ↑k ≤ Co (pr (↑k) 0 (↑l) a) (pr (↑l) a (↑k) 0)  ⊢ (long)
  have p0 : 0 ≤ ∑ a ∈ range nW, ∑ b ∈ range nW, uc k (a+1) ^ 2 * uc l (b+1) ^ 2 * Co (pr k (a+1) l (b+1)) (pr l (b+1) k (a+1)) :=
    sum_nonneg fun a _ => sum_nonneg fun b _ => mul_nonneg (by positivity) (by rw [pr_comm]; /-> lb : ∀ (ψ : (Fin 46 → Space) → ℝ), (molecule 46 23 nuclei).IsState ψ → b✝ ≤ (molecule 46 23 nuclei).energy ψ;  a : ℕ;  x✝¹ : a ∈ range nW;  b : ℕ;  x✝ : b ∈ range nW  ⊢ 0 ≤ Co (pr (↑l) (b + 1) (↑k) (a + 1)) (pr (↑l) (b + 1) (↑k) (a + 1)) -/ exact Co_nn (pr_bi _ _ _ _))
  have p1 := rle (n := nW) fun a _ => mul_le_mul_of_nonneg_left (x (a+1)) (show 0 ≤ uc k (a+1) ^ 2 * uc l 0 ^ 2 by positivity)
  --> p1 : ∑ i ∈ range nW, uc (↑k) (i + 1) ^ 2 * uc (↑l) 0 ^ 2 * Xe (↑k) (i + 1) ↑l ≤ ∑ i ∈ range nW, uc (↑k) (i + 1) ^ 2 * uc (↑l) 0 ^ 2 * Co (pr (↑k) (i + 1) (↑l) 0) (pr (↑l) 0 (↑k) (i + 1))
  --> ⊢ (long)
  have p2 := rle (n := nW) fun a _ => mul_le_mul_of_nonneg_left (y (a+1)) (show 0 ≤ uc k 0 ^ 2 * uc l (a+1) ^ 2 by positivity)
  --> p2 : ∑ i ∈ range nW, uc (↑k) 0 ^ 2 * uc (↑l) (i + 1) ^ 2 * Xe (↑l) (i + 1) ↑k ≤ ∑ i ∈ range nW, uc (↑k) 0 ^ 2 * uc (↑l) (i + 1) ^ 2 * Co (pr (↑k) 0 (↑l) (i + 1)) (pr (↑l) (i + 1) (↑k) 0)
  --> ⊢ (long)
  have p3 := mul_le_mul_of_nonneg_left (x 0) (show 0 ≤ uc k 0 ^ 2 * uc l 0 ^ 2 by positivity)
  --> p3 : uc (↑k) 0 ^ 2 * uc (↑l) 0 ^ 2 * Xe (↑k) 0 ↑l ≤ uc (↑k) 0 ^ 2 * uc (↑l) 0 ^ 2 * Co (pr (↑k) 0 (↑l) 0) (pr (↑l) 0 (↑k) 0)
  --> ⊢ (long)
  rw [Exch]; linarith
theorem both (h : Facts) {lo hi : ℝ} (l0 : lo ≤ 0) (l : lo ≤ Elow) (u : Eup < hi) : Claim lo ∧ ¬Claim hi := by
  have lb : lo ∈ lowerBounds ((molecule 46 23 nuclei).energy '' {ψ | (molecule 46 23 nuclei).IsState ψ}) := by rintro _ ⟨ψ, s, rfl⟩; /-> ψ : (Fin 46 → Space) → ℝ;  s : ψ ∈ {ψ | (molecule 46 23 nuclei).IsState ψ}  ⊢ lo ≤ (molecule 46 23 nuclei).energy ψ -/ exact lower_bound h l0 l ψ s
  refine ⟨le_csInf (Set.Nonempty.image _ ?_) lb, not_le.2 ((upper_bound h fun ψ s => csInf_le ⟨lo, lb⟩ ⟨ψ, s, rfl⟩).trans_lt u)⟩
  --> ⊢ {ψ | (molecule 46 23 nuclei).IsState ψ}.Nonempty
  by_contra e; /-> e : ¬{ψ | (molecule 46 23 nuclei).IsState ψ}.Nonempty  ⊢ False -/ exact not_le.2 u (upper_bound h fun ψ s => (e ⟨ψ, s⟩).elim)
end

theorem main : Facts → Claim (-248.838) ∧ ¬Claim (-236.956) :=
  fun h => both h (by norm_num) h.lower h.upper
```
